# Critical charge of BeLiH₂⁻: bounds proved in Lean

## Problem

I want rigorous lower and upper bounds on the least nuclear charge that binds ten electrons. Start from the cluster BeLiH₂⁻, and scale all its nuclear charges by one factor, so that their sum is a real number Z > 0. The nuclei stay fixed, and the Lean file below gives their positions in bohr. The quantity is the infimum of the Z at which the lowest energy with ten electrons is strictly below that with one fewer. The Hamiltonian is the nonrelativistic Coulomb one for point charges, with no other interaction.

## Result

The exact value is between 6.73067 and 9.000000000000000000000000000001. The bounds differ by 25% of the upper one.

## The claim in Lean 4

```lean
import Mathlib

open MeasureTheory

abbrev Space := EuclideanSpace ℝ (Fin 3)

/-- `N` quantum particles: their masses, their potential energy, and a condition on their wave function. -/
structure Particles (N : ℕ) where
  mass : Fin N → ℝ
  potential : (Fin N → Space) → ℝ
  Allowed : ((Fin N → Space) → ℝ) → Prop

def Particles.IsState {N : ℕ} (S : Particles N) (ψ : (Fin N → Space) → ℝ) : Prop :=
  ContDiff ℝ (⊤ : ℕ∞) ψ ∧ HasCompactSupport ψ ∧ S.Allowed ψ ∧ ∫ x, ψ x ^ 2 = 1

noncomputable def kinetic {N : ℕ} (mass : Fin N → ℝ) (ψ : (Fin N → Space) → ℝ)
    (x : Fin N → Space) : ℝ :=
  ∑ i, ∑ k, fderiv ℝ ψ x (Pi.single i (EuclideanSpace.single k 1)) ^ 2 / (2 * mass i)

noncomputable def Particles.energy {N : ℕ} (S : Particles N) (ψ : (Fin N → Space) → ℝ) : ℝ :=
  ∫ x, (kinetic S.mass ψ x + S.potential x * ψ x ^ 2)

noncomputable def Particles.groundEnergy {N : ℕ} (S : Particles N) : ℝ :=
  sInf (S.energy '' {ψ | S.IsState ψ})

/-- The Pauli principle for electrons, of which the first `up` have spin up and the rest spin down. -/
def Pauli {N : ℕ} (up : ℕ) (ψ : (Fin N → Space) → ℝ) : Prop :=
  ∀ i j : Fin N, i ≠ j → (i.val < up ↔ j.val < up) → ∀ x, ψ (x ∘ Equiv.swap i j) = -ψ x

/-- The Coulomb energy of electrons at `x`, among nuclei given as (charge, position). -/
noncomputable def coulomb {N : ℕ} (nuclei : List (ℝ × Space)) (x : Fin N → Space) : ℝ :=
  ∑ i, ((∑ j ∈ Finset.Iio i, 1 / ‖x i - x j‖) - (nuclei.map fun n => n.1 / ‖x i - n.2‖).sum)

/-- The Coulomb repulsion of the nuclei, with each pair counted once. -/
noncomputable def nuclearRepulsion : List (ℝ × Space) → ℝ
  | [] => 0
  | n :: rest => (rest.map fun m => n.1 * m.1 / ‖n.2 - m.2‖).sum + nuclearRepulsion rest

/-- `N` electrons, `up` of them with spin up, among fixed nuclei. -/
noncomputable def molecule (N up : ℕ) (nuclei : List (ℝ × Space)) : Particles N where
  mass _ := 1
  potential x := coulomb nuclei x + nuclearRepulsion nuclei
  Allowed := Pauli up

/-- The same particles, with a further condition on their wave function. -/
def Particles.restrict {N : ℕ} (S : Particles N) (P : ((Fin N → Space) → ℝ) → Prop) : Particles N :=
  { S with Allowed := fun ψ => S.Allowed ψ ∧ P ψ }

/-- The same particles, with `V` added to their potential energy. -/
def Particles.perturb {N : ℕ} (S : Particles N) (V : (Fin N → Space) → ℝ) : Particles N :=
  { S with potential := fun x => S.potential x + V x }

/-- The energy levels, by the min-max principle. They are counted from 0, with multiplicity. -/
noncomputable def Particles.level {N : ℕ} (S : Particles N) (k : ℕ) : ℝ :=
  sInf {E | ∃ ψ : Fin (k + 1) → (Fin N → Space) → ℝ, ∀ c : Fin (k + 1) → ℝ, ∑ a, c a ^ 2 = 1 →
    S.IsState (∑ a, c a • ψ a) ∧ S.energy (∑ a, c a • ψ a) ≤ E}

noncomputable def mean {N : ℕ} (f ψ : (Fin N → Space) → ℝ) : ℝ :=
  ∫ x, f x * ψ x ^ 2

/-- The value of `A` in the ground state, or its least value if there are several: the lower limit of
`A ψ` as the energy of `ψ` tends to the lowest. -/
noncomputable def Particles.groundValue {N : ℕ} (S : Particles N) (A : ((Fin N → Space) → ℝ) → ℝ) : ℝ :=
  sSup {a | ∃ ε > 0, ∀ ψ, S.IsState ψ → S.energy ψ ≤ S.groundEnergy + ε → a ≤ A ψ}

noncomputable def nuclei : List (ℝ × Space) :=
  [(4, !₂[0, 0, 2.266]), (3, !₂[0, 0, -2.683]), (1, !₂[0, 0, -5.932]),
   (1, !₂[0, 0, 4.916])]

noncomputable def scaled (Z : ℝ) : List (ℝ × Space) :=
  nuclei.map fun n => (Z * n.1 / 9, n.2)

noncomputable def quantity : ℝ :=
  sInf {Z : ℝ | 0 < Z ∧
    (molecule 10 5 (scaled Z)).groundEnergy < (molecule 9 5 (scaled Z)).groundEnergy}

def Claim (bound : ℝ) : Prop :=
  bound ≤ quantity
```

## Numerical facts

These assertions were checked in ball arithmetic. The proof assumes them, as the proposition `Facts` about exact real numbers, with their definitions in the namespace `Numerics`. A body of `...` stands for an array in the certificate.

```python
bits = 64
# Sizes: Gaussians, cells, nodes, far nodes.
def gN() -> Nat: ...
def cN() -> Nat: ...
def vN() -> Nat: ...
def fN() -> Nat: ...
def ZB() -> Real: ...
# The smooth fields 0..4 = g, A, B, C, D are sums of Gaussians and a polynomial.
def ga(j: Nat) -> Real: ...
def gz(j: Nat) -> Real: ...
def gc(f: Nat, j: Nat) -> Real: ...
def cu(a: Nat) -> Real: ...
def wa(a: Nat) -> Real: ...
def na(a: Nat) -> Real: ...
def lc(i: Nat) -> Real: ...
# The tree of triangles, its cells, and their nodes.
def tk(t: Nat) -> Nat: ...
def tl(t: Nat) -> Nat: ...
def ce(c: Nat, i: Nat) -> Real: ...
def ix(c: Nat, i: Nat) -> Nat: ...
def sdp(c: Nat) -> Nat: ...
def nd(a: Nat, i: Nat) -> Real: ...
# Features of the positive definite kernel.
def fs(a: Nat) -> Real: ...
def ft(a: Nat, k: Nat) -> Nat: ...
def fo(m: Nat) -> Nat: ...
def fr(m: Nat) -> Nat: ...
def fq(m: Nat) -> Nat: ...
# Parameters of the zero-point energy of the azimuthal modes.
def ru(a: Nat, m: Nat) -> Real: ...
def rs(a: Nat, m: Nat) -> Real: ...
def rm(a: Nat, m: Nat) -> Real: ...

@table(4)
def zn(a: Nat) -> Real:
    return 2.266 if a == 0 else (-2.683 if a == 1 else (-5.932 if a == 2 else 4.916))
@table(4)
def qn(a: Nat) -> Real:
    return 4 / 9 if a == 0 else (3 / 9 if a == 1 else 1 / 9)
def Gs(j: Nat, s: Real, z: Real) -> Real:
    return exp(-ga(j) * (s + (z - gz(j)) ** 2))
def p0(f: Nat) -> Real:
    return 0.2 if f == 0 else (0.16 if f == 1 else 0)
def p1(f: Nat) -> Real:
    return 0.16 if f == 2 else 0

# Cramer's rule makes B vanish exactly at the nuclei.
def em(a: Nat, j: Nat) -> Real:
    return Gs(j % 4, 0, zn(a % 4))
def em2(a: Nat, j: Nat, k: Nat) -> Real:
    return em(a + 2, j) * em(a + 3, k) - em(a + 2, k) * em(a + 3, j)
def cof(a: Nat, j: Nat) -> Real:
    return (-1) ** (a + j) * (em(a + 1, j + 1) * em2(a, j + 2, j + 3) + em(a + 1, j + 2) * em2(a, j + 3, j + 1) + em(a + 1, j + 3) * em2(a, j + 1, j + 2))
edet = sum(em(0, j) * cof(0, j) for j in range(4))
def res(a: Nat) -> Real:
    return 0.16 * zn(a) ** 3 + sum(gc(2, j) * Gs(j, 0, zn(a)) for j in range(gN()))
@table(5, gN())
def co(f: Nat, j: Nat) -> Real:
    return gc(f, j) - (sum(cof(a, j) * res(a) for a in range(4)) / edet if f == 2 and j < 4 else 0)
@table(5, 4, gN())
def cf(f: Nat, p: Nat, j: Nat) -> Real:
    return co(f, j) * (-ga(j)) ** p

# Affine models on a triangle: entries 0, 1, 2 are values at the vertices, and entry 3 bounds the error.
def tmag(a0: Real, a1: Real, a2: Real, a3: Real) -> Real:
    return max(abs(a0), max(abs(a1), abs(a2))) + a3
def tlo(a0: Real, a1: Real, a2: Real, a3: Real) -> Real:
    return min(a0, min(a1, a2)) - a3
def thi(a0: Real, a1: Real, a2: Real, a3: Real) -> Real:
    return max(a0, max(a1, a2)) + a3
def cs(k: Nat, c: Real) -> Real:
    return c if k < 3 else 0
def sm(k: Nat, c: Real) -> Real:
    return c if k < 3 else abs(c)
def tmul(k: Nat, x: Real, y: Real, a0: Real, a1: Real, a2: Real, a3: Real, b0: Real, b1: Real, b2: Real, b3: Real) -> Real:
    return x * y if k < 3 else a3 * tmag(b0, b1, b2, b3) + b3 * tmag(a0, a1, a2, 0) + tmag((a0 - a1) * (b0 - b1), (a0 - a2) * (b0 - b2), (a1 - a2) * (b1 - b2), 0) / 3
def tisq(k: Nat, x: Real, l: Real, h: Real) -> Real:
    b = sqrt((l + h) / 2)
    return (3 / (2 * b) if k < 3 else (h - l) ** 2 / (8 * sqrt(l) ** 5)) + sm(k, -1 / (2 * b ** 3)) * x
def vr(k: Nat, r: Real, s: Real) -> Real:
    return r if k < 2 else (r + 1.75 * s if k == 2 else 0)
def vz(k: Nat, z: Real, s: Real) -> Real:
    return z - s if k == 0 else (z + s if k == 1 else (z if k == 2 else 0))
def erem(t: Real) -> Real:
    return t ** 3 * (2 / 9 if t < 1 else exp(t))
def dle(l: Real, a: Real, b: Real, c: Real, x: Real) -> Real:
    return min(l - a, min(l - c, (l - a) * (l - b) - x ** 2))
def pd3(a: Real, b: Real, c: Real, d: Real, e: Real, f: Real) -> Real:
    return min(a, min(a * d - b * b, (a * d - b * b) * (a * f - c * c) - (a * e - b * c) ** 2))
def lam(s: Real, z: Real, u: Real) -> Real:
    return lc(0) + lc(1) * (s + 3.125 - z ** 2 + 2 * u ** 2)
def kd(m: Nat, e: Nat, a: Nat, b: Nat) -> Real:
    n = fr(m) - e * fq(m)
    p = fo(m)
    o = p + e * fq(m)
    return real(sum(ft(a, o + k) * ft(b, p + k) + 1073741824 for k in range(n))) - real(32768 * sum(ft(a, o + k) + ft(b, p + k) for k in range(n)))
@table(vN(), 5)
def rbe(a: Nat, m: Nat) -> Real:
    return (real(m) * ru(a, m) - (real(m) * ru(a, m)) ** 2) / 8
def slf(a: Nat, m: Nat, k: Real) -> Real:
    return (1 - 1.5 * (real(m) * ru(a, m)) + (real(m) * ru(a, m)) ** 2) * k / 2 + rbe(a, m) * rs(a, m) * k ** 2
@table(vN())
def nf(a: Nat) -> Real:
    return 9 * nd(a, 5) - sum(slf(a, m, fs(a) ** 2 * kd(m, 0, a, a)) for m in range(5))
@table(vN())
def nmu(a: Nat) -> Real:
    return sum(rm(a, m) for m in range(5))
def nval(i: Nat, a: Nat) -> Real:
    return nd(a, 2) if i == 0 else (nd(a, 0) * nd(a, 3) if i == 1 else (nd(a, 4) if i == 2 else (nf(a) if i == 3 else nmu(a))))
def bary(c: Nat, i: Nat, r: Real, z: Real) -> Real:
    u = (r - ce(c, 0)) / (1.75 * ce(c, 2))
    t = (z - ce(c, 1)) / ce(c, 2)
    return (1 - u - t) / 2 if i == 0 else ((1 - u + t) / 2 if i == 1 else u)
def itp(c: Nat, f: Nat, r: Real, z: Real) -> Real:
    return sum(bary(c, i, r, z) * nval(f, ix(c, i)) for i in range(3))

# All one-electron inequalities, on a triangle inside cell c.
def leaf(c: Nat, r: Real, z: Real, s: Real) -> Nat:
    s0 = (r + 0.875 * s) ** 2
    @table(4)
    def R(k: Nat) -> Real:
        return vr(k, r, s)
    @table(4)
    def Z(k: Nat) -> Real:
        return vz(k, z, s)
    @table(4)
    def SG(k: Nat) -> Real:
        return tmul(k, R(k), R(k), R(0), R(1), R(2), R(3), R(0), R(1), R(2), R(3))
    @table(4)
    def DZ(k: Nat) -> Real:
        return Z(k) + cs(k, -z)
    @table(4)
    def TA(k: Nat) -> Real:
        return SG(k) + tmul(k, DZ(k), DZ(k), DZ(0), DZ(1), DZ(2), DZ(3), DZ(0), DZ(1), DZ(2), DZ(3)) + cs(k, -s0)
    tm = tmag(TA(0), TA(1), TA(2), TA(3))
    zm = tmag(DZ(0), DZ(1), DZ(2), DZ(3))
    @table(gN())
    def be(j: Nat) -> Real:
        return -2 * ga(j) * (z - gz(j))
    @table(gN())
    def g0(j: Nat) -> Real:
        return Gs(j, s0, z)
    @table(4, gN())
    def gq(q: Nat, j: Nat) -> Real:
        return g0(j) * be(j) ** q
    @table(2, gN())
    def rq(q: Nat, j: Nat) -> Real:
        return abs(gq(q, j)) * erem(abs(ga(j)) * tm + abs(be(j)) * zm)
    @table(5, 4, 4)
    def Mo(f: Nat, p: Nat, q: Nat) -> Real:
        return sum(cf(f, p, j) * gq(q, j) for j in range(gN())) if p + q < 4 else 0
    def P(f: Nat, p: Nat, q: Nat, k: Nat) -> Real:
        return (Mo(f, p, q) if k < 3 else (abs(Mo(f, p + 2, q)) * tm ** 2 + abs(Mo(f, p, q + 2)) * zm ** 2) / 2 + abs(Mo(f, p + 1, q + 1)) * tm * zm + sum(abs(cf(f, p, j)) * rq(q, j) for j in range(gN()))) + sm(k, Mo(f, p + 1, q)) * TA(k) + sm(k, Mo(f, p, q + 1)) * DZ(k)
    @table(4)
    def Q(k: Nat) -> Real:
        return SG(k) + tmul(k, Z(k), Z(k), Z(0), Z(1), Z(2), Z(3), Z(0), Z(1), Z(2), Z(3))
    @table(5, 4)
    def L(f: Nat, k: Nat) -> Real:
        return cs(k, p0(f)) + sm(k, p1(f)) * Z(k)
    @table(5, 4)
    def PS(f: Nat, k: Nat) -> Real:
        return P(f, 1, 0, k)
    @table(5, 4)
    def FS(f: Nat, k: Nat) -> Real:
        return L(f, k) + PS(f, k)
    @table(5, 4)
    def F0(f: Nat, k: Nat) -> Real:
        return tmul(k, Q(k), L(f, k), Q(0), Q(1), Q(2), Q(3), L(f, 0), L(f, 1), L(f, 2), L(f, 3)) + P(f, 0, 0, k)
    @table(5, 4)
    def F1(f: Nat, k: Nat) -> Real:
        return sm(k, 2) * tmul(k, R(k), FS(f, k), R(0), R(1), R(2), R(3), FS(f, 0), FS(f, 1), FS(f, 2), FS(f, 3))
    @table(5, 4)
    def F2(f: Nat, k: Nat) -> Real:
        return sm(k, 2) * (tmul(k, Z(k), L(f, k), Z(0), Z(1), Z(2), Z(3), L(f, 0), L(f, 1), L(f, 2), L(f, 3)) + tmul(k, DZ(k), PS(f, k), DZ(0), DZ(1), DZ(2), DZ(3), PS(f, 0), PS(f, 1), PS(f, 2), PS(f, 3))) + sm(k, p1(f)) * Q(k) + P(f, 0, 1, k)
    @table(4)
    def U(k: Nat) -> Real:
        return tmul(k, R(k), F0(1, k), R(0), R(1), R(2), R(3), F0(1, 0), F0(1, 1), F0(1, 2), F0(1, 3))
    @table(4)
    def X11(k: Nat) -> Real:
        return F0(1, k) + tmul(k, R(k), F1(1, k), R(0), R(1), R(2), R(3), F1(1, 0), F1(1, 1), F1(1, 2), F1(1, 3))
    @table(4)
    def X12(k: Nat) -> Real:
        return sm(k, 0.5) * (tmul(k, R(k), F2(1, k), R(0), R(1), R(2), R(3), F2(1, 0), F2(1, 1), F2(1, 2), F2(1, 3)) + F1(2, k))
    @table(4)
    def W(k: Nat) -> Real:
        return F0(0, k) + F0(1, k) + X11(k) + F2(2, k)
    @table(5, 4)
    def IT(f: Nat, k: Nat) -> Real:
        return -itp(c, f, R(k), Z(k)) if k < 3 else 0
    @table(4)
    def DW(k: Nat) -> Real:
        return W(k) + IT(0, k)
    @table(4)
    def DU(k: Nat) -> Real:
        return U(k) + IT(1, k)
    @table(4)
    def DB(k: Nat) -> Real:
        return F0(2, k) + IT(2, k)
    ep = ce(c, 4) - ce(c, 3) - DU(3) - DB(3)
    def xok(i: Nat) -> Real:
        return ep ** 2 - DU(i) ** 2 - DB(i) ** 2
    @table(4, 4)
    def ZA(a: Nat, k: Nat) -> Real:
        return Z(k) + cs(k, -zn(a))
    @table(4, 4)
    def R2(a: Nat, k: Nat) -> Real:
        return SG(k) + tmul(k, ZA(a, k), ZA(a, k), ZA(a, 0), ZA(a, 1), ZA(a, 2), ZA(a, 3), ZA(a, 0), ZA(a, 1), ZA(a, 2), ZA(a, 3))
    @table(4)
    def rl(a: Nat) -> Real:
        return tlo(R2(a, 0), R2(a, 1), R2(a, 2), R2(a, 3))
    @table(4)
    def rh(a: Nat) -> Real:
        return thi(R2(a, 0), R2(a, 1), R2(a, 2), R2(a, 3))
    @table(4, 4)
    def IR(a: Nat, k: Nat) -> Real:
        return tisq(k, R2(a, k), rl(a), rh(a)) if 0 < rl(a) else 0
    @table(4, 4)
    def N1(a: Nat, k: Nat) -> Real:
        return (0 if k < 3 else 1) if rh(a) < 0.000000000001 else tmul(k, R(k), IR(a, k), R(0), R(1), R(2), R(3), IR(a, 0), IR(a, 1), IR(a, 2), IR(a, 3))
    @table(4, 4)
    def N2(a: Nat, k: Nat) -> Real:
        return (0 if k < 3 else 1) if rh(a) < 0.000000000001 else tmul(k, ZA(a, k), IR(a, k), ZA(a, 0), ZA(a, 1), ZA(a, 2), ZA(a, 3), IR(a, 0), IR(a, 1), IR(a, 2), IR(a, 3))
    @table(4, 4)
    def XR(a: Nat, k: Nat) -> Real:
        return tmul(k, U(k), N1(a, k), U(0), U(1), U(2), U(3), N1(a, 0), N1(a, 1), N1(a, 2), N1(a, 3)) + tmul(k, F0(2, k), N2(a, k), F0(2, 0), F0(2, 1), F0(2, 2), F0(2, 3), N2(a, 0), N2(a, 1), N2(a, 2), N2(a, 3))
    @table(4, 4)
    def WN(a: Nat, k: Nat) -> Real:
        return W(k) + sm(k, -1) * tmul(k, XR(a, k), IR(a, k), XR(a, 0), XR(a, 1), XR(a, 2), XR(a, 3), IR(a, 0), IR(a, 1), IR(a, 2), IR(a, 3))
    @table(4, 4)
    def CN(a: Nat, k: Nat) -> Real:
        return cs(k, 2 * cu(a)) + sm(k, -(ZB() * qn(a))) * WN(a, k)
    @table(4, 4)
    def UA(a: Nat, k: Nat) -> Real:
        return cs(k, 1000000 * (2 * cu(a) - ZB() * qn(a) * (wa(a) + na(a)))) if rh(a) < 0.000000000001 else tmul(k, CN(a, k), IR(a, k), CN(a, 0), CN(a, 1), CN(a, 2), CN(a, 3), IR(a, 0), IR(a, 1), IR(a, 2), IR(a, 3))
    def nok(a: Nat) -> Nat:
        return 0 if (rh(a) < 0.000000000001 or (0 < rl(a) and 0 < tlo(WN(a, 0), WN(a, 1), WN(a, 2), WN(a, 3)))) and (0.000000000001 < rl(a) or (thi(W(0), W(1), W(2), W(3)) < wa(a) and 0 < dle(na(a), -tlo(X11(0), X11(1), X11(2), X11(3)), -tlo(F2(2, 0), F2(2, 1), F2(2, 2), F2(2, 3)), -tlo(F0(1, 0), F0(1, 1), F0(1, 2), F0(1, 3)), tmag(X12(0), X12(1), X12(2), X12(3))))) else 1
    @table(4)
    def V1(k: Nat) -> Real:
        return tmul(k, R(k), F0(3, k), R(0), R(1), R(2), R(3), F0(3, 0), F0(3, 1), F0(3, 2), F0(3, 3)) + sm(k, 0.25) * F1(0, k) + sum(sm(k, cu(a)) * N1(a, k) for a in range(4))
    @table(4)
    def V2(k: Nat) -> Real:
        return F0(4, k) + sm(k, 0.25) * F2(0, k) + sum(sm(k, cu(a)) * N2(a, k) for a in range(4))
    @table(4)
    def SC(k: Nat) -> Real:
        return sm(k, 2) * F0(3, k) + tmul(k, R(k), F1(3, k), R(0), R(1), R(2), R(3), F1(3, 0), F1(3, 1), F1(3, 2), F1(3, 3)) + F2(4, k) + sum(UA(a, k) for a in range(4)) + sm(k, -1) * IT(3, k)
    @table(4)
    def M1(k: Nat) -> Real:
        return sm(k, 0.5) * W(k) + sm(k, -1) * X11(k)
    @table(4)
    def M2(k: Nat) -> Real:
        return sm(k, 0.5) * W(k) + sm(k, -1) * F2(2, k)
    @table(4)
    def M3(k: Nat) -> Real:
        return sm(k, 0.5) * W(k) + sm(k, -1) * F0(1, k) + tmul(k, SG(k), IT(4, k), SG(0), SG(1), SG(2), SG(3), IT(4, 0), IT(4, 1), IT(4, 2), IT(4, 3))
    t = min(1, 1000 * abs(s))
    def mok(i: Nat) -> Real:
        return pd3(M1(i) - M1(3) - X12(3) - t * V1(3), -X12(i), V1(i), M2(i) - M2(3) - X12(3) - t * V2(3), V2(i), SC(i) - SC(3) - (V1(3) + V2(3)) / t)
    return 1 if ce(c, 3) < tlo(DW(0), DW(1), DW(2), DW(3)) and 0 < ep and 0 < tlo(xok(0), xok(1), xok(2), 0) and 0 < dle(lam(tlo(SG(0), SG(1), SG(2), SG(3)), max(thi(Z(0), Z(1), Z(2), Z(3)) + 0.2, -0.2 - tlo(Z(0), Z(1), Z(2), Z(3))), max(0, max(tlo(Z(0), Z(1), Z(2), Z(3)) - 1.05, -1.45 - thi(Z(0), Z(1), Z(2), Z(3))))), thi(X11(0), X11(1), X11(2), X11(3)), thi(F2(2, 0), F2(2, 1), F2(2, 2), F2(2, 3)), thi(F0(1, 0), F0(1, 1), F0(1, 2), F0(1, 3)), tmag(X12(0), X12(1), X12(2), X12(3))) and sum(nok(a) for a in range(4)) == 0 and 0 < t and 0 < tlo(M3(0), M3(1), M3(2), M3(3)) and 0 < tlo(mok(0), mok(1), mok(2), 0) else 0

def sub(d: Nat, c: Nat, r: Real, z: Real, s: Real) -> Nat:
    return 0 if d == 0 else (1 if (d < sdp(c) and leaf(c, r, z, s) == 1) or (sub(d - 1, c, r, z - s / 2, s / 2) == 1 and sub(d - 1, c, r, z + s / 2, s / 2) == 1 and sub(d - 1, c, r + 0.875 * s, z, s / 2) == 1 and sub(d - 1, c, r + 0.875 * s, z, -s / 2) == 1) else 0)
def cover(d: Nat, t: Nat, r: Real, z: Real, s: Real) -> Nat:
    return 0 if d == 0 else (1 if (tl(t) < cN() and ce(tl(t), 0) == r and ce(tl(t), 1) == z and ce(tl(t), 2) == s) or (cover(d - 1, tk(t), r, z - s / 2, s / 2) == 1 and cover(d - 1, tk(t) + 1, r, z + s / 2, s / 2) == 1 and cover(d - 1, tk(t) + 2, r + 0.875 * s, z, s / 2) == 1 and cover(d - 1, tk(t) + 3, r + 0.875 * s, z, -s / 2) == 1) else 0)

# The two-electron inequality at a pair of nodes, for all relative angles.
def perr(x: Real, y: Real, e1: Real, e2: Real, sv: Real, dv: Real) -> Real:
    return x * y * (e1 + sv * x + e2 * (x + y) + dv * x * (x + x + y))
def ival(t: Real, h: Real, q0: Real, be: Real, s1: Real, c: Real, g0: Real, g1: Real, g2: Real, g3: Real, g4: Real, sg: Real, e1: Real, e2: Real, sv: Real, v: Real, d0: Real, d2: Real) -> Nat:
    qc = q0 - be * t
    dl = sqrt(max(qc - be * h, sg * sg))
    dd = dl - sg
    dc = sqrt(qc)
    k = be / qc
    a1 = s1 / dc
    a3 = c / (dc * qc)
    u4 = g4 * t
    b3 = g3 + u4
    b2 = g2 + b3 * t
    b1 = g1 + b2 * t
    c3 = b3 + u4
    c2 = b2 + c3 * t
    d3 = c3 + u4
    kk = k * k
    y0 = a1 - a3 - g0 - b1 * t - perr(1 / max(dd, sg + sg), 1 / max(dd, sg), e1, e2, sv, v * sqrt(d0 - d2 * t + abs(d2) * h))
    y1 = abs(k * (0.5 * a1 - 1.5 * a3) - b1 - c2 * t)
    y2 = kk * (0.375 * a1 - 1.875 * a3) - c2 - d3 * t - h * (abs(kk * k * (0.3125 * a1 - 2.1875 * a3) - d3 - u4) + h * max(0, 2.5 * kk * kk * abs(a3) * max(1, dc / dl) ** 3 + g4))
    return 1 if h * (y1 - h * min(y2, 0)) < y0 or (0 < y2 and y1 * y1 < 4 * y2 * y0) else 0
def bis(d: Nat, t: Real, h: Real, q0: Real, be: Real, s1: Real, c: Real, g0: Real, g1: Real, g2: Real, g3: Real, g4: Real, sg: Real, e1: Real, e2: Real, sv: Real, v: Real, d0: Real, d2: Real) -> Nat:
    return 0 if d == 0 else (1 if (be * t < q0 and ival(t, h, q0, be, s1, c, g0, g1, g2, g3, g4, sg, e1, e2, sv, v, d0, d2) == 1) or q0 - be * (t - h) < sg * sg or (bis(d - 1, t - 0.5 * h, 0.5 * h, q0, be, s1, c, g0, g1, g2, g3, g4, sg, e1, e2, sv, v, d0, d2) == 1 and bis(d - 1, t + 0.5 * h, 0.5 * h, q0, be, s1, c, g0, g1, g2, g3, g4, sg, e1, e2, sv, v, d0, d2) == 1) else 0)
def pchk(ra: Real, rb: Real, dz: Real, S: Real, Aa: Real, Ab: Real, dB: Real, sa: Real, sb: Real, vw: Real, vx: Real, ep: Real, m: Real, k0: Real, k1: Real, k2: Real, k3: Real, k4: Real) -> Nat:
    sg = sa + sb
    v = (sa * sa + sb * sb) / 3
    q0 = ra * ra + rb * rb + dz * dz
    be = 2 * ra * rb
    ua = ra * Aa
    ub = rb * Ab
    am = 0.5 * (Aa + Ab)
    return 1 if (9.001 * sg * sg < q0 - be or 2 * sg * (k0 + abs(k1) + abs(k2) + abs(k3) + abs(k4)) < m) and am < S and bis(30, 0, 1, q0, be, S - am, ua * ra + ub * rb + dB * dz - am * q0, k0 - k2 + k4, k1 - 3 * k3, 2 * k2 - 8 * k4, 4 * k3, 8 * k4, sg, sqrt(v * vw) + ep, sqrt(v * vx), S * v, v, 1.000001 * (ua * ua + ub * ub + dB * dB) + 0.000000000001, 2 * ua * ub) == 1 else 0
@table(6, vN(), 12)
def xn(e: Nat, b: Nat, i: Nat) -> Real:
    return sqrt(2) ** e * fs(b) if i == 11 else (real(2) ** e) ** (2 if i == 2 or i == 3 or i == 10 else (3 if i == 4 or i == 9 else (4 if i == 7 else (6 if i == 8 else 1)))) * nd(b, i)
def loss(a: Nat, b: Nat, m: Nat, k: Real) -> Real:
    return (rbe(a, m) * rs(b, m) + rbe(b, m) * rs(a, m)) * k * k
def pair(e: Nat, a: Nat, b: Nat) -> Nat:
    f = fs(a) * xn(e, b, 11)
    k1 = f * kd(1, e, a, b)
    k2 = f * kd(2, e, a, b)
    k3 = f * kd(3, e, a, b)
    k4 = f * kd(4, e, a, b)
    return pchk(nd(a, 0), xn(e, b, 0), nd(a, 1) - xn(e, b, 1), nd(a, 2) + xn(e, b, 2), nd(a, 3), xn(e, b, 3), nd(a, 4) - xn(e, b, 4), nd(a, 6), xn(e, b, 6), nd(a, 7) + xn(e, b, 7), nd(a, 8) + xn(e, b, 8), nd(a, 9) + xn(e, b, 9), nd(a, 10) + xn(e, b, 10), nd(a, 5) + xn(e, b, 5) + f * kd(0, e, a, b) + loss(a, b, 1, k1) + loss(a, b, 2, k2) + loss(a, b, 3, k3) + loss(a, b, 4, k4), k1, k2, k3, k4)

# A faster test of most pairs, in fixed-point arithmetic. A pair is scaled to the larger level of its nodes.
def ilv(a: Nat) -> Nat: ...
def ist(a: Nat, m: Nat) -> Nat: ...
def inz(a: Nat, m: Nat) -> Nat: ...
def sqt(n: Nat) -> Nat: ...
def sut(n: Nat) -> Nat: ...
def iup(n: Nat, c: Nat) -> Nat:
    return n // c + 1
def iad(x: Nat, y: Nat) -> Nat:
    return max(x, y) - min(x, y)
def ifl(d: Nat, x: Real, n: Nat, p: Nat) -> Nat:
    return n if d == 0 else ifl(d - 1, x, n + p if n + p < x else n, p // 2)
def ixr(c: Real, a: Nat, i: Nat) -> Real:
    return 1024 * c * nd(a, 0) if i == 0 else (1024 * c * nd(a, 1) + 8388608 if i == 1 else (2 * c ** 2 * nd(a, 2) - 2 if i == 2 else (c ** 3 * (nd(a, 0) * nd(a, 3)) / 512 + 2147483647 if i == 3 else (c ** 3 * nd(a, 4) / 512 + 2147483647 if i == 4 else (sqrt(2 * c) * fs(a) * 268435456 - 2 if i == 5 else (16 * c * nd(a, 6) if i == 6 else (4 * c ** 4 * nd(a, 7) if i == 7 else (c ** 6 * nd(a, 8) / 262144 if i == 8 else (2 * c ** 3 * nd(a, 9) if i == 9 else (65536 * c * nd(a, 5) + 1073741824 if i == 10 else (1048576 * rbe(a, i - 10) if i < 15 else 1073741824 * rs(a, i - 14) / c)))))))))))
@table(15, vN(), 19)
def ixi(j: Nat, a: Nat, i: Nat) -> Nat:
    x = 0 if j < ilv(a) else ixr(8192 / 2 ** j, a, i)
    return (ifl(32, x if i < 2 else x + 0.31830988618, 0, 2147483648) if x < 4000000000 else ifl(59, x + 0.31830988618, 0, 288230376151711744)) + 1 if 0 < x else 0
def ifz(a: Nat, m: Nat, k: Nat) -> Nat:
    return ft(a, fo(m) + k) % 65536 if ist(a, m) <= k and k < inz(a, m) else 32768
@table(vN(), 5, fr(0))
def ipk(a: Nat, m: Nat, k: Nat) -> Nat:
    return ifz(a, m, k) + 65536 * (ifz(a, m, k + 1) + 65536 * (ifz(a, m, k + 2) + 65536 * ifz(a, m, k + 3)))
def idt(x: Nat, y: Nat) -> Nat:
    return (x % 65536) * (y % 65536) + (x // 65536 % 65536) * (y // 65536 % 65536) + (x // 4294967296 % 65536) * (y // 4294967296 % 65536) + (x // 281474976710656) * (y // 281474976710656) + 17179869184 - 32768 * ((x % 65536) + (y % 65536) + (x // 65536 % 65536) + (y // 65536 % 65536) + (x // 4294967296 % 65536) + (y // 4294967296 % 65536) + (x // 281474976710656) + (y // 281474976710656))
def ikn(m: Nat, e: Nat, a: Nat, b: Nat) -> Nat:
    o = 0 if e == 0 else e * fq(m)
    s = ist(b, m)
    n = (min(inz(a, m) - o, inz(b, m)) - s + 3) // 4
    return sum(idt(ipk(a, m, o + (s + 4 * k)), ipk(b, m, s + 4 * k)) for k in range(n)) + 1099511627776 - 12884901888 * n
def ius(n: Nat) -> Nat:
    g = 1 + ((sqt(n) // 256 if n < 8192 else (sqt(n // 64 + 1) // 32 if n < 524288 else (sqt(n // 4096 + 1) // 4 if n < 33554432 else (sqt(n // 262144 + 1) * 2 if n < 2147483648 else sqt(n // 16777216 + 1) * 16)))) if n < 137438953472 else (sqt(n // 1073741824 + 1) * 128 if n < 8796093022208 else (sqt(n // 68719476736 + 1) * 1024 if n < 562949953421312 else (sqt(n // 4398046511104 + 1) * 8192 if n < 36028797018963968 else (sqt(n // 281474976710656 + 1) * 65536 if n < 2305843009213693952 else 4000000000)))))
    return g if n <= g * g else n
def ils(n: Nat) -> Nat:
    g = (sqt(n // 64) - 1) // 32 if n < 524288 else ((sqt(n // 4096) - 1) // 4 if n < 33554432 else (sqt(n // 262144) - 1) * 2)
    return g if g * g <= n else 0
def cub(x: Nat, y: Nat, z: Nat) -> Nat:
    return (236438980436951040 + 5898240 * (x * y + (x + y) * z) - (1082331758592 * (x + y + z) + 35 * (x * y * z))) // 274877906944
def fer(x: Nat, e1: Nat, e3: Nat, e4: Nat) -> Nat:
    return iup(iup((e1 + iup(e3 + iup(e4, 4194304) * x, 16777216) * x) * x, 131072) * x, 65536)
def fsl(x: Nat, y: Nat, p: Nat, q: Nat, b0: Nat, b1: Nat, b2: Nat, b3: Nat, b4: Nat) -> Nat:
    c0 = cub(x, x, x)
    c1 = cub(x, x, y)
    c2 = cub(y, y, x)
    c3 = cub(y, y, y)
    return min(min(p * c0 // 131072 - b0, (3 * (p * c1) + q * c0) // 524288 - b1), min((p * c2 + q * c1) // 262144 - b2, min((p * c3 + 3 * (q * c2)) // 524288 - b3, q * c3 // 131072 - b4))) if 0 < c0 and 0 < c1 and 0 < c2 and 0 < c3 else 0
def fend(dl: Nat, sl: Nat, dd: Nat, sg: Nat, e1: Nat, e3: Nat, v: Nat) -> Nat:
    return 1 if 3 * sg < dl and fer(iup(16777216, dl - sg), e1, e3, v * ius(dd)) < sl else 0
def seed(q: Nat) -> Nat:
    return sut(q // 512) if q < 4194304 else sut(q // 131072) // 16
def flf(u: Nat, qa: Nat, qb: Nat, pa: Nat, pb: Nat, da: Nat, db: Nat, b0: Nat, b1: Nat, b2: Nat, b3: Nat, b4: Nat, sg: Nat, e1: Nat, e3: Nat, v: Nat) -> Nat:
    sl = fsl(((qa * (u * u)) // 33554432 + 1), ((qb * (u * u)) // 33554432 + 1), pa * (u * u) // 274877906944 * u, pb * (u * u) // 274877906944 * u, b0, b1, b2, b3, b4)
    return 1 if 0 < sl and fend(ils(min(qa, qb) - 16), sl, max(da, db), sg, e1, e3, v) == 1 else 0
def fbis(d: Nat, qa: Nat, qb: Nat, pa: Nat, pb: Nat, da: Nat, db: Nat, b0: Nat, b1: Nat, b2: Nat, b3: Nat, b4: Nat, sg: Nat, e1: Nat, e3: Nat, v: Nat) -> Nat:
    return 0 if d == 0 else (1 if (qb < 3 * qa and flf(seed(qa + qb), qa, qb, pa, pb, da, db, b0, b1, b2, b3, b4, sg, e1, e3, v) == 1) or (fbis(d - 1, qa, ((qa + qb) // 2 + 1), pa, (pa + pb) // 2, da, ((da + db) // 2 + 1), b0, ((b0 + b1) // 2 + 1), ((b0 + 2 * b1 + b2) // 4 + 1), ((b0 + 3 * (b1 + b2) + b3) // 8 + 1), ((b0 + 4 * (b1 + b3) + 6 * b2 + b4) // 16 + 1), sg, e1, e3, v) == 1 and fbis(d - 1, ((qa + qb) // 2 + 1), qb, (pa + pb) // 2, pb, ((da + db) // 2 + 1), db, ((b0 + 4 * (b1 + b3) + 6 * b2 + b4) // 16 + 1), ((b1 + 3 * (b2 + b3) + b4) // 8 + 1), ((b2 + 2 * b3 + b4) // 4 + 1), ((b3 + b4) // 2 + 1), b4, sg, e1, e3, v) == 1) else 0)
def ieq(x: Nat, y: Nat, za: Nat, zb: Nat) -> Nat:
    return (iad(x, y) * iad(x, y) + iad(za, zb) * iad(za, zb)) // 1048576
def ied(s: Nat, t: Nat, ba: Nat, bb: Nat) -> Nat:
    return (iad(s, t) + 2) * (iad(s, t) + 2) + (iad(ba, bb) + 2) * (iad(ba, bb) + 2)
def iew(w: Nat, x: Nat, y: Nat, za: Nat, zb: Nat, s: Nat, t: Nat, ba: Nat, bb: Nat) -> Nat:
    return (w * ieq(x, y, za, zb) + (x * t + y * s) + (za * bb + zb * ba) - (x * s + y * t + 2 * iad(x, y) + (za * ba + zb * bb + 2 * iad(za, zb)))) // 1024
def fchk(ra: Nat, rb: Nat, za: Nat, zb: Nat, w: Nat, ua: Nat, ub: Nat, ba: Nat, bb: Nat, sg: Nat, v: Nat, vw: Nat, vx: Nat, ep: Nat, b0: Nat, b1: Nat, b2: Nat, b3: Nat, b4: Nat) -> Nat:
    pa = iew(w, ra, rb, za, zb, ua, ub, ba, bb)
    pb = iew(w, ra + rb, 0, za, zb, ua + ub, 4294967296, ba, bb)
    sv = ius(((v) // 3 + 1))
    return fbis(15, ieq(ra, rb, za, zb) + 1, ieq(ra + rb, 0, za, zb) + 1, pa, pb, ied(ua, ub, ba, bb), ied(ua + ub, 4294967296, ba, bb), b0, b1, b2, b3, b4, sg, ((sv * ius(vw)) // 16 + 1) + ep, (((w + 4) * v) // 768 + 1) + 128 * (sv * ius(vx)), v) if 0 < pa and 0 < pb else 0
def ifb(h: Nat, f: Nat, g: Nat, p: Nat, n: Nat) -> Nat:
    return h + iup(g * (p - n), 6291456) - (2147483648 + f * (n - p) // 6291456)
def flo(c: Nat, g: Nat, k: Nat) -> Nat:
    x = iup(g * iad(k, 1099511627776), 1048576)
    return iup(iup(iup(c, 1048576) * x, 67108864) * x, 1048576)
def fls(i: Nat, j: Nat, a: Nat, b: Nat, m: Nat, g: Nat, k: Nat) -> Nat:
    return flo(ixi(i, a, m + 10) * ixi(j, b, m + 14) + ixi(j, b, m + 10) * ixi(i, a, m + 14), g, k)
def fgo(i: Nat, j: Nat, a: Nat, b: Nat, k0: Nat, k1: Nat, k2: Nat, k3: Nat, k4: Nat) -> Nat:
    f = ixi(i, a, 5) * ixi(j, b, 5) // 2097152
    g = iup((ixi(i, a, 5) + 2) * (ixi(j, b, 5) + 2), 2097152)
    h = ixi(i, a, 10) + ixi(j, b, 10) + fls(i, j, a, b, 1, g, k1) + fls(i, j, a, b, 2, g, k2) + fls(i, j, a, b, 3, g, k3) + fls(i, j, a, b, 4, g, k4)
    return fchk(ixi(i, a, 0), ixi(j, b, 0), ixi(i, a, 1), ixi(j, b, 1), ixi(i, a, 2) + ixi(j, b, 2), ixi(i, a, 3), ixi(j, b, 3), ixi(i, a, 4), ixi(j, b, 4), iup(ixi(i, a, 6) + ixi(j, b, 6), 16), ixi(i, a, 6) * ixi(i, a, 6) + ixi(j, b, 6) * ixi(j, b, 6), ixi(i, a, 7) + ixi(j, b, 7), ixi(i, a, 8) + ixi(j, b, 8), ixi(i, a, 9) + ixi(j, b, 9), ifb(h, f, g, 6 * (k0 + k1 + k2 + k3 + k4), 32985348833280), ifb(h, f, g, 6 * k0 + 3 * k1 + 65970697666560, 6 * k2 + 21 * k3 + 42 * k4), ifb(h, f, g, 6 * k0 + 70 * k4, 10 * k2 + 72567767433216), ifb(h, f, g, 6 * k0 + 21 * k3 + 26388279066624, 3 * k1 + 6 * k2 + 42 * k4), ifb(h, f, g, 6 * (k0 + k2 + k4), 6 * (k1 + k3) + 6597069766656)) if i < 15 and 0 < k0 and 0 < k1 and 0 < k2 and 0 < k3 and 0 < k4 else 0
def fast(e: Nat, a: Nat, b: Nat) -> Nat:
    j = max(ilv(a) - e, ilv(b))
    return fgo(j + e, j, a, b, ikn(0, e, a, b), ikn(1, e, a, b), ikn(2, e, a, b), ikn(3, e, a, b), ikn(4, e, a, b))
def both(e: Nat, a: Nat, b: Nat) -> Nat:
    return 1 if vN() <= a or fast(e, a, b) == 1 or pair(e, a, b) == 1 else 0

assert 0 < abs(edet) and 4 <= gN() and 0 < ZB() and ZB() < 7 and 0 <= lc(0) and 0.52 <= lc(1)
assert all(0 < wa(a) + na(a) and ZB() * qn(a) * (wa(a) + na(a)) < 2 * cu(a) for a in range(4)) and sum(cu(a) for a in range(4)) < 20
assert all(0.001 < ga(j) and abs(gz(j)) < 100 for j in range(gN()))
assert all(sum(abs(co(f, j)) * (0.01 + 4 * ga(j)) * (12321 * exp(-ga(j) * (0.875 * 12321 - 7 * gz(j) ** 2))) for j in range(gN())) < 1 for f in range(5))
assert all(0 <= nd(a, 0) and 0 < nd(a, 2) and 0 < nd(a, 6) and 0 < nd(a, 10) and 0 < nd(a, 9) and nd(a, 5) < 500 for a in range(vN()))
assert all(sqrt((nd(a, 0) * nd(a, 3)) ** 2 + nd(a, 4) ** 2) < 20000000 and nd(a, 9) < 5000000 for a in range(vN()))
assert all((0.84 * ZB() + 0.025) * sqrt(nd(a, 0) ** 2 + nd(a, 1) ** 2) < nf(a) and nd(a, 5) ** 2 < 0.5 * nd(a, 2) for a in range(fN()))
assert all(ft(a, fo(m) + k) == 32768 for a in range(fN()) for m in range(5) for k in range(fr(m) - 6 * fq(m)))
assert all(0 <= ru(a, m) and real(m) * ru(a, m) <= 0.5 and 0 <= rs(a, m) and 0 <= rm(a, m) and ru(a, m) ** 2 <= rm(a, m) * rs(a, m) for a in range(vN()) for m in range(5))
assert all(ru(a, m) == 0 and rs(a, m) == 0 and rm(a, m) == 0 for a in range(fN()) for m in range(5))
assert cover(30, 0, 0, 0, 256) == 1
assert all(ix(c, i) < vN() and nd(ix(c, i), 0) == vr(i, ce(c, 0), ce(c, 2)) and nd(ix(c, i), 1) == vz(i, ce(c, 1), ce(c, 2)) and 0 <= ce(c, 3) and 0 < abs(ce(c, 2)) and ((3 <= ce(c, 3) and ix(c, i) < fN()) or (ce(c, 3) < 3 and 1.75 * abs(nd(ix(c, i), 1)) + nd(ix(c, i), 0) <= 224)) for c in range(cN()) for i in range(3))
assert all(nd(ix(c, i), 6) == nd(ix(c, j), 6) and (nd(ix(c, i), 0) - nd(ix(c, j), 0)) ** 2 + (nd(ix(c, i), 1) - nd(ix(c, j), 1)) ** 2 <= nd(ix(c, i), 6) ** 2 and (nd(ix(c, i), 2) - ce(c, 5)) ** 2 <= nd(ix(c, j), 7) and (nd(ix(c, i), 0) * nd(ix(c, i), 3) - ce(c, 6)) ** 2 + (nd(ix(c, i), 4) - ce(c, 7)) ** 2 <= nd(ix(c, j), 8) and ce(c, 4) <= nd(ix(c, j), 9) for c in range(cN()) for i in range(3) for j in range(3))
assert all(nd(ix(c, i), 10) < nd(ix(c, i), 2) - (lc(0) + lc(1) * (nd(ix(c, i), 0) ** 2 + 4 * nd(ix(c, i), 6) ** 2 + (abs(nd(ix(c, i), 1)) + 2.7 if 3 <= ce(c, 3) else abs(nd(ix(c, i), 1) - (2.3 if 0 < ce(c, 1) else -2.7))) ** 2)) / 2 for c in range(cN()) for i in range(3))
assert all(sub(30, c, ce(c, 0), ce(c, 1), ce(c, 2)) == 1 for c in range(cN()))
assert all(inz(a, m) <= fr(m) and all(ft(a, fo(m) + k) == ifz(a, m, k) for k in range(fr(m))) for a in range(vN()) for m in range(5))
assert all(j < ilv(a) or (all(ixr(8192 / 2 ** j, a, i) <= ixi(j, a, i) for i in range(19)) and all(ixi(j, a, i) <= ixr(8192 / 2 ** j, a, i) + (0 if i < 2 else 2) for i in range(6))) for a in range(vN()) for j in range(15))
assert all(both(0, 8 * a + i, b) == 1 for a in range(vN() // 8 + 1) for b in range(min(8 * a + 8, vN())) for i in range(8))
assert all(both(e + 1, 8 * a + i, b) == 1 for a in range(vN() // 8 + 1) for b in range(fN()) for e in range(5) for i in range(8))
assert 6.73067 <= ZB()
```

## Proof

Comments that start with `-->` or `/->` are Lean's own output: what is new in the first goal and its hypotheses before the next tactic, apart from very long entries. In them, … is a subterm that hasn't changed since that goal or hypothesis was last shown.

```lean
noncomputable section
open MeasureTheory Finset Filter Topology
namespace QB

section calculus
variable {E : Type*} [NormedAddCommGroup E] [NormedSpace ℝ E] {f g : E → ℝ} {v w x : E}
abbrev Sm (f : E → ℝ) : Prop := ContDiff ℝ (⊤ : ℕ∞) f
def Dv (v : E) (f : E → ℝ) (x : E) : ℝ := fderiv ℝ f x v
lemma Sm.df (h : Sm f) (x : E) : DifferentiableAt ℝ f x := h.differentiable (by simp) x
lemma Sm.dv (h : Sm f) (v : E) : Sm (Dv v f) :=
  (h.fderiv_right (m := (⊤ : ℕ∞)) (by simp)).clm_apply contDiff_const
@[fun_prop] lemma sm_dv {F : Type*} [NormedAddCommGroup F] [NormedSpace ℝ F] {p : F → E}
    (h : ContDiff ℝ (⊤ : ℕ∞) f) (hp : ContDiff ℝ (⊤ : ℕ∞) p) (v : E) :
    ContDiff ℝ (⊤ : ℕ∞) (fun x => Dv v f (p x)) := (Sm.dv h v).comp hp
@[simp] lemma Dv_const (c : ℝ) : Dv v (fun _ => c) = fun _ => 0 := by ext; simp [Dv]
lemma Dv_add (hf : ContDiff ℝ (⊤ : ℕ∞) f) (hg : ContDiff ℝ (⊤ : ℕ∞) g) :
    Dv v (fun x => f x + g x) = fun x => Dv v f x + Dv v g x := by
  ext x; simp [Dv, fderiv_fun_add (Sm.df hf x) (Sm.df hg x)]
lemma Dv_sub (hf : ContDiff ℝ (⊤ : ℕ∞) f) (hg : ContDiff ℝ (⊤ : ℕ∞) g) :
    Dv v (fun x => f x - g x) = fun x => Dv v f x - Dv v g x := by
  ext x; simp [Dv, fderiv_fun_sub (Sm.df hf x) (Sm.df hg x)]
lemma Dv_neg : Dv v (fun x => -f x) = fun x => -Dv v f x := by ext; simp [Dv]
lemma Dv_mul (hf : ContDiff ℝ (⊤ : ℕ∞) f) (hg : ContDiff ℝ (⊤ : ℕ∞) g) :
    Dv v (fun x => f x * g x) = fun x => Dv v f x * g x + f x * Dv v g x := by
  ext x; simp [Dv, fderiv_fun_mul (Sm.df hf x) (Sm.df hg x)]; ring
lemma Dv_sum {ι : Type*} {s : Finset ι} {f : ι → E → ℝ} (hf : ∀ i, ContDiff ℝ (⊤ : ℕ∞) (f i)) :
    Dv v (fun x => ∑ i ∈ s, f i x) = fun x => ∑ i ∈ s, Dv v (f i) x := by
  ext x; simp [Dv, fderiv_fun_sum (fun i _ => Sm.df (hf i) x)]
lemma Sm.line (h : Sm f) (x v : E) : HasDerivAt (fun t : ℝ => f (x + t • v)) (Dv v f x) 0 :=
  (h.df x).hasFDerivAt.hasLineDerivAt v
lemma Dv_eq {d : ℝ} (h : Sm f) (hd : HasDerivAt (fun t : ℝ => f (x + t • v)) d 0) : Dv v f x = d :=
  (h.line x v).unique hd
lemma Dv_comp {p : ℝ → ℝ} {d : ℝ} (h : Sm f) (hp : HasDerivAt p d (f x)) :
    Dv v (fun x => p (f x)) x = d * Dv v f x := by
  have := (hp.comp_hasFDerivAt x (h.df x).hasFDerivAt).fderiv
  simp only [Function.comp_def] at this
  simp [Dv, this]
lemma Dv_out (h : x ∉ tsupport f) (v : E) : Dv v f x = 0 := by
  simp [Dv, fderiv_of_notMem_tsupport ℝ h]
lemma val_out (h : x ∉ tsupport f) : f x = 0 := image_eq_zero_of_notMem_tsupport h
lemma Dv_comm (h : Sm f) (v w : E) : Dv v (Dv w f) = Dv w (Dv v f) := by
  ext x
  --> x : E  ⊢ Dv v (Dv w f) x = Dv w (Dv v f) x
  have h1 : DifferentiableAt ℝ (fderiv ℝ f) x :=
    (h.fderiv_right (m := (⊤ : ℕ∞)) (by simp)).differentiable (by simp) x
  have h2 := (h.contDiffAt (x := x)).isSymmSndFDerivAt (by simp; exact WithTop.coe_le_coe.2 le_top) v w
  --> h2 : ((fderiv ℝ (fderiv ℝ f) x) v) w = ((fderiv ℝ (fderiv ℝ f) x) w) v
  unfold Dv
  --> ⊢ (fderiv ℝ (fun x => (fderiv ℝ f x) w) x) v = (fderiv ℝ (fun x => (fderiv ℝ f x) v) x) w
  simpa [fderiv_clm_apply h1 (differentiableAt_const _)] using h2
structure Tst (f : E → ℝ) : Prop where
  sm : ContDiff ℝ (⊤ : ℕ∞) f
  cs : HasCompactSupport f
lemma Tst.mul (h : Tst f) (hg : Sm g) : Tst (fun x => g x * f x) := ⟨hg.mul h.sm, h.cs.mul_left⟩
lemma Tst.of (h : Tst f) (hg : ContDiff ℝ (⊤ : ℕ∞) g) (h0 : ∀ x, f x = 0 → (∀ v, Dv v f x = 0) → g x = 0) : Tst g :=
  ⟨hg, .intro h.cs fun x hx => h0 x (val_out hx) (Dv_out hx)⟩
end calculus

abbrev Cfg (N : ℕ) := Fin N → Space
variable {N : ℕ} {ψ f g : Cfg N → ℝ}
def e3 (k : Fin 3) : Space := EuclideanSpace.single k 1
def ee (i : Fin N) (k : Fin 3) : Cfg N := Pi.single i (e3 k)
lemma nsq (x : Space) : ‖x‖ ^ 2 = ∑ k, x k ^ 2 := by simp [EuclideanSpace.norm_sq_eq]
lemma Tst.int (h : Tst f) : Integrable f := h.sm.continuous.integrable_of_hasCompactSupport h.cs
lemma Tst.dv (h : Tst f) (v : Cfg N) : Tst (Dv v f) := h.of (Sm.dv h.sm v) fun _ _ h => h v
instance : (volume : Measure (Cfg N)).IsAddHaarMeasure := Measure.pi.isAddHaarMeasure _
lemma Tst.ibp (h : Tst f) (v : Cfg N) : ∫ x, Dv v f x = 0 := by
  have := integral_mul_fderiv_eq_neg_fderiv_mul_of_integrable (μ := volume) (f := fun _ => (1:ℝ)) (g := f) (v := v)
    (by simp) (by simp only [one_mul]; exact (h.dv v).int) (by simpa using h.int) (by simp) (fun x _ => Sm.df h.sm x)
  --> this : ∫ (x : Cfg N), 1 * (fderiv ℝ f x) v = -∫ (x : Cfg N), (fderiv ℝ (fun x => 1) x) v * f x
  simpa [Dv] using this

/-- `f` dominates a function with nonnegative integral. -/
def NN (f : Cfg N → ℝ) : Prop := ∃ g : Cfg N → ℝ, Integrable g ∧ (∀ᵐ x, g x ≤ f x) ∧ 0 ≤ ∫ x, g x
lemma NN.of (h : Integrable f) (h0 : 0 ≤ ∫ x, f x) : NN f := ⟨f, h, by simp, h0⟩
lemma NN.ae (h : NN f) (h1 : ∀ᵐ x, f x ≤ g x) : NN g := by
  obtain ⟨p, a, b, c⟩ := h
  --> p : Cfg N → ℝ;  a : Integrable p volume;  b : ∀ᵐ (x : Cfg N), p x ≤ f x;  c : 0 ≤ ∫ (x : Cfg N), p x
  exact ⟨p, a, by filter_upwards [b, h1] with x using le_trans, c⟩
lemma NN.mono (h : NN f) (h1 : ∀ x, f x ≤ g x) : NN g := h.ae (.of_forall h1)
lemma NN.zero : NN (fun _ : Cfg N => 0) := .of (by simp) (by simp)
lemma NN.add (h : NN f) (h' : NN g) : NN (fun x => f x + g x) := by
  obtain ⟨p, a, b, c⟩ := h
  --> p : Cfg N → ℝ;  a : Integrable p volume;  b : ∀ᵐ (x : Cfg N), p x ≤ f x;  c : 0 ≤ ∫ (x : Cfg N), p x
  obtain ⟨p', a', b', c'⟩ := h'
  --> p' : Cfg N → ℝ;  a' : Integrable p' volume;  b' : ∀ᵐ (x : Cfg N), p' x ≤ g x
  --> c' : 0 ≤ ∫ (x : Cfg N), p' x
  exact ⟨fun x => p x + p' x, a.add a', by filter_upwards [b, b'] with x using add_le_add,
    by rw [integral_add a a']; /-> ⊢ 0 ≤ ∫ (a : Cfg N), p a ∂volume + ∫ (a : Cfg N), p' a ∂volume -/ positivity⟩
lemma NN.smul (h : NN f) {k : ℝ} (hk : 0 ≤ k) : NN (fun x => k * f x) := by
  obtain ⟨p, a, b, c⟩ := h
  --> p : Cfg N → ℝ;  a : Integrable p volume;  b : ∀ᵐ (x : Cfg N), p x ≤ f x;  c : 0 ≤ ∫ (x : Cfg N), p x
  exact ⟨fun x => k * p x, a.const_mul k, by filter_upwards [b] with x hx; /-> x : Cfg N;  hx : p x ≤ f x  ⊢ k * p x ≤ k * f x -/ gcongr,
    by rw [integral_const_mul]; /-> ⊢ 0 ≤ k * ∫ (a : Cfg N), p a -/ positivity⟩
lemma NN.sum {ι : Type*} (s : Finset ι) {f : ι → Cfg N → ℝ} (h : ∀ i ∈ s, NN (f i)) :
    NN (fun x => ∑ i ∈ s, f i x) := by
  simpa only [Finset.sum_fn] using Finset.sum_induction f NN (fun _ _ => NN.add) NN.zero h
lemma NN.le (h : NN f) (hi : Integrable f) : 0 ≤ ∫ x, f x := by
  obtain ⟨p, a, b, c⟩ := h
  --> p : Cfg N → ℝ;  a : Integrable p volume;  b : ∀ᵐ (x : Cfg N), p x ≤ f x;  c : 0 ≤ ∫ (x : Cfg N), p x
  exact c.trans (integral_mono_ae a hi b)
lemma Tst.nn (h : Tst f) (v : Cfg N) (c : ℝ) : NN (fun x => c * Dv v f x) :=
  .of ((h.dv v).int.const_mul c) (by simp [integral_const_mul, h.ibp v])

/-- A relative position of particle `i`. -/
structure Rel (i : Fin N) (p : Cfg N → Space) : Prop where
  sm : ContDiff ℝ (⊤ : ℕ∞) p
  sh : ∀ x (t : ℝ) k, p (x + t • ee i k) = p x + t • e3 k
  ae : ∀ᵐ x, p x ≠ 0
lemma rel_const (i : Fin N) (a : Space) : Rel i (fun x => x i - a) := by
  refine ⟨by fun_prop, fun x t k => by simp [ee]; abel, ?_⟩
  --> ⊢ ∀ᵐ (x : Cfg N), x i - a ≠ 0
  filter_upwards [Measure.ae_eval_ne (fun _ : Fin N => (volume : Measure Space)) i a] with x hx
  --> x : Cfg N;  hx : x i ≠ a
  exact sub_ne_zero.2 hx
lemma rel_pair {i j : Fin N} (h : j ≠ i) : Rel i (fun x => x i - x j) := by
  refine ⟨by fun_prop, fun x t k => by simp [ee, h]; abel, ?_⟩
  --> ⊢ ∀ᵐ (x : Cfg N), x i - x j ≠ 0
  let L : Cfg N →ₗ[ℝ] Space := LinearMap.proj (R := ℝ) (φ := fun _ : Fin N => Space) i - LinearMap.proj (R := ℝ) (φ := fun _ : Fin N => Space) j
  have := Measure.addHaar_submodule volume (LinearMap.ker L) (fun hh => by
    --> hh : L.ker = ⊤  ⊢ False
    have : ee i 0 ∈ LinearMap.ker L := by simp [hh]
    simp [L, ee, h, e3] at this)
  --> this : volume ↑L.ker = 0
  rw [ae_iff]; convert this using 2; ext x; /-> x : Cfg N  ⊢ x ∈ {a | ¬a i - a j ≠ 0} ↔ x ∈ ↑L.ker -/ simp [L]

def kin1 (i : Fin N) (ψ : Cfg N → ℝ) (x : Cfg N) : ℝ := ∑ k, Dv (ee i k) ψ x ^ 2 / 2
def kin (ψ : Cfg N → ℝ) (x : Cfg N) : ℝ := ∑ i, kin1 i ψ x
lemma kin1_nn (i : Fin N) (ψ x) : 0 ≤ kin1 i ψ x := by unfold kin1; positivity
lemma kin_nn (ψ : Cfg N → ℝ) (x) : 0 ≤ kin ψ x := sum_nonneg fun i _ => kin1_nn i ψ x
lemma kin1_le (i : Fin N) (ψ x) : kin1 i ψ x ≤ kin ψ x := single_le_sum (fun i _ => kin1_nn i ψ x) (mem_univ i)
lemma Tst.ikin (h : Tst ψ) : Integrable (kin ψ) := by
  have := h.sm
  --> this : ContDiff ℝ (↑⊤) ψ
  exact (h.of (by unfold kin kin1; fun_prop) (by intro x a b; simp [kin, kin1, b])).int
lemma Tst.isq (h : Tst ψ) : Integrable (fun x => ψ x ^ 2) := by simpa [sq] using (h.mul h.sm).int

def cus (i : Fin N) (p : Space) (ψ : Cfg N → ℝ) (x : Cfg N) : ℝ := ∑ k, p k * (ψ x * Dv (ee i k) ψ x)
lemma cus_le (i : Fin N) (p : Space) (ψ x) {r ε : ℝ} (hr : ‖p‖ ≤ r) (hε : 0 < ε) :
    |cus i p ψ x / r| ≤ ε * kin ψ x + 1 / (2 * ε) * ψ x ^ 2 := by
  have k0 := kin_nn ψ x
  --> k0 : 0 ≤ kin ψ x
  rcases ((norm_nonneg p).trans hr).eq_or_lt with rfl | r0
  --> hr : ‖p‖ ≤ 0  ⊢ |cus i p ψ x / 0| ≤ ε * kin ψ x + 1 / (2 * ε) * ψ x ^ 2
  · simp; /-> ⊢ 0 ≤ ε * kin ψ x + ε⁻¹ * 2⁻¹ * ψ x ^ 2 -/ positivity
  --> r0 : 0 < r
  have h1 : ∀ k, |p k * (ψ x * Dv (ee i k) ψ x) / r| ≤ ε * (Dv (ee i k) ψ x ^ 2 / 2) + 1 / (2 * ε) * ψ x ^ 2 * (p k ^ 2 / r ^ 2) := by
    intro k
    --> k : Fin 3
    rw [abs_le']; constructor <;> rw [← sub_nonneg]
    --> ⊢ 0 ≤ … - p.ofLp k * (ψ x * Dv (ee i k) ψ x) / r
    · refine (by positivity : 0 ≤ (ε * Dv (ee i k) ψ x - ψ x * p k / r) ^ 2 / (2 * ε)).trans_eq ?_; field_simp; /-> ⊢ (ε * Dv (ee i k) ψ x * r - ψ x * p.ofLp k) ^ 2 = ε ^ 2 * Dv (ee i k) ψ x ^ 2 * r ^ 2 + ψ x ^ 2 * p.ofLp k ^ 2 - ε * Dv (ee i k) ψ x * ψ x * p.ofLp k * r * 2 -/ ring
    --> ⊢ 0 ≤ … - -(p.ofLp k * (ψ x * Dv (ee i k) ψ x) / r)
    · refine (by positivity : 0 ≤ (ε * Dv (ee i k) ψ x + ψ x * p k / r) ^ 2 / (2 * ε)).trans_eq ?_; field_simp; /-> ⊢ (ε * Dv (ee i k) ψ x * r + ψ x * p.ofLp k) ^ 2 = ε ^ 2 * Dv (ee i k) ψ x ^ 2 * r ^ 2 + ψ x ^ 2 * p.ofLp k ^ 2 - -(ε * Dv (ee i k) ψ x * ψ x * p.ofLp k * r * 2) -/ ring
  rw [cus, sum_div]
  --> ⊢ |∑ i_1, p.ofLp i_1 * (ψ x * Dv (ee i i_1) ψ x) / r| ≤ ε * kin ψ x + 1 / (2 * ε) * ψ x ^ 2
  refine (abs_sum_le_sum_abs _ _).trans ((sum_le_sum fun k _ => h1 k).trans ?_)
  --> ⊢ ∑ i_1, (ε * (Dv (ee i i_1) ψ x ^ 2 / 2) + 1 / (2 * ε) * ψ x ^ 2 * (p.ofLp i_1 ^ 2 / r ^ 2)) ≤ ε * kin ψ x + 1 / (2 * ε) * ψ x ^ 2
  rw [sum_add_distrib, ← mul_sum, ← mul_sum, ← sum_div _ _ (r ^ 2), ← nsq]
  --> ⊢ ε * ∑ i_1, Dv (ee i i_1) ψ x ^ 2 / 2 + 1 / (2 * ε) * ψ x ^ 2 * (‖p‖ ^ 2 / r ^ 2) ≤ ε * kin ψ x + 1 / (2 * ε) * ψ x ^ 2
  exact add_le_add (mul_le_mul_of_nonneg_left (kin1_le i ψ x) hε.le)
    (mul_le_of_le_one_right (by positivity) (div_le_one_of_le₀ (by gcongr) (by positivity)))

lemma Rel.reg {i : Fin N} {p} (hp : Rel i p) (h : Tst ψ) {δ : ℝ} (hδ : 0 < δ) :
    NN (fun x => -(ψ x ^ 2 / √(‖p x‖ ^ 2 + δ) + cus i (p x) ψ x / √(‖p x‖ ^ 2 + δ))) := by
  have s1 := h.sm
  --> s1 : ContDiff ℝ (↑⊤) ψ
  have s2 : Sm (fun x => √(‖p x‖ ^ 2 + δ)) := ((hp.sm.norm_sq ℝ).add contDiff_const).sqrt fun x => by positivity
  have t : ∀ k, Tst (fun x => p x k / √(‖p x‖ ^ 2 + δ) * ψ x * ψ x) := fun k =>
    h.mul (((contDiff_euclidean.1 hp.sm k).div s2 fun x => by positivity).mul s1)
  refine (NN.sum univ fun k _ => (t k).nn (ee i k) (-1/2)).mono fun x => ?_
  --> x : Cfg N
  --> ⊢ ∑ i_1, -1 / 2 * Dv (ee i i_1) (fun x => (p x).ofLp i_1 / √(‖p x‖ ^ 2 + δ) * ψ x * ψ x) x ≤ …
  set r := √(‖p x‖ ^ 2 + δ) with hr
  --> ⊢ … ≤ -(ψ x ^ 2 / r + cus i (p x) ψ x / r)
  have r0 : 0 < r := by positivity
  have r2 : r ^ 2 = ‖p x‖ ^ 2 + δ := Real.sq_sqrt (by positivity)
  have key : ∀ k, Dv (ee i k) (fun x => p x k / √(‖p x‖ ^ 2 + δ) * ψ x * ψ x) x =
      (1 / r - p x k ^ 2 / r ^ 3) * ψ x ^ 2 + 2 * (p x k * (ψ x * Dv (ee i k) ψ x)) / r := by
    intro k
    --> k : Fin 3
    refine Dv_eq (t k).sm ?_
    --> ⊢ HasDerivAt (fun t => (p (x + t • ee i k)).ofLp k / √(‖p (x + t • ee i k)‖ ^ 2 + δ) * ψ (x + t • ee i k) * ψ (x + t • ee i k)) (… + …) 0
    have a1 : ∀ t : ℝ, ‖p x + t • e3 k‖ ^ 2 = ‖p x‖ ^ 2 + t * (2 * p x k + t) := by
      intro t; /-> t : ℝ -/ fin_cases k <;> simp [nsq, Fin.sum_univ_three, e3] <;> ring
    have a2 : ∀ t : ℝ, (p x + t • e3 k) k = p x k + t := by simp [e3]
    simp only [hp.sh, a1, a2]
    --> ⊢ HasDerivAt (fun t => ((p x).ofLp k + t) / √(‖p x‖ ^ 2 + t * (2 * (p x).ofLp k + t) + δ) * ψ (x + t • ee i k) * ψ (x + t • ee i k)) … 0
    have d := hasDerivAt_id' (0:ℝ)
    --> d : HasDerivAt (fun x => x) 1 0
    have l := Sm.line s1 x (ee i k)
    --> l : HasDerivAt (fun t => ψ (x + t • ee i k)) (Dv (ee i k) ψ x) 0
    refine ((((d.const_add (p x k)).fun_div ((((d.fun_mul (d.const_add (2 * p x k))).const_add (‖p x‖ ^ 2)).add_const δ).sqrt
      (by simp; positivity)) (by simpa using r0.ne')).fun_mul l).fun_mul l).congr_deriv ?_
    simp [← hr]; field_simp; /-> ⊢ ψ x * ((r ^ 2 - (p x).ofLp k ^ 2) * ψ x + r ^ 2 * (p x).ofLp k * Dv (ee i k) ψ x + r ^ 2 * (p x).ofLp k * Dv (ee i k) ψ x) = ψ x * ((r ^ 2 - (p x).ofLp k ^ 2) * ψ x + r ^ 2 * (p x).ofLp k * 2 * Dv (ee i k) ψ x) -/ ring
  have : 0 ≤ (r ^ 2 - ‖p x‖ ^ 2) * ψ x ^ 2 / (2 * r ^ 3) := by rw [r2, add_sub_cancel_left]; /-> ⊢ 0 ≤ δ * ψ x ^ 2 / (2 * r ^ 3) -/ positivity
  rw [← sub_nonneg]
  --> ⊢ 0 ≤ … - ∑ i_1, -1 / 2 * Dv (ee i i_1) (fun x => (p x).ofLp i_1 / √(‖p x‖ ^ 2 + δ) * ψ x * ψ x) x
  refine this.trans_eq ?_
  --> ⊢ (r ^ 2 - ‖p x‖ ^ 2) * ψ x ^ 2 / (2 * r ^ 3) = …
  simp only [key]
  --> ⊢ … = … - ∑ x_1, -1 / 2 * ((1 / r - (p x).ofLp x_1 ^ 2 / r ^ 3) * ψ x ^ 2 + 2 * ((p x).ofLp x_1 * (ψ x * Dv (ee i x_1) ψ x)) / r)
  simp only [cus, Fin.sum_univ_three, nsq]
  field_simp; ring

lemma Rel.icus {i : Fin N} {p} (hp : Rel i p) (h : Tst ψ) {r : Cfg N → ℝ} (hr : Continuous r) (h1 : ∀ x, ‖p x‖ ≤ r x) :
    Integrable (fun x => cus i (p x) ψ x / r x) := by
  have := h.sm
  --> this : ContDiff ℝ (↑⊤) ψ
  have := contDiff_euclidean.1 hp.sm
  --> this : ∀ (i : Fin 3), ContDiff ℝ ↑⊤ fun x => (p x).ofLp i
  have s : ContDiff ℝ (⊤ : ℕ∞) (fun x => cus i (p x) ψ x) := by unfold cus; /-> ⊢ ContDiff ℝ ↑⊤ fun x => ∑ k, (p x).ofLp k * (ψ x * Dv (ee i k) ψ x) -/ fun_prop
  exact ((h.ikin.const_mul 1).add (h.isq.const_mul _)).mono' (s.continuous.measurable.div hr.measurable).aestronglyMeasurable
    (.of_forall fun x => cus_le i _ ψ x (h1 x) one_pos)

lemma Rel.cusp {i : Fin N} {p} (hp : Rel i p) (h : Tst ψ) :
    Integrable (fun x => ψ x ^ 2 / ‖p x‖) ∧ NN (fun x => -(ψ x ^ 2 / ‖p x‖ + cus i (p x) ψ x / ‖p x‖)) := by
  have c1 := hp.sm.continuous
  --> c1 : Continuous p
  have c2 := h.sm.continuous
  --> c2 : Continuous ψ
  set r : ℕ → Cfg N → ℝ := fun n x => √(‖p x‖ ^ 2 + 1 / (n + 1)) with hr
  have rc : ∀ n, Continuous (r n) := fun n => by simp only [hr]; /-> n : ℕ  ⊢ Continuous fun x => √(‖p x‖ ^ 2 + 1 / (↑n + 1)) -/ fun_prop
  have r0 : ∀ n x, 0 < r n x := fun n x => by simp only [hr]; /-> n : ℕ;  x : Cfg N  ⊢ 0 < √(‖p x‖ ^ 2 + 1 / (↑n + 1)) -/ positivity
  have r1 : ∀ n x, ‖p x‖ ≤ r n x := fun n x => Real.le_sqrt_of_sq_le (le_add_of_nonneg_right (by positivity))
  have rl : ∀ f : Cfg N → ℝ, ∀ᵐ x, Tendsto (fun n => f x / r n x) atTop (𝓝 (f x / ‖p x‖)) := fun f => by
    --> f : Cfg N → ℝ  ⊢ ∀ᵐ (x : Cfg N), Tendsto (fun n => f x / r n x) atTop (𝓝 (f x / ‖p x‖))
    filter_upwards [hp.ae] with x hx
    --> x : Cfg N;  hx : p x ≠ 0
    refine tendsto_const_nhds.div ?_ (norm_ne_zero_iff.2 hx)
    --> ⊢ Tendsto (fun n => r n x) atTop (𝓝 ‖p x‖)
    have := ((tendsto_one_div_add_atTop_nhds_zero_nat (𝕜 := ℝ)).const_add (‖p x‖ ^ 2)).sqrt
    --> this : Tendsto (fun x_1 => √(‖p x‖ ^ 2 + 1 / (↑x_1 + 1))) atTop (𝓝 √(‖p x‖ ^ 2 + 0))
    rwa [add_zero, Real.sqrt_sq (norm_nonneg _)] at this
  have i1 : ∀ n, Integrable (fun x => ψ x ^ 2 / r n x) := fun n =>
    ((c2.pow 2).div (rc n) fun x => (r0 n x).ne').integrable_of_hasCompactSupport
      (.intro h.cs fun x hx => by simp [val_out hx])
  have i2 := fun n => hp.icus h (rc n) (r1 n)
  --> i2 : ∀ (n : ℕ), Integrable (fun x => cus i (p x) ψ x / r n x) volume
  have i3 : Integrable fun x => 1 * kin ψ x + 1 / (2 * 1) * ψ x ^ 2 := (h.ikin.const_mul 1).add (h.isq.const_mul _)
  have b : ∀ n, (∫ x, ψ x ^ 2 / r n x) + ∫ x, cus i (p x) ψ x / r n x ≤ 0 := fun n => by
    --> n : ℕ  ⊢ (∫ (x : Cfg N), ψ x ^ 2 / r n x) + ∫ (x : Cfg N), cus i (p x) ψ x / r n x ≤ 0
    have := (hp.reg h (δ := 1 / (n + 1)) (by positivity)).le ((i1 n).add (i2 n)).neg
    --> this : 0 ≤ ∫ (x : Cfg N), -(ψ x ^ 2 / √(‖p x‖ ^ 2 + 1 / (↑n + 1)) + cus i (p x) ψ x / √(‖p x‖ ^ 2 + 1 / (↑n + 1)))
    rw [integral_neg, integral_add (i1 n) (i2 n)] at this; /-> this : 0 ≤ -(∫ (a : Cfg N), ψ a ^ 2 / r n a ∂volume + ∫ (a : Cfg N), cus i (p a) ψ a / r n a ∂volume) -/ linarith
  have I : Integrable (fun x => ψ x ^ 2 / ‖p x‖) := by
    refine ⟨aestronglyMeasurable_of_tendsto_ae _ (fun n => (i1 n).1) (rl _), ?_⟩
    --> ⊢ HasFiniteIntegral (fun x => ψ x ^ 2 / ‖p x‖) volume
    refine ((lintegral_congr_ae ((rl fun x => ψ x ^ 2).mono fun x hx => hx.enorm.liminf_eq)).ge.trans
      (lintegral_liminf_le' fun n => (i1 n).1.enorm)).trans_lt (lt_of_le_of_lt (liminf_le_of_frequently_le' (.of_forall fun n => ?_))
      (ENNReal.ofReal_lt_top (r := ∫ x, 1 * kin ψ x + 1 / (2 * 1) * ψ x ^ 2)))
    --> n : ℕ
    --> ⊢ ∫⁻ (a : Cfg N), ‖ψ a ^ 2 / r n a‖ₑ ≤ ENNReal.ofReal (∫ (x : Cfg N), 1 * kin ψ x + 1 / (2 * 1) * ψ x ^ 2)
    rw [← ofReal_integral_norm_eq_lintegral_enorm (i1 n)]
    --> ⊢ ENNReal.ofReal (∫ (x : Cfg N), ‖ψ x ^ 2 / r n x‖ ∂volume) ≤ …
    apply ENNReal.ofReal_le_ofReal
    --> ⊢ ∫ (x : Cfg N), ‖ψ x ^ 2 / r n x‖ ∂volume ≤ ∫ (x : Cfg N), 1 * kin ψ x + 1 / (2 * 1) * ψ x ^ 2
    simp only [fun x => Real.norm_of_nonneg (div_nonneg (sq_nonneg (ψ x)) (r0 n x).le)]
    --> ⊢ ∫ (x : Cfg N), ψ x ^ 2 / r n x ∂volume ≤ ∫ (x : Cfg N), 1 * kin ψ x + 1 / (2 * 1) * ψ x ^ 2
    have := norm_integral_le_of_norm_le (f := fun x => cus i (p x) ψ x / r n x) i3 (.of_forall fun x => cus_le i _ ψ x (r1 n x) one_pos)
    --> this : ‖∫ (x : Cfg N), cus i (p x) ψ x / r n x‖ ≤ ∫ (x : Cfg N), 1 * kin ψ x + 1 / (2 * 1) * ψ x ^ 2
    linarith [b n, (abs_le.1 this).1]
  have I2 := hp.icus h c1.norm fun _ => le_rfl
  --> I2 : Integrable (fun x => cus i (p x) ψ x / ‖p x‖) volume
  refine ⟨I, .of (I.add I2).neg ?_⟩
  --> ⊢ 0 ≤ ∫ (x : Cfg N), -(ψ x ^ 2 / ‖p x‖ + cus i (p x) ψ x / ‖p x‖)
  rw [integral_neg, integral_add I I2, neg_nonneg]
  --> ⊢ (∫ (a : Cfg N), ψ a ^ 2 / ‖p a‖) + ∫ (a : Cfg N), cus i (p a) ψ a / ‖p a‖ ≤ 0
  refine le_of_tendsto' (Tendsto.add (tendsto_integral_of_dominated_convergence _ (fun n => (i1 n).1) I (fun n => ?_) (rl _))
    (tendsto_integral_of_dominated_convergence _ (fun n => (i2 n).1) i3
      (fun n => .of_forall fun x => cus_le i _ ψ x (r1 n x) one_pos) (rl _))) b
  --> n : ℕ  ⊢ ∀ᵐ (a : Cfg N), ‖ψ a ^ 2 / r n a‖ ≤ ψ a ^ 2 / ‖p a‖
  filter_upwards [hp.ae] with x hx
  --> x : Cfg N;  hx : p x ≠ 0  ⊢ ‖ψ x ^ 2 / r n x‖ ≤ ψ x ^ 2 / ‖p x‖
  rw [Real.norm_of_nonneg (div_nonneg (sq_nonneg (ψ x)) (r0 n x).le)]
  --> ⊢ ψ x ^ 2 / r n x ≤ ψ x ^ 2 / ‖p x‖
  exact div_le_div_of_nonneg_left (sq_nonneg _) (norm_pos_iff.2 hx) (r1 n x)

/-- Potentials that are infinitesimally bounded by the kinetic energy. -/
def Kato (V : Cfg N → ℝ) : Prop := (∀ ψ, Tst ψ → Integrable (fun x => V x * ψ x ^ 2)) ∧
  ∀ ε : ℝ, 0 < ε → ∃ C : ℝ, ∀ ψ, Tst ψ → NN (fun x => ε * kin ψ x + (C - |V x|) * ψ x ^ 2)
lemma Rel.kato {i : Fin N} {p} (hp : Rel i p) (c : ℝ) : Kato (fun x => c / ‖p x‖) := by
  refine ⟨fun ψ h => ((hp.cusp h).1.const_mul c).congr (.of_forall fun x => by ring), fun ε hε => ?_⟩
  --> ε : ℝ;  hε : 0 < ε
  --> ⊢ ∃ C, ∀ (ψ : Cfg N → ℝ), Tst ψ → NN fun x => ε * kin ψ x + (C - |(fun x => c / ‖p x‖) x|) * ψ x ^ 2
  have c0 : 0 < |c| + 1 := by positivity
  refine ⟨(|c| + 1) * (1 / (2 * (ε / (|c| + 1)))), fun ψ h => ((hp.cusp h).2.smul c0.le).mono fun x => ?_⟩
  --> ψ : Cfg N → ℝ;  h : Tst ψ;  x : Cfg N
  --> ⊢ (|c| + 1) * -(ψ x ^ 2 / ‖p x‖ + cus i (p x) ψ x / ‖p x‖) ≤ ε * kin ψ x + ((|c| + 1) * (1 / (2 * (ε / (|c| + 1)))) - |(fun x => c / ‖p x‖) x|) * ψ x ^ 2
  have h1 := mul_le_mul_of_nonneg_left (abs_le.1 (cus_le i (p x) ψ x le_rfl (div_pos hε c0))).1 c0.le
  --> h1 : (|c| + 1) * -(ε / (|c| + 1) * kin ψ x + 1 / (2 * (ε / (|c| + 1))) * ψ x ^ 2) ≤ (|c| + 1) * (cus i (p x) ψ x / ‖p x‖)
  have h2 : (|c| + 1) * (ε / (|c| + 1)) * kin ψ x = ε * kin ψ x := by field_simp
  have h3 : 0 ≤ ψ x ^ 2 / ‖p x‖ := by positivity
  rw [abs_div, abs_norm]; /-> ⊢ … ≤ ε * kin ψ x + (… - |c| / ‖p x‖) * ψ x ^ 2 -/ linear_combination h1 + h2 + h3
lemma Kato.const (c : ℝ) : Kato (fun _ : Cfg N => c) :=
  ⟨fun ψ h => h.isq.const_mul c, fun ε hε => ⟨|c|, fun ψ h => NN.zero.mono fun x => by simpa using mul_nonneg hε.le (kin_nn ψ x)⟩⟩
lemma Kato.add (hf : Kato f) (hg : Kato g) : Kato (fun x => f x + g x) := by
  refine ⟨fun ψ h => by simp only [add_mul]; exact (hf.1 ψ h).add (hg.1 ψ h), fun ε hε => ?_⟩
  --> ε : ℝ;  hε : 0 < ε
  --> ⊢ ∃ C, ∀ (ψ : Cfg N → ℝ), Tst ψ → NN fun x => ε * kin ψ x + (C - |(fun x => f x + g x) x|) * ψ x ^ 2
  obtain ⟨A, hA⟩ := hf.2 _ (half_pos hε)
  --> A : ℝ;  hA : ∀ (ψ : Cfg N → ℝ), Tst ψ → NN fun x => ε / 2 * kin ψ x + (A - |f x|) * ψ x ^ 2
  obtain ⟨B, hB⟩ := hg.2 _ (half_pos hε)
  --> B : ℝ;  hB : ∀ (ψ : Cfg N → ℝ), Tst ψ → NN fun x => ε / 2 * kin ψ x + (B - |g x|) * ψ x ^ 2
  exact ⟨A + B, fun ψ h => ((hA ψ h).add (hB ψ h)).mono fun x => by nlinarith [abs_add_le (f x) (g x), sq_nonneg (ψ x)]⟩
lemma Kato.neg (hf : Kato f) : Kato (fun x => -f x) :=
  ⟨fun ψ h => by simp only [neg_mul]; exact (hf.1 ψ h).neg, by simpa using hf.2⟩
lemma Kato.sub (hf : Kato f) (hg : Kato g) : Kato (fun x => f x - g x) := hf.add hg.neg
lemma Kato.sum {ι : Type*} (s : Finset ι) {f : ι → Cfg N → ℝ} (h : ∀ i ∈ s, Kato (f i)) :
    Kato (fun x => ∑ i ∈ s, f i x) := by
  simpa only [Finset.sum_fn] using Finset.sum_induction f Kato (fun _ _ => Kato.add) (Kato.const 0) h

def nq : Fin 4 → ℝ := ![4/9, 3/9, 1/9, 1/9]
def nz : Fin 4 → ℝ := ![2.266, -2.683, -5.932, 4.916]
def nR (a : Fin 4) : Space := !₂[0, 0, nz a]
def pot (Z : ℝ) (x : Cfg N) : ℝ := ∑ i, ((∑ j, (1/2) / ‖x i - x j‖) - ∑ a, Z * nq a / ‖x i - nR a‖)
lemma pot_eq (Z : ℝ) (x : Cfg N) : coulomb (scaled Z) x = pot Z x := by
  simp only [coulomb, pot, sum_sub_distrib]
  --> ⊢ ∑ x_1, ∑ j < x_1, 1 / ‖x x_1 - x j‖ - ∑ x_1, (List.map (fun n => n.1 / ‖x x_1 - n.2‖) (scaled Z)).sum = ∑ x_1, ∑ j, 1 / 2 / ‖x x_1 - x j‖ - ∑ x_1, ∑ a, Z * nq a / ‖x x_1 - nR a‖
  congr 1
  --> ⊢ ∑ x_1, ∑ j < x_1, 1 / ‖x x_1 - x j‖ = ∑ x_1, ∑ j, 1 / 2 / ‖x x_1 - x j‖
  · have h1 : ∀ i j, (1/2) / ‖x i - x j‖ = (1/2) * (if j < i then 1 / ‖x i - x j‖ else 0) + (1/2) * (if i < j then 1 / ‖x j - x i‖ else 0) := by
      intro i j
      --> i j : Fin N
      rcases lt_trichotomy i j with h | rfl | h
      --> h : i < j
      · simp [h, h.not_gt, norm_sub_rev, div_eq_mul_inv]
      --> ⊢ 1 / 2 / ‖x i - x i‖ = (1 / 2 * if i < i then 1 / ‖x i - x i‖ else 0) + 1 / 2 * if i < i then 1 / ‖x i - x i‖ else 0
      · simp
      --> h : j < i
      · simp [h, h.not_gt, div_eq_mul_inv]
    simp only [h1, sum_add_distrib, ← mul_sum]
    --> ⊢ ∑ x_1, ∑ j < x_1, 1 / ‖x x_1 - x j‖ = (1 / 2 * ∑ i, ∑ i_1, if i_1 < i then 1 / ‖x i - x i_1‖ else 0) + 1 / 2 * ∑ i, ∑ i_1, if i < i_1 then 1 / ‖x i_1 - x i‖ else 0
    rw [sum_comm (f := fun i j => if i < j then 1 / ‖x j - x i‖ else 0)]
    --> ⊢ ∑ x_1, ∑ j < x_1, 1 / ‖x x_1 - x j‖ = … + 1 / 2 * ∑ y, ∑ x_1, if x_1 < y then 1 / ‖x y - x x_1‖ else 0
    simp only [← sum_filter, filter_gt_eq_Iio]; /-> ⊢ ∑ x_1, ∑ j < x_1, 1 / ‖x x_1 - x j‖ = 1 / 2 * ∑ x_1, ∑ x_2 < x_1, 1 / ‖x x_1 - x x_2‖ + 1 / 2 * ∑ x_1, ∑ j < x_1, 1 / ‖x x_1 - x j‖ -/ ring
  --> ⊢ ∑ x_1, (List.map (fun n => n.1 / ‖x x_1 - n.2‖) (scaled Z)).sum = ∑ x_1, ∑ a, Z * nq a / ‖x x_1 - nR a‖
  · refine sum_congr rfl fun i _ => ?_
    --> i : Fin N;  x✝ : i ∈ univ
    --> ⊢ (List.map (fun n => n.1 / ‖x i - n.2‖) (scaled Z)).sum = ∑ a, Z * nq a / ‖x i - nR a‖
    simp [scaled, nuclei, Fin.sum_univ_four, nq, nR, nz]; /-> ⊢ Z * 4 / 9 / ‖x i - !₂[0, 0, 2.266]‖ + (Z * 3 / 9 / ‖x i - !₂[0, 0, -2.683]‖ + (Z / 9 / ‖x i - !₂[0, 0, -5.932]‖ + Z / 9 / ‖x i - !₂[0, 0, 4.916]‖)) = Z * (4 / 9) / ‖x i - !₂[0, 0, 2.266]‖ + Z * (3 / 9) / ‖x i - !₂[0, 0, -2.683]‖ + Z * 9⁻¹ / ‖x i - !₂[0, 0, -5.932]‖ + Z * 9⁻¹ / ‖x i - !₂[0, 0, 4.916]‖ -/ ring
lemma kato_pair (i j : Fin N) (c : ℝ) : Kato (fun x : Cfg N => c / ‖x i - x j‖) := by
  by_cases h : j = i
  --> h : j = i
  · simpa [h] using Kato.const (N := N) 0
  --> h : ¬j = i
  · exact (rel_pair h).kato _
lemma kato_pot (Z : ℝ) : Kato (pot (N := N) Z) :=
  .sum _ fun i _ => (Kato.sum _ fun j _ => kato_pair i j _).sub (.sum _ fun a _ => (rel_const i _).kato _)

def den (Z e : ℝ) (ψ : Cfg N → ℝ) (x : Cfg N) : ℝ := kin ψ x + (pot Z x - e) * ψ x ^ 2
lemma Tst.iden (h : Tst ψ) (Z e : ℝ) : Integrable (den Z e ψ) := h.ikin.add (((kato_pot Z).sub (.const e)).1 ψ h)
lemma Tst.shift (h : Tst ψ) (Z e e' : ℝ) : ∫ x, den Z e ψ x = (∫ x, den Z e' ψ x) + (e' - e) * ∫ x, ψ x ^ 2 := by
  rw [← integral_const_mul, ← integral_add (h.iden Z e') (h.isq.const_mul _)]
  --> ⊢ ∫ (x : Cfg N), den Z e ψ x = ∫ (a : Cfg N), den Z e' ψ a + (e' - e) * ψ a ^ 2
  congr 1; ext x; simp only [den]; /-> x : Cfg N  ⊢ kin ψ x + (pot Z x - e) * ψ x ^ 2 = kin ψ x + (pot Z x - e') * ψ x ^ 2 + (e' - e) * ψ x ^ 2 -/ ring
lemma den_smul (h : ContDiff ℝ (⊤ : ℕ∞) ψ) (Z e c : ℝ) (x) : den Z e (fun x => c * ψ x) x = c ^ 2 * den Z e ψ x := by
  simp only [den, kin, kin1, Dv_mul contDiff_const h, Dv_const, zero_mul, zero_add, mul_pow, mul_div_assoc, ← mul_sum]; /-> ⊢ c ^ 2 * ∑ i, ∑ i_1, Dv (ee i i_1) ψ x ^ 2 / 2 + (pot Z x - e) * (c ^ 2 * ψ x ^ 2) = c ^ 2 * (∑ i, ∑ k, Dv (ee i k) ψ x ^ 2 / 2 + (pot Z x - e) * ψ x ^ 2) -/ ring
def LB (N up : ℕ) (Z e : ℝ) : Prop := ∀ ψ : Cfg N → ℝ, Tst ψ → Pauli up ψ → 0 ≤ ∫ x, den Z e ψ x
lemma LB.mono {up : ℕ} {Z e e' : ℝ} (h : LB N up Z e) (he : e' ≤ e) : LB N up Z e' := fun ψ a b => by
  --> ⊢ 0 ≤ ∫ (x : Cfg N), den Z e' ψ x
  rw [a.shift Z e' e]; /-> ⊢ 0 ≤ (∫ (x : Cfg N), den Z e ψ x) + (e - e') * ∫ (x : Cfg N), ψ x ^ 2 -/ exact add_nonneg (h ψ a b) (mul_nonneg (by linarith) (by positivity))
lemma Tst.pos (h : Tst ψ) {x} (hx : ψ x ≠ 0) : 0 < ∫ x, ψ x ^ 2 :=
  integral_pos_of_integrable_nonneg_nonzero (x := x) (h.sm.continuous.pow 2) h.isq (fun _ => sq_nonneg _) (by simpa)

lemma ex_pauli (N up : ℕ) : ∃ ψ : Cfg N → ℝ, Tst ψ ∧ Pauli up ψ ∧ ∃ x, ψ x ≠ 0 := by
  let b : ContDiffBump (0 : Space) := ⟨N + 1, N + 2, by positivity, by linarith⟩
  have sb : ContDiff ℝ (⊤ : ℕ∞) b := b.contDiff
  refine ⟨fun x => (Matrix.vandermonde fun i => x i 0).det * ∏ i, b (x i), Tst.mul ⟨contDiff_prod fun i _ => sb.comp (by fun_prop), ?_⟩ ?_, ?_,
    fun i => (i.val : ℝ) • e3 0, mul_ne_zero ?_ ?_⟩
  --> ⊢ HasCompactSupport fun x => ∏ i, ↑b (x i)
  · refine .intro (isCompact_univ_pi fun _ => b.hasCompactSupport) fun x hx => ?_
    --> x : Cfg N;  hx : x ∉ Set.univ.pi fun x => tsupport ↑b  ⊢ ∏ i, ↑b (x i) = 0
    simp only [Set.mem_univ_pi, not_forall] at hx
    --> hx : ∃ x_1, x x_1 ∉ tsupport ↑b
    obtain ⟨i, hi⟩ := hx
    --> i : Fin N;  hi : x i ∉ tsupport ↑b
    exact prod_eq_zero (mem_univ i) (val_out hi)
  --> ⊢ Sm fun x => (Matrix.vandermonde fun i => (x i).ofLp 0).det
  · simp only [Matrix.det_apply', Matrix.vandermonde_apply]
    --> ⊢ Sm fun x => ∑ σ, ↑↑(Equiv.Perm.sign σ) * ∏ i, (x (σ i)).ofLp 0 ^ ↑i
    exact ContDiff.sum fun σ _ => contDiff_const.mul (contDiff_prod fun i _ => by fun_prop)
  --> ⊢ Pauli up fun x => (Matrix.vandermonde fun i => (x i).ofLp 0).det * ∏ i, ↑b (x i)
  · intro i j h _ x
    --> i j : Fin N;  h : i ≠ j;  a✝ : ↑i < up ↔ ↑j < up;  x : Fin N → Space
    --> ⊢ (fun x => …) (x ∘ ⇑(Equiv.swap i j)) = -(fun x => (Matrix.vandermonde fun i => (x i).ofLp 0).det * ∏ i, ↑b (x i)) x
    have := Matrix.det_permute (Equiv.swap i j) (Matrix.vandermonde fun i => x i 0)
    --> this : ((Matrix.vandermonde fun i => (x i).ofLp 0).submatrix (⇑(Equiv.swap i j)) id).det = ↑↑(Equiv.Perm.sign (Equiv.swap i j)) * (Matrix.vandermonde fun i => (x i).ofLp 0).det
    simp only [Function.comp, Equiv.prod_comp (Equiv.swap i j) (fun i => b (x i)), ← neg_mul]
    --> ⊢ (Matrix.vandermonde fun i_1 => (x ((Equiv.swap i j) i_1)).ofLp 0).det * ∏ i, ↑b (x i) = -… * ∏ i, ↑b (x i)
    congr 1
    --> ⊢ (Matrix.vandermonde fun i_1 => (x ((Equiv.swap i j) i_1)).ofLp 0).det = -(Matrix.vandermonde fun i => (x i).ofLp 0).det
    exact this.trans (by simp [h])
  --> ⊢ (Matrix.vandermonde fun i => ((fun i => ↑↑i • e3 0) i).ofLp 0).det ≠ 0
  · rw [Matrix.det_vandermonde_ne_zero_iff]; intro i j h; /-> i j : Fin N;  h : (fun i => ((fun i => ↑↑i • e3 0) i).ofLp 0) i = (fun i => ((fun i => ↑↑i • e3 0) i).ofLp 0) j  ⊢ i = j -/ simpa [e3, Fin.ext_iff] using h
  --> ⊢ ∏ i, ↑b ((fun i => ↑↑i • e3 0) i) ≠ 0
  · rw [prod_eq_one fun i _ => b.one_of_mem_closedBall ?_]; /-> ⊢ 1 ≠ 0 -/ simp
    --> i : Fin N;  x✝ : i ∈ univ  ⊢ ↑↑i • e3 0 ∈ Metric.closedBall 0 b.rIn
    simp [b, e3, norm_smul]; norm_cast; /-> ⊢ ↑i ≤ N + 1 -/ omega

lemma LB_iff (N up : ℕ) (Z e : ℝ) :
    LB N up Z e ↔ e + nuclearRepulsion (scaled Z) ≤ (molecule N up (scaled Z)).groundEnergy := by
  set S := molecule N up (scaled Z)
  --> ⊢ LB N up Z e ↔ e + nuclearRepulsion (scaled Z) ≤ S.groundEnergy
  have h1 : ∀ e ψ, S.IsState ψ → S.energy ψ = (∫ x, den Z e ψ x) + (e + nuclearRepulsion (scaled Z)) := by
    intro e ψ h
    --> ψ : (Fin N → Space) → ℝ;  h : S.IsState ψ
    have := Tst.shift ⟨h.1, h.2.1⟩ Z (-nuclearRepulsion (scaled Z)) e
    --> this : ∫ (x : Cfg N), den Z (-nuclearRepulsion (scaled Z)) ψ x = (∫ (x : Cfg N), den Z e ψ x) + (e - -nuclearRepulsion (scaled Z)) * ∫ (x : Cfg N), ψ x ^ 2
    rw [h.2.2.2, mul_one, sub_neg_eq_add] at this
    --> this : … = (∫ (x : Cfg N), den Z e ψ x) + (e + nuclearRepulsion (scaled Z))
    rw [← this]
    --> ⊢ S.energy ψ = ∫ (x : Cfg N), den Z (-nuclearRepulsion (scaled Z)) ψ x
    simp [Particles.energy, S, molecule, kinetic, den, kin, kin1, pot_eq, Dv, ee, e3]
  have h2 : ∀ e, LB N up Z e → e + nuclearRepulsion (scaled Z) ∈ lowerBounds (S.energy '' {ψ | S.IsState ψ}) := by
    rintro e h _ ⟨ψ, hψ, rfl⟩
    --> h : LB N up Z e;  ψ : (Fin N → Space) → ℝ;  hψ : ψ ∈ {ψ | S.IsState ψ}
    --> ⊢ e + nuclearRepulsion (scaled Z) ≤ S.energy ψ
    linarith [h1 e ψ hψ, h ψ ⟨hψ.1, hψ.2.1⟩ hψ.2.2.1]
  have h3 : ∀ ψ : Cfg N → ℝ, Tst ψ → Pauli up ψ → ∀ x, ψ x ≠ 0 → ∃ c : ℝ, 0 < c ∧ S.IsState fun x => c * ψ x := by
    intro ψ a b x hx
    --> ψ : Cfg N → ℝ;  a : Tst ψ;  b : Pauli up ψ;  x : Cfg N;  hx : ψ x ≠ 0
    have p := a.pos hx
    --> p : 0 < ∫ (x : Cfg N), ψ x ^ 2
    refine ⟨(√(∫ x, ψ x ^ 2))⁻¹, by positivity, (a.mul contDiff_const).sm, (a.mul contDiff_const).cs,
      fun i j c d x => by simp [b i j c d x], ?_⟩
    --> ⊢ ∫ (x : Fin N → Space), (fun x => (√(∫ (x : Cfg N), ψ x ^ 2))⁻¹ * ψ x) x ^ 2 = 1
    simp only [mul_pow, integral_const_mul, inv_pow, Real.sq_sqrt p.le]; /-> ⊢ (∫ (x : Cfg N), ψ x ^ 2)⁻¹ * ∫ (a : Fin N → Space), ψ a ^ 2 = 1 -/ exact inv_mul_cancel₀ p.ne'
  constructor
  --> ⊢ LB N up Z e → e + nuclearRepulsion (scaled Z) ≤ S.groundEnergy
  · intro h
    --> h : LB N up Z e
    obtain ⟨ψ, a, b, x, hx⟩ := ex_pauli N up
    --> ψ : Cfg N → ℝ;  a : Tst ψ;  b : Pauli up ψ;  x : Cfg N;  hx : ψ x ≠ 0
    obtain ⟨c, _, hc⟩ := h3 ψ a b x hx
    --> c : ℝ;  left✝ : 0 < c;  hc : S.IsState fun x => c * ψ x
    exact le_csInf ⟨_, _, hc, rfl⟩ (h2 e h)
  --> ⊢ e + nuclearRepulsion (scaled Z) ≤ S.groundEnergy → LB N up Z e
  · intro h ψ a b
    --> h : e + nuclearRepulsion (scaled Z) ≤ S.groundEnergy;  ψ : Cfg N → ℝ;  a : Tst ψ;  b : Pauli up ψ
    --> ⊢ 0 ≤ ∫ (x : Cfg N), den Z e ψ x
    by_cases z : ψ = fun _ => 0
    --> z : ψ = fun x => 0
    · simp [z, den, kin, kin1]
    --> z : ¬ψ = fun x => 0
    obtain ⟨x, hx⟩ := Function.ne_iff.1 z
    --> x : Cfg N;  hx : ψ x ≠ 0
    obtain ⟨c, c0, hc⟩ := h3 ψ a b x hx
    --> c : ℝ;  c0 : 0 < c;  hc : S.IsState fun x => c * ψ x
    obtain ⟨C, hC⟩ := (kato_pot (N := N) Z).2 1 one_pos
    --> C : ℝ;  hC : ∀ (ψ : Cfg N → ℝ), Tst ψ → NN fun x => 1 * kin ψ x + (C - |pot Z x|) * ψ x ^ 2
    have : LB N up Z (-C) := fun ψ a _ => ((hC ψ a).mono fun x => by
      --> a✝ : Tst ψ✝;  b : Pauli up ψ✝;  z : ¬ψ✝ = fun x => 0;  hx : ψ✝ x✝¹ ≠ 0
      --> hc : S.IsState fun x => c * ψ✝ x  ⊢ 1 * kin ψ x + (C - |pot Z x|) * ψ x ^ 2 ≤ den Z (-C) ψ x
      unfold den; nlinarith [neg_abs_le (pot Z x), sq_nonneg (ψ x)]).le (a.iden _ _)
    have := h.trans (csInf_le ⟨_, h2 _ this⟩ ⟨_, hc, rfl⟩)
    --> this : e + nuclearRepulsion (scaled Z) ≤ S.energy fun x => c * ψ x
    simp only [h1 e _ hc, den_smul a.sm, integral_const_mul, le_add_iff_nonneg_left] at this
    --> this : 0 ≤ c ^ 2 * ∫ (a : Cfg N), den Z e ψ a
    exact nonneg_of_mul_nonneg_right this (by positivity)

lemma Dv_lin {E F : Type*} [NormedAddCommGroup E] [NormedSpace ℝ E] [NormedAddCommGroup F] [NormedSpace ℝ F]
    {f : F → ℝ} (h : Sm f) {p : E → F} (hp : ContDiff ℝ (⊤ : ℕ∞) p) {x v : E} (w : F) (hv : ∀ t : ℝ, p (x + t • v) = p x + t • w) :
    Dv v (fun x => f (p x)) x = Dv w f (p x) := Dv_eq (h.comp hp) (by simpa only [hv] using h.line (p x) w)

lemma sm_perm (σ : Equiv.Perm (Fin N)) : ContDiff ℝ (⊤ : ℕ∞) (fun x : Cfg N => x ∘ σ) :=
  contDiff_pi.2 fun i => contDiff_apply ℝ Space (σ i)
lemma Tst.perm (h : Tst ψ) (σ : Equiv.Perm (Fin N)) : Tst (fun x : Cfg N => ψ (x ∘ σ)) :=
  ⟨h.sm.comp (sm_perm σ), .intro (h.cs.image (sm_perm σ.symm).continuous) fun x hx =>
    val_out fun h => hx ⟨_, h, by ext1; /-> x✝ : Fin N  ⊢ (fun x => x ∘ ⇑(Equiv.symm σ)) (x ∘ ⇑σ) x✝ = x x✝ -/ simp⟩⟩
lemma int_perm (f : Cfg N → ℝ) (σ : Equiv.Perm (Fin N)) : ∫ x : Cfg N, f (x ∘ σ) = ∫ x, f x :=
  (volume_measurePreserving_piCongrLeft (fun _ : Fin N => Space) σ).symm.integral_comp' f
lemma kin1_perm (h : Sm ψ) (σ : Equiv.Perm (Fin N)) (i x) : kin1 (σ i) (fun x : Cfg N => ψ (x ∘ σ)) x = kin1 i ψ (x ∘ σ) := by
  refine sum_congr rfl fun k _ => ?_
  --> k : Fin 3;  x✝ : k ∈ univ
  --> ⊢ Dv (ee (σ i) k) (fun x => ψ (x ∘ ⇑σ)) x ^ 2 / 2 = Dv (ee i k) ψ (x ∘ ⇑σ) ^ 2 / 2
  rw [Dv_lin h (sm_perm σ) (ee i k)]
  --> ⊢ ∀ (t : ℝ), (x + t • ee (σ i) k) ∘ ⇑σ = x ∘ ⇑σ + t • ee i k
  intro t; ext1 j; /-> t : ℝ;  j : Fin N  ⊢ ((x + t • ee (σ i) k) ∘ ⇑σ) j = (x ∘ ⇑σ + t • ee i k) j -/ simp [ee, Pi.single_apply]
lemma pot_perm (Z : ℝ) (σ : Equiv.Perm (Fin N)) (x : Cfg N) : pot Z (x ∘ σ) = pot Z x := by
  refine Fintype.sum_equiv σ _ _ fun i => ?_
  --> i : Fin N
  --> ⊢ ∑ j, 1 / 2 / ‖(x ∘ ⇑σ) i - (x ∘ ⇑σ) j‖ - ∑ a, Z * nq a / ‖(x ∘ ⇑σ) i - nR a‖ = ∑ j, 1 / 2 / ‖x (σ i) - x j‖ - ∑ a, Z * nq a / ‖x (σ i) - nR a‖
  congr 1; /-> ⊢ ∑ j, 1 / 2 / ‖(x ∘ ⇑σ) i - (x ∘ ⇑σ) j‖ = ∑ j, 1 / 2 / ‖x (σ i) - x j‖ -/ exact Fintype.sum_equiv σ _ _ fun j => rfl
lemma den_perm (h : Sm ψ) (Z e : ℝ) (σ : Equiv.Perm (Fin N)) (x) : den Z e (fun x : Cfg N => ψ (x ∘ σ)) x = den Z e ψ (x ∘ σ) := by
  simp only [den, pot_perm]; congr 1
  --> ⊢ kin (fun x => ψ (x ∘ ⇑σ)) x = kin ψ (x ∘ ⇑σ)
  exact (Fintype.sum_equiv σ _ _ fun i => (kin1_perm h σ i x).symm).symm

def sn (x : Cfg N) (y : Space) : Cfg (N + 1) := Fin.snoc x y
lemma int_snoc {f : Cfg (N + 1) → ℝ} (h : Integrable f) : ∫ x, f x = ∫ y : Space, ∫ x : Cfg N, f (sn x y) := by
  have m := (volume_preserving_piFinSuccAbove (fun _ : Fin (N + 1) => Space) (Fin.last N)).symm
  --> m : MeasurePreserving (⇑(MeasurableEquiv.piFinSuccAbove (fun x => Space) (Fin.last N)).symm) volume volume
  rw [← m.integral_comp' f]
  --> ⊢ ∫ (x : Space × (Fin N → Space)), f ((MeasurableEquiv.piFinSuccAbove (fun x => Space) (Fin.last N)).symm x) ∂volume = …
  refine (integral_prod _ (m.integrable_comp_of_integrable h)).trans ?_
  --> ⊢ ∫ (x : Space) (y : Fin N → Space), (f ∘ ⇑…) (x, y) = …
  simp [sn, Fin.snocEquiv]
def vext (Z : ℝ) (x : Cfg N) (y : Space) : ℝ := (∑ j, 1 / ‖y - x j‖) - ∑ a, Z * nq a / ‖y - nR a‖
lemma pot_snoc (Z : ℝ) (x : Cfg N) (y : Space) : pot Z (sn x y) = pot Z x + vext Z x y := by
  simp only [pot, vext, sn, Fin.sum_univ_castSucc (n := N), Fin.snoc_castSucc, Fin.snoc_last, sum_add_distrib, sum_sub_distrib,
    sub_self, norm_zero, div_zero, norm_sub_rev _ y]
  --> ⊢ ∑ x_1, ∑ x_2, 1 / 2 / ‖x x_1 - x x_2‖ + ∑ x_1, 1 / 2 / ‖y - x x_1‖ - ∑ x_1, ∑ x_2, Z * nq x_2 / ‖x x_1 - nR x_2‖ + (∑ x_1, 1 / 2 / ‖y - x x_1‖ + 0 - ∑ x, Z * nq x / ‖y - nR x‖) = ∑ x_1, ∑ x_2, 1 / 2 / ‖x x_1 - x x_2‖ - ∑ x_1, ∑ x_2, Z * nq x_2 / ‖x x_1 - nR x_2‖ + (∑ j, 1 / ‖y - x j‖ - ∑ x, Z * nq x / ‖y - nR x‖)
  simp only [div_eq_mul_inv, ← mul_sum]; /-> ⊢ 1 * 2⁻¹ * ∑ i, ∑ i_1, ‖x i - x i_1‖⁻¹ + 1 * 2⁻¹ * ∑ i, ‖y - x i‖⁻¹ - ∑ x_1, ∑ x_2, Z * nq x_2 * ‖x x_1 - nR x_2‖⁻¹ + (1 * 2⁻¹ * ∑ i, ‖y - x i‖⁻¹ + 0 - ∑ x, Z * nq x * ‖y - nR x‖⁻¹) = 1 * 2⁻¹ * ∑ i, ∑ i_1, ‖x i - x i_1‖⁻¹ - ∑ x_1, ∑ x_2, Z * nq x_2 * ‖x x_1 - nR x_2‖⁻¹ + (1 * ∑ i, ‖y - x i‖⁻¹ - ∑ x, Z * nq x * ‖y - nR x‖⁻¹) -/ ring
end QB
end
noncomputable section
open MeasureTheory Finset Filter Topology
namespace QB
variable {N : ℕ} {ψ f g : Cfg N → ℝ}

lemma sm_sn (y : Space) : ContDiff ℝ (⊤ : ℕ∞) (fun x : Cfg N => sn x y) := by
  refine contDiff_pi.2 fun i => ?_
  --> i : Fin (N + 1)  ⊢ ContDiff ℝ ↑⊤ fun x => sn x y i
  induction i using Fin.lastCases <;> simp only [sn, Fin.snoc_last, Fin.snoc_castSucc] <;> fun_prop
lemma den_snoc {ψ : Cfg (N + 1) → ℝ} (h : Sm ψ) (Z e : ℝ) (x y) : den Z e ψ (sn x y) =
    den Z e (fun x => ψ (sn x y)) x + kin1 (Fin.last N) ψ (sn x y) + vext Z x y * ψ (sn x y) ^ 2 := by
  have : ∀ i, kin1 i (fun x => ψ (sn x y)) x = kin1 i.castSucc ψ (sn x y) := by
    refine fun i => sum_congr rfl fun k _ => ?_
    --> i : Fin N;  k : Fin 3;  x✝ : k ∈ univ
    --> ⊢ Dv (ee i k) (fun x => ψ (sn x y)) x ^ 2 / 2 = Dv (ee i.castSucc k) ψ (sn x y) ^ 2 / 2
    rw [Dv_lin h (sm_sn y) (ee i.castSucc k)]
    --> ⊢ ∀ (t : ℝ), sn (x + t • ee i k) y = sn x y + t • ee i.castSucc k
    intro t; ext1 j
    --> t : ℝ;  j : Fin (N + 1)  ⊢ sn (x + t • ee i k) y j = (sn x y + t • ee i.castSucc k) j
    induction j using Fin.lastCases <;> simp [sn, ee, Pi.single_apply]
  simp only [den, kin, this, Fin.sum_univ_castSucc (n := N), pot_snoc]; /-> ⊢ ∑ i, kin1 i.castSucc ψ (sn x y) + kin1 (Fin.last N) ψ (sn x y) + (pot Z x + vext Z x y - e) * ψ (sn x y) ^ 2 = ∑ i, kin1 i.castSucc ψ (sn x y) + (pot Z x - e) * ψ (sn x y) ^ 2 + kin1 (Fin.last N) ψ (sn x y) + vext Z x y * ψ (sn x y) ^ 2 -/ ring

lemma Dv_disj (hf : Sm f) (hg : Sm g) (h : ∀ x, f x * g x = 0) (v x) : g x * Dv v f x = 0 := by
  have := congrFun (Dv_mul (v := v) hf hg) x
  --> this : Dv v (fun x => f x * g x) x = Dv v f x * g x + f x * Dv v g x
  simp only [h, Dv_const] at this
  --> this : 0 = Dv v f x * g x + f x * Dv v g x
  rcases mul_eq_zero.1 (h x) with a | a
  --> a : f x = 0
  · rw [a] at this; /-> this : 0 = Dv v f x * g x + 0 * Dv v g x -/ linarith
  --> a : g x = 0
  · simp [a]
lemma den_disj (hf : Sm f) (hg : Sm g) (h : ∀ x, f x * g x = 0) (Z e : ℝ) (x) :
    den Z e (fun x => f x + g x) x = den Z e f x + den Z e g x := by
  have := fun v => Dv_disj hg (hf.dv v) (Dv_disj hf hg h v) v x
  --> this : ∀ (v : Cfg N), Dv v f x * Dv v g x = 0
  simp only [den, kin, kin1, Dv_add hf hg, add_sq, mul_assoc, this, h, mul_zero, add_zero, add_div, sum_add_distrib]; /-> ⊢ ∑ x_1, ∑ x_2, Dv (ee x_1 x_2) f x ^ 2 / 2 + ∑ x_1, ∑ x_2, Dv (ee x_1 x_2) g x ^ 2 / 2 + (pot Z x - e) * (f x ^ 2 + g x ^ 2) = ∑ i, ∑ k, Dv (ee i k) f x ^ 2 / 2 + (pot Z x - e) * f x ^ 2 + (∑ i, ∑ k, Dv (ee i k) g x ^ 2 / 2 + (pot Z x - e) * g x ^ 2) -/ ring
lemma den_fam {ι : Type} (s : Finset ι) {F : ι → Cfg N → ℝ} (hF : ∀ i, Sm (F i))
    (h : ∀ i j, i ≠ j → ∀ x, F i x * F j x = 0) (Z e : ℝ) (x) :
    den Z e (fun x => ∑ i ∈ s, F i x) x = ∑ i ∈ s, den Z e (F i) x := by
  induction s using Finset.cons_induction with
  --> ⊢ den Z e (fun x => ∑ i ∈ ∅, F i x) x = ∑ i ∈ ∅, den Z e (F i) x
  | empty => simp [den, kin, kin1]
  | cons i s hi ih =>
    --> i : ι;  hi : i ∉ s;  ih : den Z e (fun x => ∑ i ∈ s, F i x) x = ∑ i ∈ s, den Z e (F i) x
    --> ⊢ den Z e (fun x => ∑ i ∈ cons i s hi, F i x) x = ∑ i ∈ cons i s hi, den Z e (F i) x
    simp only [sum_cons]
    --> ⊢ den Z e (fun x => F i x + ∑ i ∈ s, F i x) x = den Z e (F i) x + ∑ i ∈ s, den Z e (F i) x
    rw [den_disj (hF i) (ContDiff.sum fun j _ => hF j), ih]
    --> ⊢ ∀ (x : Cfg N), F i x * ∑ i ∈ s, F i x = 0
    intro x; rw [mul_sum]; /-> ih : den Z e (fun x => ∑ i ∈ s, F i x) x✝ = ∑ i ∈ s, den Z e (F i) x✝  ⊢ ∑ i_1 ∈ s, F i x * F i_1 x = 0 -/ exact sum_eq_zero fun j hj => h i j (by rintro rfl; exact hi hj) x

def sg (j : Fin 10) : ℤ := if j.val < 5 then 0 else if j = 9 then 1 else -1
open Equiv in
lemma sg_fact : ∀ a b : Fin 10, a ≠ b → (a.val < 5 ↔ b.val < 5) → ∀ j,
    (sg j = 0 ∧ sg (swap a b j) = 0) ∨ (sg (swap a b j) = -sg j ∧ ∀ k, swap a b (swap j 9 k) = swap (swap a b j) 9 k) ∨
    (sg (swap a b j) = sg j ∧ ∃ p : Fin 9 × Fin 9, p.1 < p.2 ∧ (p.1.val < 5 ↔ p.2.val < 5) ∧
      ∀ k : Fin 9, swap a b (swap j 9 k.castSucc) = swap (swap a b j) 9 (swap p.1 p.2 k).castSucc) := by
  intro a; /-> a : Fin 10  ⊢ ∀ (b : Fin 10), … -/ fin_cases a <;> decide +kernel

lemma tst_prod {φ : Cfg N → ℝ} {u : Space → ℝ} (h : Tst φ) (hu : Tst u) :
    Tst (fun x : Cfg (N + 1) => u (x (Fin.last N)) * φ (Fin.init x)) := by
  refine ⟨(hu.sm.comp (by fun_prop)).mul (h.sm.comp (contDiff_pi.2 fun i => contDiff_apply ℝ Space _)), ?_⟩
  --> ⊢ HasCompactSupport fun x => u (x (Fin.last N)) * φ (Fin.init x)
  refine .intro ((IsCompact.prod h.cs hu.cs).image (f := fun p => sn p.1 p.2) (by unfold sn; fun_prop)) fun x hx => ?_
  --> x : Cfg (N + 1);  hx : x ∉ (fun p => sn p.1 p.2) '' tsupport φ ×ˢ tsupport u
  --> ⊢ u (x (Fin.last N)) * φ (Fin.init x) = 0
  by_contra c
  --> c : ¬u (x (Fin.last N)) * φ (Fin.init x) = 0  ⊢ False
  exact hx ⟨(Fin.init x, x (Fin.last N)), ⟨subset_tsupport _ (right_ne_zero_of_mul c), subset_tsupport _ (left_ne_zero_of_mul c)⟩, Fin.snoc_init_self x⟩

lemma Tst.sum {ι : Type} (s : Finset ι) {F : ι → Cfg N → ℝ} (h : ∀ i, Tst (F i)) : Tst fun x => ∑ i ∈ s, F i x := by
  refine ⟨ContDiff.sum fun j _ => (h j).sm, ?_⟩
  --> ⊢ HasCompactSupport fun x => ∑ i ∈ s, F i x
  induction s using Finset.cons_induction with
  --> ⊢ HasCompactSupport fun x => ∑ i ∈ ∅, F i x
  | empty => exact HasCompactSupport.zero
  --> i : ι;  hi : i ∉ s;  ih : HasCompactSupport fun x => ∑ i ∈ s, F i x
  --> ⊢ HasCompactSupport fun x => ∑ i ∈ cons i s hi, F i x
  | cons i s hi ih => simp only [sum_cons]; /-> ⊢ HasCompactSupport fun x => F i x + ∑ i ∈ s, F i x -/ exact (h i).cs.add ih
lemma LB.prod {Z e : ℝ} (H : LB 10 5 Z e) {φ : Cfg 9 → ℝ} {u : Space → ℝ} (h : Tst φ) (hu : Tst u) (hp : Pauli 5 φ)
    (hd : ∀ x j, u (x j) ≠ 0 → φ x = 0) : 0 ≤ ∫ x, den Z e (fun x : Cfg 10 => u (x (Fin.last 9)) * φ (Fin.init x)) x := by
  have t := tst_prod h hu
  --> t : Tst fun x => u (x (Fin.last 9)) * φ (Fin.init x)
  set F := fun x : Cfg (9 + 1) => u (x (Fin.last 9)) * φ (Fin.init x) with hF
  --> ⊢ 0 ≤ ∫ (x : Cfg 10), den Z e F x
  have t1 := fun j : Fin 10 => t.perm (Equiv.swap j 9)
  --> t1 : ∀ (j : Fin 10), Tst fun x => F (x ∘ ⇑(Equiv.swap j 9))
  have t2 := fun j => (t1 j).mul (contDiff_const (c := (sg j : ℝ)))
  --> t2 : ∀ (j : Fin 10), Tst fun x => ↑(sg j) * F (x ∘ ⇑(Equiv.swap j 9))
  have e1 : ∀ (x : Cfg 10) j, F (x ∘ Equiv.swap j 9) = u (x j) * φ fun k => x (Equiv.swap j 9 k.castSucc) := fun x j => by
    --> x : Cfg 10;  j : Fin (9 + 1)
    --> ⊢ F (x ∘ ⇑(Equiv.swap j 9)) = u (x j) * φ fun k => x ((Equiv.swap j 9) k.castSucc)
    simp [hF]; left; /-> ⊢ φ (Fin.init (x ∘ ⇑(Equiv.swap j 9))) = φ fun k => x ((Equiv.swap j 9) k.castSucc) -/ rfl
  have := H (fun x => ∑ j, sg j * F (x ∘ Equiv.swap j 9)) (Tst.sum univ t2) (by
    --> ⊢ Pauli 5 fun x => ∑ j, ↑(sg j) * F (x ∘ ⇑(Equiv.swap j 9))
    intro a b h1 h2 x
    --> a b : Fin 10;  h1 : a ≠ b;  h2 : ↑a < 5 ↔ ↑b < 5;  x : Fin 10 → Space
    --> ⊢ (fun x => …) (x ∘ ⇑(Equiv.swap a b)) = -(fun x => ∑ j, ↑(sg j) * F (x ∘ ⇑(Equiv.swap j 9))) x
    rw [← sum_neg_distrib]
    --> ⊢ … = ∑ x_1, -(↑(sg x_1) * F (x ∘ ⇑(Equiv.swap x_1 9)))
    refine Fintype.sum_equiv (Equiv.swap a b) _ _ fun j => ?_
    --> j : Fin 10
    --> ⊢ ↑(sg j) * F ((x ∘ ⇑(Equiv.swap a b)) ∘ ⇑(Equiv.swap j 9)) = -(↑(sg ((Equiv.swap a b) j)) * F (x ∘ ⇑(Equiv.swap ((Equiv.swap a b) j) 9)))
    rw [e1, e1]
    --> ⊢ ↑(sg j) * (u ((x ∘ ⇑(Equiv.swap a b)) j) * φ fun k => (x ∘ ⇑(Equiv.swap a b)) ((Equiv.swap j 9) k.castSucc)) = -(↑(sg ((Equiv.swap a b) j)) * (u (x ((Equiv.swap a b) j)) * φ fun k => x ((Equiv.swap ((Equiv.swap a b) j) 9) k.castSucc)))
    rcases sg_fact a b h1 h2 j with ⟨p, q⟩ | ⟨p, q⟩ | ⟨p, c, c1, c2, q⟩
    --> p : sg j = 0;  q : sg ((Equiv.swap a b) j) = 0
    · simp [p, q]
    --> p : sg ((Equiv.swap a b) j) = -sg j
    --> q : ∀ (k : Fin 10), (Equiv.swap a b) ((Equiv.swap j 9) k) = (Equiv.swap ((Equiv.swap a b) j) 9) k
    · simp [p, q]
    --> p : sg ((Equiv.swap a b) j) = sg j;  c : Fin 9 × Fin 9;  c1 : c.1 < c.2;  c2 : ↑c.1 < 5 ↔ ↑c.2 < 5
    --> q : ∀ (k : Fin 9), (Equiv.swap a b) ((Equiv.swap j 9) k.castSucc) = (Equiv.swap ((Equiv.swap a b) j) 9) ((Equiv.swap c.1 c.2) k).castSucc
    · have := hp _ _ c1.ne c2 fun k => x (Equiv.swap (Equiv.swap a b j) 9 k.castSucc)
      --> this : φ ((fun k => x ((Equiv.swap ((Equiv.swap a b) j) 9) k.castSucc)) ∘ ⇑(Equiv.swap c.1 c.2)) = -φ fun k => x ((Equiv.swap ((Equiv.swap a b) j) 9) k.castSucc)
      simp only [Function.comp_def] at this
      --> this : (φ fun x_1 => x ((Equiv.swap ((Equiv.swap a b) j) 9) ((Equiv.swap c.1 c.2) x_1).castSucc)) = …
      simp [p, q, this])
  --> this : 0 ≤ ∫ (x : Cfg 10), den Z e (fun x => ∑ j, ↑(sg j) * F (x ∘ ⇑(Equiv.swap j 9))) x
  rw [funext (den_fam univ (fun j => (t2 j).sm) ?_ Z e), integral_finset_sum _ fun j _ => (t2 j).iden Z e] at this
  --> this : 0 ≤ ∑ i, ∫ (a : Cfg (9 + 1)), den Z e (fun x => ↑(sg i) * F (x ∘ ⇑(Equiv.swap i 9))) a
  · simp only [fun j => den_smul (t1 j).sm, den_perm t.sm, integral_const_mul, int_perm (den Z e F), ← sum_mul] at this
    --> this : 0 ≤ (∑ i, ↑(sg i) ^ 2) * ∫ (x : Cfg (9 + 1)), den Z e F x
    refine nonneg_of_mul_nonneg_right this ?_
    --> ⊢ 0 < ∑ i, ↑(sg i) ^ 2
    exact_mod_cast (by decide +kernel : 0 < ∑ j, sg j ^ 2)
  --> ⊢ ∀ (i j : Fin 10), i ≠ j → ∀ (x : Cfg (9 + 1)), ↑(sg i) * F (x ∘ ⇑(Equiv.swap i 9)) * (↑(sg j) * F (x ∘ ⇑(Equiv.swap j 9))) = 0
  · intro i j hij x
    --> i j : Fin 10;  hij : i ≠ j;  x : Cfg (9 + 1)
    obtain ⟨k, hk⟩ := (by decide +kernel : ∀ i j : Fin 10, i ≠ j → ∃ k : Fin 9, Equiv.swap i 9 k.castSucc = j) i j hij
    --> k : Fin 9;  hk : (Equiv.swap i 9) k.castSucc = j
    by_cases c : u (x j) = 0
    --> c : u (x j) = 0
    · simp [e1, c]
    --> c : ¬u (x j) = 0
    · simp [e1, hd (fun k => x (Equiv.swap i 9 k.castSucc)) k (by simpa [hk] using c)]

lemma int_prod {u : Space → ℝ} (h : Integrable f) (hu : Integrable u) :
    Integrable (fun x : Cfg (N + 1) => u (x (Fin.last N)) * f (Fin.init x)) ∧
    ∫ x : Cfg (N + 1), u (x (Fin.last N)) * f (Fin.init x) = (∫ y, u y) * ∫ x, f x := by
  have m := volume_preserving_piFinSuccAbove (fun _ : Fin (N + 1) => Space) (Fin.last N)
  --> m : MeasurePreserving (⇑(MeasurableEquiv.piFinSuccAbove (fun x => Space) (Fin.last N))) volume volume
  constructor
  --> ⊢ Integrable (fun x => u (x (Fin.last N)) * f (Fin.init x)) volume
  · simpa [Function.comp_def] using m.integrable_comp_of_integrable (hu.mul_prod h)
  --> ⊢ ∫ (x : Cfg (N + 1)), u (x (Fin.last N)) * f (Fin.init x) = (∫ (y : Space), u y) * ∫ (x : Cfg N), f x
  · simpa using (m.integral_comp' fun p => u p.1 * f p.2).trans (integral_prod_mul u f)

def tu (u : Space → ℝ) (y : Space) : ℝ := ∑ k, Dv (e3 k) u y ^ 2 / 2
lemma Tst.int3 {u : Space → ℝ} (h : Tst u) : Integrable u := h.sm.continuous.integrable_of_hasCompactSupport h.cs
lemma LB.add1 {Z e c : ℝ} (H : LB 10 5 Z e) {φ : Cfg 9 → ℝ} {u : Space → ℝ} (h : Tst φ) (hu : Tst u) (hp : Pauli 5 φ)
    (hd : ∀ x y, φ x ≠ 0 → u y ≠ 0 → (∀ j, x j ≠ y) ∧ vext Z x y ≤ -c) :
    0 ≤ (∫ y, u y ^ 2) * (∫ x, den Z e φ x) + ((∫ y, tu u y) - c * ∫ y, u y ^ 2) * ∫ x, φ x ^ 2 := by
  have s := hu.sm
  --> s : ContDiff ℝ (↑⊤) u
  have i1 : Integrable fun y => u y ^ 2 := by simpa [sq] using (hu.mul hu.sm).int3
  have i2 : Integrable (tu u) := (hu.of (by unfold tu; fun_prop) (by intro x a b; simp [tu, b])).int3
  have t := tst_prod h hu
  --> t : Tst fun x => u (x (Fin.last 9)) * φ (Fin.init x)
  obtain ⟨a1, a2⟩ := int_prod (h.iden Z e) i1
  --> a1 : Integrable (fun x => u (x (Fin.last 9)) ^ 2 * den Z e φ (Fin.init x)) volume
  --> a2 : ∫ (x : Cfg (9 + 1)), u (x (Fin.last 9)) ^ 2 * den Z e φ (Fin.init x) = (∫ (y : Space), u y ^ 2) * ∫ (x : Cfg 9), den Z e φ x
  obtain ⟨b1, b2⟩ := int_prod (u := fun y => tu u y - c * u y ^ 2) h.isq (i2.sub (i1.const_mul c))
  --> b1 : Integrable (fun x => (tu u (x (Fin.last 9)) - c * u (x (Fin.last 9)) ^ 2) * φ (Fin.init x) ^ 2) volume
  --> b2 : ∫ (x : Cfg (9 + 1)), (tu u (x (Fin.last 9)) - c * u (x (Fin.last 9)) ^ 2) * φ (Fin.init x) ^ 2 = (∫ (y : Space), tu u y - c * u y ^ 2) * ∫ (x : Cfg 9), φ x ^ 2
  rw [← integral_const_mul c, ← integral_sub i2 (i1.const_mul c), ← a2, ← b2, ← integral_add a1 b1]
  --> ⊢ 0 ≤ ∫ (a : Cfg (9 + 1)), u (a (Fin.last 9)) ^ 2 * den Z e φ (Fin.init a) + (tu u (a (Fin.last 9)) - c * u (a (Fin.last 9)) ^ 2) * φ (Fin.init a) ^ 2
  refine (H.prod h hu hp fun x j a => by_contra fun b => (hd x _ b a).1 j rfl).trans (integral_mono (t.iden Z e) (a1.add b1) fun x => ?_)
  --> x : Cfg 10
  --> ⊢ den Z e (fun x => u (x (Fin.last 9)) * φ (Fin.init x)) x ≤ u (x (Fin.last 9)) ^ 2 * den Z e φ (Fin.init x) + (tu u (x (Fin.last 9)) - c * u (x (Fin.last 9)) ^ 2) * φ (Fin.init x) ^ 2
  obtain ⟨x, y, rfl⟩ : ∃ a b, x = sn a b := ⟨_, _, (Fin.snoc_init_self x).symm⟩
  --> ⊢ den Z e … (sn x y) ≤ u (sn x y (Fin.last 9)) ^ 2 * den Z e φ (Fin.init (sn x y)) + (tu u (sn x y (Fin.last 9)) - c * u (sn x y (Fin.last 9)) ^ 2) * φ (Fin.init (sn x y)) ^ 2
  have k : kin1 (Fin.last 9) (fun x : Cfg 10 => u (x (Fin.last 9)) * φ (Fin.init x)) (sn x y) = tu u y * φ x ^ 2 := by
    rw [tu, sum_mul]
    --> ⊢ … = ∑ i, Dv (e3 i) u y ^ 2 / 2 * φ x ^ 2
    refine sum_congr rfl fun k _ => ?_
    --> k : Fin 3;  x✝ : k ∈ univ
    --> ⊢ Dv (ee (Fin.last 9) k) … (sn x y) ^ 2 / 2 = Dv (e3 k) u y ^ 2 / 2 * φ x ^ 2
    have e : ∀ t : ℝ, sn x y + t • ee (Fin.last 9) k = sn x (y + t • e3 k) := by
      intro t; ext1 j
      --> t : ℝ;  j : Fin (9 + 1)  ⊢ (sn x y + t • ee (Fin.last 9) k) j = sn x (y + t • e3 k) j
      induction j using Fin.lastCases <;> simp [sn, ee, -Fin.reduceLast]
    rw [Dv_eq (d := Dv (e3 k) u y * φ x) t.sm]; /-> ⊢ (Dv (e3 k) u y * φ x) ^ 2 / 2 = Dv (e3 k) u y ^ 2 / 2 * φ x ^ 2 -/ ring
    --> ⊢ HasDerivAt (fun t => u ((sn x y + t • ee (Fin.last 9) k) (Fin.last 9)) * φ (Fin.init (sn x y + t • ee (Fin.last 9) k))) (Dv (e3 k) u y * φ x) 0
    simp only [e]; simp only [sn, Fin.snoc_last, Fin.init_snoc]
    --> ⊢ HasDerivAt (fun t => u (y + t • e3 k) * φ x) (Dv (e3 k) u y * φ x) 0
    exact (Sm.line s _ _).mul_const _
  rw [den_snoc t.sm, k]
  --> ⊢ den Z e (fun x => u (sn x y (Fin.last 9)) * φ (Fin.init (sn x y))) x + tu u y * φ x ^ 2 + vext Z x y * (u (sn x y (Fin.last 9)) * φ (Fin.init (sn x y))) ^ 2 ≤ …
  simp only [sn, Fin.snoc_last, Fin.init_snoc, den_smul h.sm]
  --> ⊢ u y ^ 2 * den Z e φ x + tu u y * φ x ^ 2 + vext Z x y * (u y * φ x) ^ 2 ≤ u y ^ 2 * den Z e φ x + (tu u y - c * u y ^ 2) * φ x ^ 2
  by_cases p : φ x = 0; /-> p : φ x = 0 -/ · simp [p]
  --> p : ¬φ x = 0
  by_cases q : u y = 0; /-> q : u y = 0 -/ · simp [q]
  --> q : ¬u y = 0
  nlinarith [(hd x y p q).2, sq_nonneg (u y * φ x)]

lemma Dv_scale {E : Type*} [NormedAddCommGroup E] [NormedSpace ℝ E] {f : E → ℝ} (h : Sm f) (c : ℝ) (v x : E) :
    Dv v (fun x => f (c • x)) x = c * Dv v f (c • x) := by
  rw [Dv_lin h (p := fun x => c • x) (by fun_prop) (c • v) fun t => by module]; /-> ⊢ Dv (c • v) f (c • x) = c * Dv v f (c • x) -/ simp [Dv]

lemma LB.hole {Z e : ℝ} (hZ : 9 < Z) (H : LB 10 5 Z e) : ∃ r c C : ℝ, 0 < r ∧ r < 1 ∧ 0 < c ∧ ∀ᶠ s in 𝓝[>] (0:ℝ),
    ∀ φ : Cfg 9 → ℝ, Tst φ → Pauli 5 φ → (∀ x j, ‖s • x j - e3 0‖ ≤ r → φ x = 0) →
    (c * s - C * s ^ 2) * ∫ x, φ x ^ 2 ≤ ∫ x, den Z e φ x := by
  obtain ⟨ε, e0, e1, e2⟩ : ∃ ε : ℝ, 0 < ε ∧ ε < 1/3 ∧ 9 / (1 - 2 * ε) < Z / (1 + 2 * ε) := by
    have : ∀ᶠ ε : ℝ in 𝓝 0, 9 / (1 - 2 * ε) < Z / (1 + 2 * ε) :=
      ContinuousAt.eventually_lt (by fun_prop (disch := norm_num)) (by fun_prop (disch := norm_num)) (by simpa)
    exact ((eventually_lt_nhds (by norm_num : (0:ℝ) < 1/3)).and this).exists_gt
  let b : ContDiffBump (e3 0) := ⟨ε / 2, ε, by linarith, by linarith⟩
  have tb : Tst b := ⟨b.contDiff, b.hasCompactSupport⟩
  have U : 0 < ∫ y, b y ^ 2 := integral_pos_of_integrable_nonneg_nonzero (x := e3 0) (tb.sm.continuous.pow 2)
    (by simpa [sq] using (tb.mul tb.sm).int3) (fun _ => sq_nonneg _) (by simp [b.one_of_mem_closedBall (Metric.mem_closedBall_self b.rIn_pos.le)])
  refine ⟨1 - ε, _, (∫ y, tu b y) / ∫ y, b y ^ 2, by linarith, by linarith, sub_pos.2 e2, ?_⟩
  --> ⊢ ∀ᶠ (s : ℝ) in 𝓝[>] 0, ∀ (φ : Cfg 9 → ℝ), Tst φ → Pauli 5 φ → (∀ (x : Cfg 9) (j : Fin 9), ‖s • x j - e3 0‖ ≤ 1 - ε → φ x = 0) → ((Z / (1 + 2 * ε) - 9 / (1 - 2 * ε)) * s - ((∫ (y : Space), tu (↑b) y) / ∫ (y : Space), ↑b y ^ 2) * s ^ 2) * ∫ (x : Cfg 9), φ x ^ 2 ≤ ∫ (x : Cfg 9), den Z e φ x
  have ev : ∀ᶠ s : ℝ in 𝓝 0, ∀ a, ‖s • nR a‖ < ε := eventually_all.2 fun a => ContinuousAt.eventually_lt (by fun_prop) (by fun_prop) (by simpa)
  filter_upwards [self_mem_nhdsWithin, nhdsWithin_le_nhds ev] with s (s0 : 0 < s) (s1 : ∀ a, _) φ h hp hh
  --> s : ℝ;  s0 : 0 < s;  s1 : ∀ (a : Fin 4), ‖s • nR a‖ < ε;  φ : Cfg 9 → ℝ;  h : Tst φ;  hp : Pauli 5 φ
  --> hh : ∀ (x : Cfg 9) (j : Fin 9), ‖s • x j - e3 0‖ ≤ 1 - ε → φ x = 0
  have sn : ∀ y z : Space, ‖y - z‖ = ‖s • y - s • z‖ / s := fun y z => by rw [← smul_sub, norm_smul, Real.norm_of_nonneg s0.le]; /-> y z : Space  ⊢ ‖y - z‖ = s * ‖y - z‖ / s -/ field_simp
  have := H.add1 (c := (Z / (1 + 2 * ε) - 9 / (1 - 2 * ε)) * s) (u := fun y => b (s • y)) h ⟨tb.sm.comp (by fun_prop), tb.cs.comp_smul s0.ne'⟩ hp (by
    --> ⊢ ∀ (x : Cfg 9) (y : Space), φ x ≠ 0 → ↑b (s • y) ≠ 0 → (∀ (j : Fin 9), x j ≠ y) ∧ vext Z x y ≤ -((Z / (1 + 2 * ε) - 9 / (1 - 2 * ε)) * s)
    intro x y p q
    --> x : Cfg 9;  y : Space;  p : φ x ≠ 0;  q : ↑b (s • y) ≠ 0
    have y1 : ‖s • y - e3 0‖ < ε := mem_ball_iff_norm.1 (b.support_eq ▸ (q : s • y ∈ Function.support b))
    have x1 : ∀ j, 1 - 2 * ε ≤ ‖s • y - s • x j‖ := fun j => by
      --> j : Fin 9  ⊢ 1 - 2 * ε ≤ ‖s • y - s • x j‖
      linarith [not_le.1 (mt (hh x j) p), norm_sub_le_norm_sub_add_norm_sub (s • x j) (s • y) (e3 0), norm_sub_rev (s • y) (s • x j)]
    refine ⟨fun j c => by have := x1 j; simp [c] at this; linarith, ?_⟩
    --> ⊢ vext Z x y ≤ -((Z / (1 + 2 * ε) - 9 / (1 - 2 * ε)) * s)
    have n1 : ‖e3 0‖ = 1 := by simp [e3]
    have y2 := abs_le.1 (abs_norm_sub_norm_le (s • y) (e3 0))
    --> y2 : -‖s • y - e3 0‖ ≤ ‖s • y‖ - ‖e3 0‖ ∧ ‖s • y‖ - ‖e3 0‖ ≤ ‖s • y - e3 0‖
    have p1 : 0 < 1 - 2 * ε := by linarith
    calc _ ≤ (∑ j : Fin 9, 1 / ((1 - 2 * ε) / s)) - ∑ a, Z * nq a / ((1 + 2 * ε) / s) := by
          refine sub_le_sub (sum_le_sum fun j _ => ?_) (sum_le_sum fun a _ => ?_) <;> rw [sn]
          --> j : Fin 9;  x✝ : j ∈ univ  ⊢ 1 / (‖s • y - s • x j‖ / s) ≤ 1 / ((1 - 2 * ε) / s)
          · gcongr; /-> ⊢ 1 - 2 * ε ≤ ‖s • y - s • x j‖ -/ exact x1 j
          --> a : Fin 4;  x✝ : a ∈ univ  ⊢ Z * nq a / ((1 + 2 * ε) / s) ≤ Z * nq a / (‖s • y - s • nR a‖ / s)
          · have := s1 a
            --> this : ‖s • nR a‖ < ε
            refine div_le_div_of_nonneg_left (mul_nonneg (by linarith) (by fin_cases a <;> norm_num [nq])) (div_pos ?_ s0) (div_le_div_of_nonneg_right ?_ s0.le)
            --> ⊢ 0 < ‖s • y - s • nR a‖
            · linarith [norm_sub_norm_le (s • y) (s • nR a)]
            --> ⊢ ‖s • y - s • nR a‖ ≤ 1 + 2 * ε
            · linarith [norm_sub_le (s • y) (s • nR a)]
      _ = _ := by simp [Fin.sum_univ_four, nq]; field_simp; /-> ⊢ 9 ^ 2 * (1 + 2 * ε) - (1 - 2 * ε) * Z * (4 + 3 + 1 + 1) = -(9 * ((1 - 2 * ε) * Z - 9 * (1 + 2 * ε))) -/ ring)
  --> this : 0 ≤ ((∫ (y : Space), ↑b (s • y) ^ 2) * ∫ (x : Cfg 9), den Z e φ x) + ((∫ (y : Space), tu (fun y => ↑b (s • y)) y) - (Z / (1 + 2 * ε) - 9 / (1 - 2 * ε)) * s * ∫ (y : Space), ↑b (s • y) ^ 2) * ∫ (x : Cfg 9), φ x ^ 2
  have t1 : ∀ y, tu (fun y => b (s • y)) y = s ^ 2 * tu b (s • y) := fun y => by
    --> y : Space  ⊢ tu (fun y => ↑b (s • y)) y = s ^ 2 * tu (↑b) (s • y)
    simp only [tu, Dv_scale tb.sm, mul_sum, mul_pow, mul_div_assoc]
  simp only [t1, integral_const_mul, Measure.integral_comp_smul volume (tu b), Measure.integral_comp_smul volume (fun y => b y ^ 2), smul_eq_mul] at this
  --> this : 0 ≤ ((|(s ^ Module.finrank ℝ Space)⁻¹| * ∫ (x : Space), ↑b x ^ 2) * ∫ (x : Cfg 9), den Z e φ x) + (s ^ 2 * (|(s ^ Module.finrank ℝ Space)⁻¹| * ∫ (x : Space), tu (↑b) x) - … * (|(s ^ Module.finrank ℝ Space)⁻¹| * ∫ (x : Space), ↑b x ^ 2)) * ∫ (x : Cfg 9), φ x ^ 2
  have k0 : 0 < |(s ^ Module.finrank ℝ Space)⁻¹| := by positivity
  generalize |(s ^ Module.finrank ℝ Space)⁻¹| = k at *
  --> k : ℝ
  --> this : 0 ≤ ((k * ∫ (x : Space), ↑b x ^ 2) * ∫ (x : Cfg 9), den Z e φ x) + (s ^ 2 * (k * ∫ (x : Space), tu (↑b) x) - … * (k * ∫ (x : Space), ↑b x ^ 2)) * ∫ (x : Cfg 9), φ x ^ 2
  --> k0 : 0 < k
  generalize Z / (1 + 2 * ε) - 9 / (1 - 2 * ε) = c at *
  --> c : ℝ;  this : 0 ≤ … + (… - c * s * (k * ∫ (x : Space), ↑b x ^ 2)) * ∫ (x : Cfg 9), φ x ^ 2
  --> ⊢ (c * s - …) * ∫ (x : Cfg 9), φ x ^ 2 ≤ ∫ (x : Cfg 9), den Z e φ x
  refine sub_nonneg.1 (nonneg_of_mul_nonneg_right (this.trans_eq ?_) (mul_pos k0 U))
  --> ⊢ ((k * ∫ (x : Space), ↑b x ^ 2) * ∫ (x : Cfg 9), den Z e φ x) + (s ^ 2 * (k * ∫ (x : Space), tu (↑b) x) - c * s * (k * ∫ (x : Space), ↑b x ^ 2)) * ∫ (x : Cfg 9), φ x ^ 2 = (k * ∫ (y : Space), ↑b y ^ 2) * ((∫ (x : Cfg 9), den Z e φ x) - …)
  field_simp; /-> ⊢ ((∫ (x : Space), ↑b x ^ 2) * ∫ (x : Cfg 9), den Z e φ x) + s * ((s * ∫ (x : Space), tu (↑b) x) - (∫ (x : Space), ↑b x ^ 2) * c) * ∫ (x : Cfg 9), φ x ^ 2 = ((∫ (x : Space), ↑b x ^ 2) * ∫ (x : Cfg 9), den Z e φ x) - (s * ∫ (x : Cfg 9), φ x ^ 2) * ((∫ (x : Space), ↑b x ^ 2) * c - s * ∫ (x : Space), tu (↑b) x) -/ ring

lemma ims (h : Sm ψ) (hf : Sm f) (Z e : ℝ) (x) : den Z e (fun x => Real.sin (f x) * ψ x) x + den Z e (fun x => Real.cos (f x) * ψ x) x
    = den Z e ψ x + kin f x * ψ x ^ 2 := by
  have t := Real.sin_sq_add_cos_sq (f x)
  --> t : Real.sin (f x) ^ 2 + Real.cos (f x) ^ 2 = 1
  have : kin (fun x => Real.sin (f x) * ψ x) x + kin (fun x => Real.cos (f x) * ψ x) x = kin ψ x + kin f x * ψ x ^ 2 := by
    simp only [kin, kin1, sum_mul, ← sum_add_distrib, Dv_mul hf.sin h, Dv_mul hf.cos h,
      Dv_comp hf (Real.hasDerivAt_sin _), Dv_comp hf (Real.hasDerivAt_cos _)]
    --> ⊢ ∑ x_1, ∑ x_2, ((Real.cos (f x) * Dv (ee x_1 x_2) f x * ψ x + Real.sin (f x) * Dv (ee x_1 x_2) ψ x) ^ 2 / 2 + (-Real.sin (f x) * Dv (ee x_1 x_2) f x * ψ x + Real.cos (f x) * Dv (ee x_1 x_2) ψ x) ^ 2 / 2) = ∑ x_1, ∑ x_2, (Dv (ee x_1 x_2) ψ x ^ 2 / 2 + Dv (ee x_1 x_2) f x ^ 2 / 2 * ψ x ^ 2)
    refine sum_congr rfl fun i _ => sum_congr rfl fun k _ => ?_
    --> i : Fin N;  x✝¹ : i ∈ univ;  k : Fin 3;  x✝ : k ∈ univ
    --> ⊢ (Real.cos (f x) * Dv (ee i k) f x * ψ x + Real.sin (f x) * Dv (ee i k) ψ x) ^ 2 / 2 + (-Real.sin (f x) * Dv (ee i k) f x * ψ x + Real.cos (f x) * Dv (ee i k) ψ x) ^ 2 / 2 = Dv (ee i k) ψ x ^ 2 / 2 + Dv (ee i k) f x ^ 2 / 2 * ψ x ^ 2
    linear_combination (Dv (ee i k) ψ x ^ 2 / 2 + Dv (ee i k) f x ^ 2 / 2 * ψ x ^ 2) * t
  simp only [den]; /-> ⊢ kin (fun x => Real.sin (f x) * ψ x) x + (pot Z x - e) * (Real.sin (f x) * ψ x) ^ 2 + (kin (fun x => Real.cos (f x) * ψ x) x + (pot Z x - e) * (Real.cos (f x) * ψ x) ^ 2) = kin ψ x + (pot Z x - e) * ψ x ^ 2 + kin f x * ψ x ^ 2 -/ linear_combination this + (pot Z x - e) * ψ x ^ 2 * t

lemma ex_theta {r : ℝ} (r0 : 0 < r) (r1 : r < 1) : ∃ (θ : Cfg N → ℝ) (C : ℝ), Sm θ ∧ (∀ x, kin θ x ≤ C) ∧
    (∀ x (σ : Equiv.Perm (Fin N)), θ (x ∘ σ) = θ x) ∧ (∀ x j, ‖x j - e3 0‖ ≤ r → θ x = 0) ∧
    ∀ x, (∀ j, (r + 1) / 2 ≤ ‖x j - e3 0‖) → θ x = Real.pi / 2 := by
  let b : ContDiffBump (e3 0) := ⟨r, (r + 1) / 2, r0, by linarith⟩
  have sb : ContDiff ℝ (⊤ : ℕ∞) b := b.contDiff
  have s1 : ∀ j, Sm fun x : Cfg N => b (x j) := fun j => sb.comp (by fun_prop)
  have s2 : ∀ s : Finset (Fin N), Sm fun x : Cfg N => ∏ j ∈ s, (1 - b (x j)) := fun s => contDiff_prod fun j _ => contDiff_const.sub (s1 j)
  have bd : ∀ (s : Finset (Fin N)) v, ∃ C, ∀ x, |Dv v (fun x : Cfg N => ∏ j ∈ s, (1 - b (x j))) x| ≤ C := by
    intro s v
    --> s : Finset (Fin N);  v : Cfg N
    induction s using Finset.cons_induction with
    --> ⊢ ∃ C, ∀ (x : Cfg N), |Dv v (fun x => ∏ j ∈ ∅, (1 - ↑b (x j))) x| ≤ C
    | empty => exact ⟨0, by simp⟩
    | cons i s hi ih =>
      --> i : Fin N;  hi : i ∉ s;  ih : ∃ C, ∀ (x : Cfg N), |Dv v (fun x => ∏ j ∈ s, (1 - ↑b (x j))) x| ≤ C
      --> ⊢ ∃ C, ∀ (x : Cfg N), |Dv v (fun x => ∏ j ∈ cons i s hi, (1 - ↑b (x j))) x| ≤ C
      obtain ⟨C, hC⟩ := ih
      --> C : ℝ;  hC : ∀ (x : Cfg N), |Dv v (fun x => ∏ j ∈ s, (1 - ↑b (x j))) x| ≤ C
      obtain ⟨D, hD⟩ := (Sm.dv sb (v i)).continuous.bounded_above_of_compact_support (b.hasCompactSupport.fderiv_apply ℝ _)
      --> D : ℝ;  hD : ∀ (x : Space), ‖Dv (v i) (↑b) x‖ ≤ D
      refine ⟨D * 1 + 1 * C, fun x => ?_⟩
      --> x : Cfg N  ⊢ |Dv v (fun x => ∏ j ∈ cons i s hi, (1 - ↑b (x j))) x| ≤ D * 1 + 1 * C
      have b1 : ∀ y, |1 - b y| ≤ 1 := fun y => abs_le.2 ⟨by linarith [b.le_one (x := y)], by linarith [b.nonneg (x := y)]⟩
      simp only [prod_cons, Dv_mul (contDiff_const.sub (s1 i)) (s2 s), Dv_sub contDiff_const (s1 i), Dv_const, zero_sub]
      --> ⊢ |-Dv v (fun x => ↑b (x i)) x * ∏ j ∈ s, (1 - ↑b (x j)) + (1 - ↑b (x i)) * Dv v (fun x => ∏ j ∈ s, (1 - ↑b (x j))) x| ≤ D * 1 + 1 * C
      rw [Dv_lin sb (p := fun x : Cfg N => x i) (by fun_prop) (v i) fun t => rfl]
      --> ⊢ |-Dv (v i) (↑b) (x i) * ∏ j ∈ s, (1 - ↑b (x j)) + …| ≤ D * 1 + 1 * C
      refine (abs_add_le _ _).trans ?_
      --> ⊢ |…| + |…| ≤ D * 1 + 1 * C
      rw [abs_mul, abs_mul, abs_neg, abs_prod]
      --> ⊢ |Dv (v i) (↑b) (x i)| * ∏ x_1 ∈ s, |1 - ↑b (x x_1)| + |1 - ↑b (x i)| * |…| ≤ D * 1 + 1 * C
      exact add_le_add (mul_le_mul (hD _) (prod_le_one (fun _ _ => abs_nonneg _) fun _ _ => b1 _) (by positivity) ((norm_nonneg _).trans (hD 0)))
        (mul_le_mul (b1 _) (hC x) (abs_nonneg _) zero_le_one)
  choose C hC using bd univ
  --> C : Cfg N → ℝ;  hC : ∀ (v x : Cfg N), |Dv v (fun x => ∏ j, (1 - ↑b (x j))) x| ≤ C v
  refine ⟨fun x => Real.pi / 2 * ∏ j, (1 - b (x j)), ∑ i, ∑ k, (Real.pi / 2) ^ 2 * C (ee i k) ^ 2 / 2, contDiff_const.mul (s2 _), fun x => ?_,
    fun x σ => congrArg _ (Equiv.prod_comp σ fun j => 1 - b (x j)), fun x j h => ?_, fun x h => ?_⟩
  --> x : Cfg N
  --> ⊢ kin (fun x => Real.pi / 2 * ∏ j, (1 - ↑b (x j))) x ≤ ∑ i, ∑ k, (Real.pi / 2) ^ 2 * C (ee i k) ^ 2 / 2
  · simp only [kin, kin1, Dv_mul contDiff_const (s2 _), Dv_const, zero_mul, zero_add, mul_pow, ← sq_abs (Dv _ _ _)]
    --> ⊢ ∑ i, ∑ x_1, (Real.pi / 2) ^ 2 * |Dv (ee i x_1) (fun x => ∏ j, (1 - ↑b (x j))) x| ^ 2 / 2 ≤ …
    gcongr; /-> i : Fin N;  a✝¹ : i ∈ univ;  x : Fin 3;  a✝ : x ∈ univ  ⊢ |Dv (ee i x) (fun x => ∏ j, (1 - ↑b (x j))) x✝| ≤ C (ee i x) -/ exact hC _ _
  --> x : Cfg N;  j : Fin N;  h : ‖x j - e3 0‖ ≤ r  ⊢ (fun x => Real.pi / 2 * ∏ j, (1 - ↑b (x j))) x = 0
  · exact mul_eq_zero_of_right _ (prod_eq_zero (mem_univ j) (by rw [b.one_of_mem_closedBall (mem_closedBall_iff_norm.2 h), sub_self]))
  --> x : Cfg N;  h : ∀ (j : Fin N), (r + 1) / 2 ≤ ‖x j - e3 0‖
  --> ⊢ (fun x => Real.pi / 2 * ∏ j, (1 - ↑b (x j))) x = Real.pi / 2
  · simp [fun j => b.zero_of_le_dist (x := x j) (by rw [dist_eq_norm]; /-> j : Fin N  ⊢ b.rOut ≤ ‖x j - e3 0‖ -/ exact h j)]

lemma LB.gap {Z e : ℝ} (hZ : 9 < Z) (H : LB 10 5 Z e) (H9 : LB 9 5 Z e) : ∃ δ, 0 < δ ∧ LB 9 5 Z (e + δ) := by
  obtain ⟨r, c, C, r0, r1, c0, hh⟩ := H.hole hZ
  --> r c C : ℝ;  r0 : 0 < r;  r1 : r < 1;  c0 : 0 < c
  --> hh : ∀ᶠ (s : ℝ) in 𝓝[>] 0, ∀ (φ : Cfg 9 → ℝ), Tst φ → Pauli 5 φ → (∀ (x : Cfg 9) (j : Fin 9), ‖s • x j - e3 0‖ ≤ r → φ x = 0) → (c * s - C * s ^ 2) * ∫ (x : Cfg 9), φ x ^ 2 ≤ ∫ (x : Cfg 9), den Z e φ x
  obtain ⟨θ, D, t1, t2, t3, t4, t5⟩ := ex_theta (N := 9) r0 r1
  --> θ : Cfg 9 → ℝ;  D : ℝ;  t1 : Sm θ;  t2 : ∀ (x : Cfg 9), kin θ x ≤ D
  --> t3 : ∀ (x : Fin 9 → Space) (σ : Equiv.Perm (Fin 9)), θ (x ∘ ⇑σ) = θ x
  --> t4 : ∀ (x : Cfg 9) (j : Fin 9), ‖x j - e3 0‖ ≤ r → θ x = 0
  --> t5 : ∀ (x : Cfg 9), (∀ (j : Fin 9), (r + 1) / 2 ≤ ‖x j - e3 0‖) → θ x = Real.pi / 2
  have key : ∀ᶠ s in 𝓝[>] (0:ℝ), ∀ φ : Cfg 9 → ℝ, Tst φ → Pauli 5 φ →
      NN fun x => s⁻¹ * den Z e φ x + s * ((|C| + D) * φ x ^ 2) - Real.sin (θ (s • x)) ^ 2 * (c * φ x ^ 2) := by
    filter_upwards [hh, self_mem_nhdsWithin] with s hs (s0 : 0 < s) φ h hp
    --> s : ℝ
    --> hs : ∀ (φ : Cfg 9 → ℝ), Tst φ → Pauli 5 φ → (∀ (x : Cfg 9) (j : Fin 9), ‖s • x j - e3 0‖ ≤ r → φ x = 0) → (c * s - C * s ^ 2) * ∫ (x : Cfg 9), φ x ^ 2 ≤ ∫ (x : Cfg 9), den Z e φ x
    --> s0 : 0 < s;  φ : Cfg 9 → ℝ;  h : Tst φ;  hp : Pauli 5 φ
    have sm : Sm fun x : Cfg 9 => θ (s • x) := t1.comp (by fun_prop)
    have pa : ∀ F : ℝ → ℝ, Pauli 5 fun x => F (θ (s • x)) * φ x := fun F i j a b x => by
      --> F : ℝ → ℝ;  i j : Fin 9;  a : i ≠ j;  b : ↑i < 5 ↔ ↑j < 5;  x : Fin 9 → Space
      --> ⊢ (fun x => F (θ (s • x)) * φ x) (x ∘ ⇑(Equiv.swap i j)) = -(fun x => F (θ (s • x)) * φ x) x
      simp only [hp i j a b x, ← t3 (s • x) (Equiv.swap i j), mul_neg]; /-> ⊢ -(F (θ (s • x ∘ ⇑(Equiv.swap i j))) * φ x) = -(F (θ ((s • x) ∘ ⇑(Equiv.swap i j))) * φ x) -/ rfl
    have h1 := h.mul sm.sin
    --> h1 : Tst fun x => Real.sin (θ (s • x)) * φ x
    have h2 := h.mul sm.cos
    --> h2 : Tst fun x => Real.cos (θ (s • x)) * φ x
    have n1 := NN.of (f := fun x => _ - _) ((h1.iden Z e).sub (h1.isq.const_mul (c * s - C * s ^ 2))) (by
      --> ⊢ 0 ≤ ∫ (x : Cfg 9), den Z e (fun x => Real.sin (θ (s • x)) * φ x) x - (c * s - C * s ^ 2) * (Real.sin (θ (s • x)) * φ x) ^ 2
      rw [integral_sub (h1.iden Z e) (h1.isq.const_mul _), integral_const_mul, sub_nonneg]
      --> ⊢ (c * s - C * s ^ 2) * ∫ (a : Cfg 9), (Real.sin (θ (s • a)) * φ a) ^ 2 ≤ ∫ (a : Cfg 9), den Z e … a
      exact hs _ h1 (pa _) fun x j a => by simp [t4 (s • x) j a])
    --> n1 : NN fun x => den Z e (fun x => Real.sin (θ (s • x)) * φ x) x - (c * s - C * s ^ 2) * (Real.sin (θ (s • x)) * φ x) ^ 2
    refine ((n1.add (.of (h2.iden Z e) (H9 _ h2 (pa _)))).smul (inv_pos.2 s0).le).mono fun x => ?_
    --> x : Cfg 9
    --> ⊢ s⁻¹ * (den Z e (fun x => Real.sin (θ (s • x)) * φ x) x - (c * s - C * s ^ 2) * (Real.sin (θ (s • x)) * φ x) ^ 2 + den Z e (fun x => Real.cos (θ (s • x)) * φ x) x) ≤ …
    have k : kin (fun x => θ (s • x)) x = s ^ 2 * kin θ (s • x) := by simp only [kin, kin1, Dv_scale t1, mul_sum, mul_pow, mul_div_assoc]
    have i := ims h.sm sm Z e x
    --> i : den Z e (fun x => Real.sin (θ (s • x)) * φ x) x + den Z e (fun x => Real.cos (θ (s • x)) * φ x) x = den Z e φ x + kin (fun x => θ (s • x)) x * φ x ^ 2
    have a : C * Real.sin (θ (s • x)) ^ 2 ≤ |C| := by nlinarith [Real.sin_sq_le_one (θ (s • x)), le_abs_self C, abs_nonneg C, sq_nonneg (Real.sin (θ (s • x)))]
    have := mul_le_mul_of_nonneg_right (add_le_add a (t2 (s • x))) (sq_nonneg (s * φ x))
    --> this : (C * Real.sin (θ (s • x)) ^ 2 + kin θ (s • x)) * (s * φ x) ^ 2 ≤ (|C| + D) * (s * φ x) ^ 2
    rw [k] at i
    --> i : … = den Z e φ x + s ^ 2 * kin θ (s • x) * φ x ^ 2
    rw [inv_mul_le_iff₀ s0, mul_sub s, mul_add s, mul_inv_cancel_left₀ s0.ne']
    --> ⊢ … + … ≤ den Z e φ x + s * (s * ((|C| + D) * φ x ^ 2)) - s * (Real.sin (θ (s • x)) ^ 2 * (c * φ x ^ 2))
    linear_combination i + this
  obtain ⟨l, l1, l2⟩ : ∃ l : ℝ, 1 ≤ l ∧ l * (1 - r) = 4 := ⟨4 / (1 - r), by rw [one_le_div] <;> linarith, div_mul_cancel₀ _ (by linarith)⟩
  have l0 : 0 < l := by linarith
  have ev : ∀ᶠ s : ℝ in 𝓝 0, (∑ k : Fin 10, l ^ k.val * s) * (|C| + D) < c := ContinuousAt.eventually_lt (by fun_prop) (by fun_prop) (by simpa)
  have tt : ∀ k : Fin 10, Tendsto (fun s => l ^ k.val * s) (𝓝[>] 0) (𝓝[>] 0) := fun k => by
    --> k : Fin 10  ⊢ Tendsto (fun s => l ^ ↑k * s) (𝓝[>] 0) (𝓝[>] 0)
    simpa using TendstoNhdsWithinIoi.const_mul (pow_pos l0 k.val) (tendsto_id (x := 𝓝[>] (0:ℝ)))
  obtain ⟨s, hs, s1, (s0 : 0 < s)⟩ := ((eventually_all.2 fun k => (tt k).eventually key).and ((ev.filter_mono nhdsWithin_le_nhds).and self_mem_nhdsWithin)).exists
  --> s : ℝ
  --> hs : ∀ (i : Fin 10) (φ : Cfg 9 → ℝ), Tst φ → Pauli 5 φ → NN fun x => (l ^ ↑i * s)⁻¹ * den Z e φ x + l ^ ↑i * s * ((|C| + D) * φ x ^ 2) - Real.sin (θ ((l ^ ↑i * s) • x)) ^ 2 * (c * φ x ^ 2)
  --> s1 : (∑ k, l ^ ↑k * s) * (|C| + D) < c;  s0 : 0 < s
  have S0 : 0 < ∑ k : Fin 10, (l ^ k.val * s)⁻¹ := by positivity
  refine ⟨_, div_pos (sub_pos.2 s1) S0, fun φ h hp => (((NN.sum univ fun k _ => hs k φ h hp).smul (inv_pos.2 S0).le).mono fun x => ?_).le (h.iden _ _)⟩
  --> φ : Cfg 9 → ℝ;  h : Tst φ;  hp : Pauli 5 φ;  x : Cfg 9
  --> ⊢ (∑ k, (l ^ ↑k * s)⁻¹)⁻¹ * ∑ i, ((l ^ ↑i * s)⁻¹ * den Z e φ x + l ^ ↑i * s * ((|C| + D) * φ x ^ 2) - Real.sin (θ ((l ^ ↑i * s) • x)) ^ 2 * (c * φ x ^ 2)) ≤ den Z (e + (c - (∑ k, l ^ ↑k * s) * (|C| + D)) / ∑ k, (l ^ ↑k * s)⁻¹) φ x
  obtain ⟨k, hk⟩ : ∃ k : Fin 10, ∀ j, (r + 1) / 2 ≤ ‖(l ^ k.val * s) • x j - e3 0‖ := by
    by_contra! c
    --> c0 : 0 < c✝
    --> hh : ∀ᶠ (s : ℝ) in 𝓝[>] 0, ∀ (φ : Cfg 9 → ℝ), Tst φ → Pauli 5 φ → … → (c✝ * s - C * s ^ 2) * ∫ (x : Cfg 9), φ x ^ 2 ≤ ∫ (x : Cfg 9), den Z e φ x
    --> key : ∀ᶠ (s : ℝ) in 𝓝[>] 0, ∀ (φ : Cfg 9 → ℝ), Tst φ → Pauli 5 φ → NN fun x => … - Real.sin (θ (s • x)) ^ 2 * (c✝ * φ x ^ 2)
    --> ev : ∀ᶠ (s : ℝ) in 𝓝 0, (∑ k, l ^ ↑k * s) * (|C| + D) < c✝
    --> hs : ∀ (i : Fin 10) (φ : Cfg 9 → ℝ), Tst φ → Pauli 5 φ → NN fun x => … - Real.sin (θ ((l ^ ↑i * s) • x)) ^ 2 * (c✝ * φ x ^ 2)
    --> s1 : (∑ k, l ^ ↑k * s) * (|C| + D) < c✝
    --> c : ∀ (k : Fin 10), ∃ j, ‖(l ^ ↑k * s) • x j - e3 0‖ < (r + 1) / 2  ⊢ False
    choose J hJ using c
    --> c : ℝ;  c0 : 0 < c
    --> hh : ∀ᶠ (s : ℝ) in 𝓝[>] 0, ∀ (φ : Cfg 9 → ℝ), Tst φ → Pauli 5 φ → … → (c * s - C * s ^ 2) * ∫ (x : Cfg 9), φ x ^ 2 ≤ ∫ (x : Cfg 9), den Z e φ x
    --> key : ∀ᶠ (s : ℝ) in 𝓝[>] 0, ∀ (φ : Cfg 9 → ℝ), Tst φ → Pauli 5 φ → NN fun x => … - Real.sin (θ (s • x)) ^ 2 * (c * φ x ^ 2)
    --> ev : ∀ᶠ (s : ℝ) in 𝓝 0, (∑ k, l ^ ↑k * s) * (|C| + D) < c
    --> hs : ∀ (i : Fin 10) (φ : Cfg 9 → ℝ), Tst φ → Pauli 5 φ → NN fun x => … - Real.sin (θ ((l ^ ↑i * s) • x)) ^ 2 * (c * φ x ^ 2)
    --> s1 : (∑ k, l ^ ↑k * s) * (|C| + D) < c;  J : Fin 10 → Fin 9
    --> hJ : ∀ (k : Fin 10), ‖(l ^ ↑k * s) • x (J k) - e3 0‖ < (r + 1) / 2
    have q : ∀ k : Fin 10, |l ^ k.val * s * ‖x (J k)‖ - 1| < (r + 1) / 2 := fun k => by
      --> k : Fin 10  ⊢ |l ^ ↑k * s * ‖x (J k)‖ - 1| < (r + 1) / 2
      simpa [norm_smul, e3, abs_of_pos l0, abs_of_pos s0] using (abs_norm_sub_norm_le _ _).trans_lt (hJ k)
    refine absurd (Fintype.card_le_of_injective J (Function.Injective.of_lt_imp_ne fun a b ab c => ?_)) (by simp)
    --> c0 : 0 < c✝
    --> hh : ∀ᶠ (s : ℝ) in 𝓝[>] 0, ∀ (φ : Cfg 9 → ℝ), Tst φ → Pauli 5 φ → … → (c✝ * s - C * s ^ 2) * ∫ (x : Cfg 9), φ x ^ 2 ≤ ∫ (x : Cfg 9), den Z e φ x
    --> key : ∀ᶠ (s : ℝ) in 𝓝[>] 0, ∀ (φ : Cfg 9 → ℝ), Tst φ → Pauli 5 φ → NN fun x => … - Real.sin (θ (s • x)) ^ 2 * (c✝ * φ x ^ 2)
    --> ev : ∀ᶠ (s : ℝ) in 𝓝 0, (∑ k, l ^ ↑k * s) * (|C| + D) < c✝
    --> hs : ∀ (i : Fin 10) (φ : Cfg 9 → ℝ), Tst φ → Pauli 5 φ → NN fun x => … - Real.sin (θ ((l ^ ↑i * s) • x)) ^ 2 * (c✝ * φ x ^ 2)
    --> s1 : (∑ k, l ^ ↑k * s) * (|C| + D) < c✝;  a b : Fin 10;  ab : a < b;  c : J a = J b
    have qa := abs_lt.1 (q a)
    --> qa : -((r + 1) / 2) < l ^ ↑a * s * ‖x (J a)‖ - 1 ∧ l ^ ↑a * s * ‖x (J a)‖ - 1 < (r + 1) / 2
    have qb := abs_lt.1 (q b)
    --> qb : -((r + 1) / 2) < l ^ ↑b * s * ‖x (J b)‖ - 1 ∧ l ^ ↑b * s * ‖x (J b)‖ - 1 < (r + 1) / 2
    have : l ^ (a.val + 1) * s * ‖x (J a)‖ ≤ l ^ b.val * s * ‖x (J b)‖ := by rw [c]; gcongr; /-> ⊢ ↑a + 1 ≤ ↑b -/ exact ab
    rw [pow_succ] at this
    --> this : l ^ ↑a * l * s * ‖x (J a)‖ ≤ l ^ ↑b * s * ‖x (J b)‖
    nlinarith [mul_lt_mul_of_pos_left qa.1 l0]
  have := single_le_sum (f := fun k : Fin 10 => Real.sin (θ ((l ^ k.val * s) • x)) ^ 2) (fun _ _ => sq_nonneg _) (mem_univ k)
  --> this : Real.sin (θ ((l ^ ↑k * s) • x)) ^ 2 ≤ ∑ x_1, Real.sin (θ ((l ^ ↑x_1 * s) • x)) ^ 2
  simp only [t5 ((l ^ k.val * s) • x) hk, Real.sin_pi_div_two] at this
  --> this : 1 ^ 2 ≤ ∑ x_1, Real.sin (θ ((l ^ ↑x_1 * s) • x)) ^ 2
  have := mul_le_mul_of_nonneg_right this (by positivity : 0 ≤ c * φ x ^ 2)
  --> this : 1 ^ 2 * (c * φ x ^ 2) ≤ (∑ x_1, Real.sin (θ ((l ^ ↑x_1 * s) • x)) ^ 2) * (c * φ x ^ 2)
  rw [sum_sub_distrib, sum_add_distrib, ← sum_mul, ← sum_mul, ← sum_mul _ _ (c * _), inv_mul_le_iff₀ S0]
  --> ⊢ (∑ i, (l ^ ↑i * s)⁻¹) * den Z e φ x + (∑ i, l ^ ↑i * s) * ((|C| + D) * φ x ^ 2) - (∑ i, Real.sin (θ ((l ^ ↑i * s) • x)) ^ 2) * (c * φ x ^ 2) ≤ (∑ k, (l ^ ↑k * s)⁻¹) * …
  unfold den
  --> ⊢ (∑ i, (l ^ ↑i * s)⁻¹) * (kin φ x + (pot Z x - e) * φ x ^ 2) + … - … ≤ (∑ k, (l ^ ↑k * s)⁻¹) * (kin φ x + (pot Z x - …) * φ x ^ 2)
  linear_combination this + (c - (∑ k : Fin 10, l ^ k.val * s) * (|C| + D)) * φ x ^ 2 * mul_inv_cancel₀ S0.ne'

theorem zhislin {Z : ℝ} (hZ : 9 < Z) : (molecule 10 5 (scaled Z)).groundEnergy < (molecule 9 5 (scaled Z)).groundEnergy := by
  by_contra! h
  obtain ⟨δ, a, b⟩ := LB.gap (e := (molecule 9 5 (scaled Z)).groundEnergy - nuclearRepulsion (scaled Z)) hZ
    ((LB_iff ..).2 (by linarith)) ((LB_iff ..).2 (by linarith))
  linarith [(LB_iff ..).1 b]
theorem upper {b : ℝ} (h : 9 < b) : ¬Claim b := by
  have : quantity ≤ (9 + b) / 2 := csInf_le ⟨0, fun _ h => h.1.le⟩ ⟨by linarith, zhislin (by linarith)⟩
  unfold Claim; /-> ⊢ ¬b ≤ quantity -/ linarith
theorem lower {b : ℝ} (h : ∀ Z e, 0 < Z → Z < b → LB 9 5 Z e → LB 10 5 Z e) : Claim b := by
  refine le_csInf ⟨10, by norm_num, zhislin (by norm_num)⟩ fun Z hZ => not_lt.1 fun c => ?_
  --> Z : ℝ
  --> hZ : Z ∈ {Z | 0 < Z ∧ (molecule 10 5 (scaled Z)).groundEnergy < (molecule 9 5 (scaled Z)).groundEnergy}
  --> c : Z < b  ⊢ False
  linarith [hZ.2, (LB_iff ..).1 (h Z ((molecule 9 5 (scaled Z)).groundEnergy - nuclearRepulsion (scaled Z)) hZ.1 c ((LB_iff ..).2 (by linarith)))]
end QB
end
noncomputable section
open MeasureTheory Finset Filter Topology
namespace QB
variable {N : ℕ} {ψ f : Cfg N → ℝ}

def rem (Z e : ℝ) (w : Space → ℝ) (i : Fin N) (ψ : Cfg N → ℝ) (x : Cfg N) : ℝ :=
  w (x i) * (den Z e ψ x - kin1 i ψ x - vext Z x (x i) * ψ x ^ 2)
lemma irem (Z e : ℝ) {w : Space → ℝ} (hw : Continuous w) (i : Fin N) (h : Tst ψ) : Integrable (rem Z e w i ψ) := by
  have := h.sm
  --> this : ContDiff ℝ (↑⊤) ψ
  have a : Integrable (kin1 i ψ) := (h.of (by unfold kin1; fun_prop) (by intro x a b; simp [kin1, b])).int
  have b : Kato fun x : Cfg N => vext Z x (x i) := (Kato.sum _ fun j _ => kato_pair i j _).sub (.sum _ fun a _ => (rel_const i _).kato _)
  refine IntegrableOn.integrable_of_forall_notMem_eq_zero (s := tsupport ψ) ?_ fun x hx => by simp [rem, den, kin, kin1, val_out hx, Dv_out hx]
  --> ⊢ IntegrableOn (rem Z e w i ψ) (tsupport ψ) volume
  exact IntegrableOn.continuousOn_mul (by fun_prop) (((h.iden Z e).sub a).sub (b.1 ψ h)).integrableOn h.cs
def sig (i : Fin 10) : Equiv.Perm (Fin 10) := if i.val < 5 then Equiv.swap i.rev 9 * Fin.revPerm else Equiv.swap i 9
lemma removal {Z e : ℝ} (H : LB 9 5 Z e) {w : Space → ℝ} (hw : Continuous w) (w0 : ∀ y, 0 ≤ w y) (i : Fin 10)
    {ψ : Cfg 10 → ℝ} (h : Tst ψ) (hp : Pauli 5 ψ) : NN (rem Z e w i ψ) := by
  refine .of (irem Z e hw i h) ?_
  --> ⊢ 0 ≤ ∫ (x : Cfg 10), rem Z e w i ψ x
  obtain ⟨σ, s1, s2⟩ : ∃ σ : Equiv.Perm (Fin 10), σ i = Fin.last 9 ∧ ∀ a b, ((σ a).val < 5 ↔ (σ b).val < 5) → (a.val < 5 ↔ b.val < 5) :=
    ⟨sig i, by revert i; /-> ⊢ ∀ (i : Fin 10), (sig i) i = Fin.last 9 ∧ ∀ (a b : Fin 10), (↑((sig i) a) < 5 ↔ ↑((sig i) b) < 5) → (↑a < 5 ↔ ↑b < 5) -/ decide +kernel⟩
  have t := h.perm σ
  --> t : Tst fun x => ψ (x ∘ ⇑σ)
  have e1 : ∀ x, rem Z e w i ψ (x ∘ σ) = rem Z e w (Fin.last 9) (fun x : Cfg 10 => ψ (x ∘ σ)) x := fun x => by
    --> x : Fin 10 → Space  ⊢ rem Z e w i ψ (x ∘ ⇑σ) = rem Z e w (Fin.last 9) (fun x => ψ (x ∘ ⇑σ)) x
    rw [← s1]; /-> ⊢ rem Z e w i ψ (x ∘ ⇑σ) = rem Z e w (σ i) (fun x => ψ (x ∘ ⇑σ)) x -/ simp only [rem, den_perm h.sm, kin1_perm h.sm, vext, Function.comp_apply, Equiv.sum_comp σ fun j => 1 / ‖x (σ i) - x j‖]
  have p1 : Pauli 5 fun x : Cfg 10 => ψ (x ∘ σ) := fun a b c d x => by
    --> a b : Fin 10;  c : a ≠ b;  d : ↑a < 5 ↔ ↑b < 5;  x : Fin 10 → Space
    --> ⊢ (fun x => ψ (x ∘ ⇑σ)) (x ∘ ⇑(Equiv.swap a b)) = -(fun x => ψ (x ∘ ⇑σ)) x
    refine Eq.trans ?_ (hp (σ.symm a) (σ.symm b) (by simpa) (s2 _ _ (by simpa)) _)
    --> ⊢ … = ψ ((x ∘ ⇑σ) ∘ ⇑(Equiv.swap ((Equiv.symm σ) a) ((Equiv.symm σ) b)))
    refine congrArg ψ (funext fun k => ?_); /-> k : Fin 10  ⊢ ((x ∘ ⇑(Equiv.swap a b)) ∘ ⇑σ) k = ((x ∘ ⇑σ) ∘ ⇑(Equiv.swap ((Equiv.symm σ) a) ((Equiv.symm σ) b))) k -/ simp [σ.injective.map_swap]
  rw [← int_perm _ σ]; simp only [e1]
  --> ⊢ 0 ≤ ∫ (x : Cfg 10), rem Z e w (Fin.last 9) (fun x => ψ (x ∘ ⇑σ)) x
  generalize (fun x : Cfg 10 => ψ (x ∘ σ)) = F at *
  --> F : Cfg 10 → ℝ;  t : Tst F
  --> e1 : ∀ (x : Fin 10 → Space), rem Z e w i ψ (x ∘ ⇑σ) = rem Z e w (Fin.last 9) F x;  p1 : Pauli 5 F
  --> ⊢ 0 ≤ ∫ (x : Cfg 10), rem Z e w (Fin.last 9) F x
  rw [int_snoc (irem Z e hw _ t)]
  --> ⊢ 0 ≤ ∫ (y : Space) (x : Cfg 9), rem Z e w (Fin.last 9) F (sn x y)
  refine integral_nonneg fun y => ?_
  --> y : Space  ⊢ 0 y ≤ ∫ (x : Cfg 9), rem Z e w (Fin.last 9) F (sn x y)
  have e2 : ∀ x, rem Z e w (Fin.last 9) F (sn x y) = w y * den Z e (fun x => F (sn x y)) x := fun x => by
    --> x : Cfg 9  ⊢ rem Z e w (Fin.last 9) F (sn x y) = w y * den Z e (fun x => F (sn x y)) x
    rw [rem, den_snoc t.sm]
    --> ⊢ w (sn x y (Fin.last 9)) * (den Z e (fun x => F (sn x y)) x + kin1 (Fin.last 9) F (sn x y) + vext Z x y * F (sn x y) ^ 2 - kin1 (Fin.last 9) F (sn x y) - vext Z (sn x y) (sn x y (Fin.last 9)) * F (sn x y) ^ 2) = …
    simp only [vext, Fin.sum_univ_castSucc (n := 9), sn, Fin.snoc_last, Fin.snoc_castSucc, sub_self, norm_zero, div_zero]; /-> ⊢ w y * (den Z e (fun x => F (Fin.snoc x y)) x + kin1 (Fin.last 9) F (Fin.snoc x y) + (∑ j, 1 / ‖y - x j‖ - ∑ a, Z * nq a / ‖y - nR a‖) * F (Fin.snoc x y) ^ 2 - kin1 (Fin.last 9) F (Fin.snoc x y) - (∑ j, 1 / ‖y - x j‖ + 0 - ∑ a, Z * nq a / ‖y - nR a‖) * F (Fin.snoc x y) ^ 2) = w y * den Z e (fun x => F (Fin.snoc x y)) x -/ ring
  simp only [e2, integral_const_mul]
  --> ⊢ 0 y ≤ w y * ∫ (a : Cfg 9), den Z e (fun x => F (sn x y)) a
  refine mul_nonneg (w0 y) (H _ ⟨t.sm.comp (sm_sn y), .intro (t.cs.image (f := fun x : Cfg 10 => Fin.init x) (by fun_prop))
    fun x hx => val_out fun c => hx ⟨_, c, by simp [sn]⟩⟩ fun a b c d x => ?_)
  --> a b : Fin 9;  c : a ≠ b;  d : ↑a < 5 ↔ ↑b < 5;  x : Fin 9 → Space
  --> ⊢ F (sn (x ∘ ⇑(Equiv.swap a b)) y) = -F (sn x y)
  refine Eq.trans (congrArg F (funext fun k => ?_)) (p1 a.castSucc b.castSucc (by simpa) d _)
  --> k : Fin (9 + 1)  ⊢ sn (x ∘ ⇑(Equiv.swap a b)) y k = (sn x y ∘ ⇑(Equiv.swap a.castSucc b.castSucc)) k
  induction k using Fin.lastCases
  --> ⊢ sn (x ∘ ⇑(Equiv.swap a b)) y (Fin.last 9) = (sn x y ∘ ⇑(Equiv.swap a.castSucc b.castSucc)) (Fin.last 9)
  · simp only [Function.comp_apply, Equiv.swap_apply_of_ne_of_ne (Fin.castSucc_ne_last a).symm (Fin.castSucc_ne_last b).symm, sn, Fin.snoc_last]
  --> ⊢ sn (x ∘ ⇑(Equiv.swap a b)) y i✝.castSucc = (sn x y ∘ ⇑(Equiv.swap a.castSucc b.castSucc)) i✝.castSucc
  · simp only [Function.comp_apply, ← (Fin.castSucc_injective 9).map_swap, sn, Fin.snoc_castSucc]

lemma Kato.abs (h : Kato f) : Kato fun x => |f x| :=
  ⟨fun ψ t => by simpa [abs_mul] using (h.1 ψ t).abs, by simpa using h.2⟩

def DX (X : Space → Space) (y : Space) (k l : Fin 3) : ℝ := Dv (e3 k) (fun y => X y l) y
def dk (D d : Space) : ℝ := inner ℝ D d / ‖d‖ ^ 3
def dpot (Z : ℝ) (X : Space → Space) (x : Cfg N) : ℝ :=
  ∑ i, ((∑ j, 1 / 2 * dk (X (x i) - X (x j)) (x i - x j)) - ∑ a, Z * nq a * dk (X (x i)) (x i - nR a))

section expand
open Asymptotics
variable {α : Type} {l : Filter α} {τ B B' F F' a a' b b' : α → ℝ}
structure Ex (l : Filter α) (τ B F a b : α → ℝ) : Prop where
  h0 : a =O[l] B
  h1 : b =O[l] B
  h2 : (fun s => F s - a s - τ s * b s) =O[l] fun s => τ s ^ 2 * B s
lemma Ex.mono (h : Ex l τ B F a b) (k : B =O[l] B') : Ex l τ B' F a b :=
  ⟨h.1.trans k, h.2.trans k, h.3.trans ((isBigO_refl _ _).mul k)⟩
lemma Ex.le (h : Ex l τ B F a b) (k : ∀ s, |B s| ≤ B' s) : Ex l τ B' F a b := h.mono (.of_norm_le k)
lemma Ex.congr (h : Ex l τ B F a b) (k : ∀ s, F s = F' s) (k0 : ∀ s, a s = a' s) (k1 : ∀ s, b s = b' s) : Ex l τ B F' a' b' := by
  rwa [← funext k, ← funext k0, ← funext k1]
lemma Ex.lin (h0 : a =O[l] B) (h1 : b =O[l] B) : Ex l τ B (fun s => a s + τ s * b s) a b := ⟨h0, h1, by simpa using isBigO_zero _ _⟩
lemma Ex.cst (h0 : a =O[l] B) : Ex l τ B a a fun _ => 0 := by simpa using Ex.lin (τ := τ) h0 (isBigO_zero _ _)
lemma Ex.add (h : Ex l τ B F a b) (k : Ex l τ B F' a' b') : Ex l τ B (fun s => F s + F' s) (fun s => a s + a' s) fun s => b s + b' s :=
  ⟨h.1.add k.1, h.2.add k.2, (h.3.add k.3).congr_left fun s => by ring⟩
lemma Ex.smul (h : Ex l τ B F a b) (c : ℝ) : Ex l τ B (fun s => c * F s) (fun s => c * a s) fun s => c * b s :=
  ⟨h.1.const_mul_left c, h.2.const_mul_left c, (h.3.const_mul_left c).congr_left fun s => by ring⟩
lemma Ex.sum {ι : Type} (S : Finset ι) {F a b : ι → α → ℝ} (h : ∀ i, Ex l τ B (F i) (a i) (b i)) :
    Ex l τ B (fun s => ∑ i ∈ S, F i s) (fun s => ∑ i ∈ S, a i s) fun s => ∑ i ∈ S, b i s := by
  induction S using Finset.cons_induction with
  --> ⊢ Ex l τ B (fun s => ∑ i ∈ ∅, F i s) (fun s => ∑ i ∈ ∅, a i s) fun s => ∑ i ∈ ∅, b i s
  | empty => simpa using Ex.cst (isBigO_zero _ _)
  --> i : ι;  s : Finset ι;  hi : i ∉ s
  --> ih : Ex l τ B (fun s_1 => ∑ i ∈ s, F i s_1) (fun s_1 => ∑ i ∈ s, a i s_1) fun s_1 => ∑ i ∈ s, b i s_1
  --> ⊢ Ex l τ B (fun s_1 => ∑ i ∈ cons i s hi, F i s_1) (fun s_1 => ∑ i ∈ cons i s hi, a i s_1) fun s_1 => ∑ i ∈ cons i s hi, b i s_1
  | cons i s hi ih => simpa only [sum_cons] using (h i).add ih
lemma bmul (h : a =O[l] fun _ => (1:ℝ)) (k : b =O[l] B) : (fun s => a s * b s) =O[l] B := by simpa using h.mul k
lemma Ex.mul (t : τ =O[l] fun _ => (1:ℝ)) (h : Ex l τ B F a b) (k : Ex l τ B' F' a' b') :
    Ex l τ (fun s => B s * B' s) (fun s => F s * F' s) (fun s => a s * a' s) fun s => a s * b' s + b s * a' s := by
  refine ⟨h.1.mul k.1, (h.1.mul k.2).add (h.2.mul k.1), ?_⟩
  --> ⊢ (fun s => F s * F' s - a s * a' s - τ s * (a s * b' s + b s * a' s)) =O[l] fun s => τ s ^ 2 * (B s * B' s)
  have p := (h.3.mul ((k.1.add (bmul t k.2)).add (k.3.trans (bmul (by simpa only [one_pow] using t.pow 2) (isBigO_refl _ _))))).congr_right fun s => mul_assoc ..
  --> p : (fun x => (F x - a x - τ x * b x) * (a' x + τ x * b' x + (F' x - a' x - τ x * b' x))) =O[l] fun s => τ s ^ 2 * (B s * B' s)
  have q := ((h.1.add (bmul t h.2)).mul k.3).congr_right fun s => mul_left_comm ..
  --> q : (fun x => (a x + τ x * b x) * (F' x - a' x - τ x * b' x)) =O[l] fun s => τ s ^ 2 * (B s * B' s)
  exact ((p.add q).add ((isBigO_refl (fun s => τ s ^ 2) l).mul (h.2.mul k.2))).congr_left fun s => by ring

lemma inv_exp (d D : Space) (h : ‖D‖ ≤ ‖d‖ / 2) : |1 / ‖d - D‖ - 1 / ‖d‖ - dk D d| ≤ 4 * ‖D‖ ^ 2 / ‖d‖ ^ 3 := by
  rcases (norm_nonneg d).eq_or_lt with z | d0
  --> z : 0 = ‖d‖
  · obtain rfl := norm_eq_zero.1 z.symm
    --> h : ‖D‖ ≤ ‖0‖ / 2;  z : 0 = ‖0‖  ⊢ |1 / ‖0 - D‖ - 1 / ‖0‖ - dk D 0| ≤ 4 * ‖D‖ ^ 2 / ‖0‖ ^ 3
    obtain rfl : D = 0 := by simpa using h
    --> ⊢ |1 / ‖0 - 0‖ - 1 / ‖0‖ - dk 0 0| ≤ 4 * ‖0‖ ^ 2 / ‖0‖ ^ 3
    simp [dk]
  --> d0 : 0 < ‖d‖
  have a := abs_norm_sub_norm_le (d - D) d
  --> a : |‖d - D‖ - ‖d‖| ≤ ‖d - D - d‖
  rw [sub_sub_cancel_left, norm_neg] at a
  --> a : |‖d - D‖ - ‖d‖| ≤ ‖D‖
  have a2 := sq_le_sq' (abs_le.1 a).1 (abs_le.1 a).2
  --> a2 : (‖d - D‖ - ‖d‖) ^ 2 ≤ ‖D‖ ^ 2
  have r0 : 0 < ‖d - D‖ := by linarith [(abs_le.1 a).1]
  have i : inner ℝ D d = (‖d‖ ^ 2 + ‖D‖ ^ 2 - ‖d - D‖ ^ 2) / 2 := by rw [norm_sub_sq_real, real_inner_comm]; /-> ⊢ inner ℝ d D = (‖d‖ ^ 2 + ‖D‖ ^ 2 - (‖d‖ ^ 2 - 2 * inner ℝ d D + ‖D‖ ^ 2)) / 2 -/ ring
  have e : 1 / ‖d - D‖ - 1 / ‖d‖ - dk D d = ((‖d - D‖ - ‖d‖) ^ 2 * (1 / 2 + ‖d‖ / ‖d - D‖) - ‖D‖ ^ 2 / 2) / ‖d‖ ^ 3 := by
    rw [dk, i]; field_simp; /-> ⊢ ‖d‖ ^ 2 * (‖d‖ - ‖d - D‖) * 2 - ‖d - D‖ * (‖d‖ ^ 2 + ‖D‖ ^ 2 - ‖d - D‖ ^ 2) = (‖d - D‖ - ‖d‖) ^ 2 * (‖d - D‖ + ‖d‖ * 2) - ‖d - D‖ * ‖D‖ ^ 2 -/ ring
  have q : ‖d‖ / ‖d - D‖ ≤ 2 := by rw [div_le_iff₀ r0]; /-> ⊢ ‖d‖ ≤ 2 * ‖d - D‖ -/ linarith [(abs_le.1 a).1]
  rw [e, abs_div, abs_of_pos (pow_pos d0 3)]
  --> ⊢ |(‖d - D‖ - ‖d‖) ^ 2 * (1 / 2 + ‖d‖ / ‖d - D‖) - ‖D‖ ^ 2 / 2| / ‖d‖ ^ 3 ≤ 4 * ‖D‖ ^ 2 / ‖d‖ ^ 3
  gcongr
  --> ⊢ |(‖d - D‖ - ‖d‖) ^ 2 * (1 / 2 + ‖d‖ / ‖d - D‖) - ‖D‖ ^ 2 / 2| ≤ 4 * ‖D‖ ^ 2
  rw [abs_le]; /-> ⊢ -(4 * ‖D‖ ^ 2) ≤ … ∧ (‖d - D‖ - ‖d‖) ^ 2 * (1 / 2 + ‖d‖ / ‖d - D‖) - ‖D‖ ^ 2 / 2 ≤ 4 * ‖D‖ ^ 2 -/ constructor <;> nlinarith [sq_nonneg (‖d - D‖ - ‖d‖), div_pos d0 r0]
lemma Ex.inv (t : Tendsto τ l (𝓝 0)) {d D : α → Space} {L : ℝ} (h : ∀ s, ‖D s‖ ≤ L * ‖d s‖) :
    Ex l τ (fun s => 1 / ‖d s‖) (fun s => 1 / ‖d s - τ s • D s‖) (fun s => 1 / ‖d s‖) fun s => dk (D s) (d s) := by
  refine ⟨isBigO_refl _ _, .of_bound L (.of_forall fun s => ?_), .of_bound (4 * L ^ 2) ?_⟩
  --> s : α  ⊢ ‖dk (D s) (d s)‖ ≤ L * ‖1 / ‖d s‖‖
  · simp only [dk, norm_div, norm_pow, norm_norm, norm_one]
    --> ⊢ ‖inner ℝ (D s) (d s)‖ / ‖d s‖ ^ 3 ≤ L * (1 / ‖d s‖)
    grw [norm_inner_le_norm, h s]
    --> ⊢ L * ‖d s‖ * ‖d s‖ / ‖d s‖ ^ 3 ≤ L * (1 / ‖d s‖)
    by_cases z : ‖d s‖ = 0; /-> z : ‖d s‖ = 0 -/ · simp [z]
    --> z : ¬‖d s‖ = 0
    apply le_of_eq; /-> ⊢ L * ‖d s‖ * ‖d s‖ / ‖d s‖ ^ 3 = L * (1 / ‖d s‖) -/ field_simp
  --> ⊢ ∀ᶠ (x : α) in l, ‖1 / ‖d x - τ x • D x‖ - 1 / ‖d x‖ - τ x * dk (D x) (d x)‖ ≤ 4 * L ^ 2 * ‖τ x ^ 2 * (1 / ‖d x‖)‖
  · filter_upwards [(t.norm.mul_const L).eventually (eventually_lt_nhds (by simp : ‖(0:ℝ)‖ * L < 1 / 2))] with s hs
    --> s : α;  hs : ‖τ s‖ * L < 1 / 2
    --> ⊢ ‖1 / ‖d s - τ s • D s‖ - 1 / ‖d s‖ - τ s * dk (D s) (d s)‖ ≤ 4 * L ^ 2 * ‖τ s ^ 2 * (1 / ‖d s‖)‖
    have := inv_exp (d s) (τ s • D s) (by rw [norm_smul]; grw [h s]; /-> ⊢ ‖τ s‖ * (L * ‖d s‖) ≤ ‖d s‖ / 2 -/ nlinarith [norm_nonneg (d s)])
    --> this : |1 / ‖d s - τ s • D s‖ - 1 / ‖d s‖ - dk (τ s • D s) (d s)| ≤ 4 * ‖τ s • D s‖ ^ 2 / ‖d s‖ ^ 3
    rw [dk, real_inner_smul_left, mul_div_assoc, norm_smul] at this
    --> this : |1 / ‖d s - τ s • D s‖ - 1 / ‖d s‖ - τ s * (inner ℝ (D s) (d s) / ‖d s‖ ^ 3)| ≤ 4 * (‖τ s‖ * ‖D s‖) ^ 2 / ‖d s‖ ^ 3
    refine this.trans ?_
    --> ⊢ 4 * (‖τ s‖ * ‖D s‖) ^ 2 / ‖d s‖ ^ 3 ≤ 4 * L ^ 2 * ‖τ s ^ 2 * (1 / ‖d s‖)‖
    grw [h s]
    --> ⊢ 4 * (‖τ s‖ * (L * ‖d s‖)) ^ 2 / ‖d s‖ ^ 3 ≤ 4 * L ^ 2 * ‖τ s ^ 2 * (1 / ‖d s‖)‖
    by_cases z : ‖d s‖ = 0; · simp [z]
    --> z : ¬‖d s‖ = 0
    simp only [norm_mul, norm_div, norm_pow, norm_norm, norm_one]
    --> ⊢ 4 * (‖τ s‖ * (L * ‖d s‖)) ^ 2 / ‖d s‖ ^ 3 ≤ 4 * L ^ 2 * (‖τ s‖ ^ 2 * (1 / ‖d s‖))
    apply le_of_eq; /-> ⊢ 4 * (‖τ s‖ * (L * ‖d s‖)) ^ 2 / ‖d s‖ ^ 3 = 4 * L ^ 2 * (‖τ s‖ ^ 2 * (1 / ‖d s‖)) -/ field_simp

def apot (x : Cfg N) : ℝ := 1 + ∑ i, ((∑ j, 1 / ‖x i - x j‖) + ∑ a, 1 / ‖x i - nR a‖)
lemma kato_apot : Kato (apot (N := N)) :=
  (Kato.const 1).add (.sum _ fun i _ => (Kato.sum _ fun j _ => kato_pair i j _).add (.sum _ fun a _ => (rel_const i _).kato _))
lemma apot_one (x : Cfg N) : 1 ≤ apot x := le_add_of_nonneg_right (by positivity)
lemma Ex.pot (t : Tendsto τ l (𝓝 0)) (Z e : ℝ) {X : Space → Space} {L} (hL : LipschitzWith L X) (h0 : ∀ a, X (nR a) = 0) (x : α → Cfg N) :
    Ex l τ (fun s => apot (x s)) (fun s => pot Z (fun i => x s i - τ s • X (x s i)) - e) (fun s => pot Z (x s) - e) fun s => dpot Z X (x s) := by
  have k : ∀ (x : Cfg N) i, (∑ j, 1 / ‖x i - x j‖) + ∑ a, 1 / ‖x i - nR a‖ ≤ apot x := fun x i =>
    le_add_of_nonneg_of_le zero_le_one (single_le_sum (f := fun i => (∑ j, 1 / ‖x i - x j‖) + ∑ a, 1 / ‖x i - nR a‖) (fun _ _ => by positivity) (mem_univ i))
  have p := fun i j => (Ex.inv t fun s => hL.norm_sub_le (x s i) (x s j)).le (B' := fun s => apot (x s)) fun s => by
    --> i j : Fin N;  s : α  ⊢ |1 / ‖x s i - x s j‖| ≤ apot (x s)
    rw [abs_of_nonneg (by positivity)]
    --> ⊢ 1 / ‖x s i - x s j‖ ≤ apot (x s)
    exact (le_add_of_le_of_nonneg (single_le_sum (f := fun j => 1 / ‖x s i - x s j‖) (fun _ _ => by positivity) (mem_univ j)) (by positivity)).trans (k _ i)
  --> p : ∀ (i j : Fin N), Ex l τ (fun s => apot (x s)) (fun s => 1 / ‖x s i - x s j - τ s • (X (x s i) - X (x s j))‖) (fun s => 1 / ‖x s i - x s j‖) fun s => dk (X (x s i) - X (x s j)) (x s i - x s j)
  have q := fun i a => (Ex.inv t fun s => hL.norm_sub_le (x s i) (nR a)).le (B' := fun s => apot (x s)) fun s => by
    --> i : Fin N;  a : Fin 4;  s : α  ⊢ |1 / ‖x s i - nR a‖| ≤ apot (x s)
    rw [abs_of_nonneg (by positivity)]
    --> ⊢ 1 / ‖x s i - nR a‖ ≤ apot (x s)
    exact (le_add_of_nonneg_of_le (by positivity) (single_le_sum (f := fun a => 1 / ‖x s i - nR a‖) (fun _ _ => by positivity) (mem_univ a))).trans (k _ i)
  --> q : ∀ (i : Fin N) (a : Fin 4), Ex l τ (fun s => apot (x s)) (fun s => 1 / ‖x s i - nR a - τ s • (X (x s i) - X (nR a))‖) (fun s => 1 / ‖x s i - nR a‖) fun s => dk (X (x s i) - X (nR a)) (x s i - nR a)
  refine ((Ex.sum univ fun i => (Ex.sum univ fun j => (p i j).smul (1 / 2)).add ((Ex.sum univ fun a => (q i a).smul (Z * nq a)).smul (-1))).add
    (((Ex.cst (isBigO_refl (fun _ => 1) l)).le fun s => by simpa using apot_one _).smul (-e))).congr (fun s => ?_) (fun s => ?_) fun s => ?_ <;>
  simp only [QB.pot, dpot, h0, sub_zero, neg_one_mul, mul_one, mul_zero, add_zero, mul_one_div, ← sub_eq_add_neg]
  --> s : α
  --> ⊢ ∑ x_1, (∑ x_2, 1 / 2 / ‖x s x_1 - x s x_2 - τ s • (X (x s x_1) - X (x s x_2))‖ - ∑ x_2, Z * nq x_2 / ‖x s x_1 - nR x_2 - τ s • X (x s x_1)‖) - e = ∑ x_1, (∑ x_2, 1 / 2 / ‖x s x_1 - τ s • X (x s x_1) - (x s x_2 - τ s • X (x s x_2))‖ - ∑ x_2, Z * nq x_2 / ‖x s x_1 - τ s • X (x s x_1) - nR x_2‖) - e
  have e1 : ∀ (a b c d : Space) (t : ℝ), a - b - t • (c - d) = a - t • c - (b - t • d) := by intros; /-> a✝ b✝ c✝ d✝ : Space  ⊢ a✝ - b✝ - t✝ • (c✝ - d✝) = a✝ - t✝ • c✝ - (b✝ - t✝ • d✝) -/ module
  simp only [e1, sub_right_comm _ (nR _)]

def tvar (Z e : ℝ) (g : Space → ℝ) (X : Space → Space) (x : Cfg N) (v : ℝ) (p : Fin N → Fin 3 → ℝ) : ℝ :=
  (∑ i, ∑ k, p i k * ((∑ m, DX X (x i) k m * p i m) - Dv (e3 k) g (x i) / 2 * v)) + dpot Z X x * v ^ 2
    - (∑ i, (g (x i) + ∑ k, DX X (x i) k k)) * ((∑ i, ∑ k, p i k ^ 2 / 2) + (pot Z x - e) * v ^ 2)

lemma bdd {E : Type} [NormedAddCommGroup E] [ProperSpace E] {x : α → E} {R : ℝ} (hx : ∀ᶠ s in l, ‖x s‖ ≤ R) (F : E → ℝ) (h : Continuous F) :
    (fun s => F (x s)) =O[l] fun _ => (1:ℝ) := by
  obtain ⟨C, hC⟩ := (isCompact_closedBall (0:E) R).exists_bound_of_continuousOn h.continuousOn
  --> C : ℝ;  hC : ∀ x ∈ Metric.closedBall 0 R, ‖F x‖ ≤ C
  exact .of_bound C (hx.mono fun s hs => by simpa using hC _ (by simpa))
lemma osum {ι : Type} (S : Finset ι) {F : ι → α → ℝ} (h : ∀ i, F i =O[l] B) : (fun s => ∑ i ∈ S, F i s) =O[l] B :=
  (Ex.sum (τ := 0) S fun i => Ex.cst (h i)).1

lemma Ex.den (t : Tendsto τ l (𝓝 0)) (Z e : ℝ) {g : Space → ℝ} {X : Space → Space} {L} (hL : LipschitzWith L X) (h0 : ∀ a, X (nR a) = 0)
    (sg : Sm g) (sX : ContDiff ℝ (⊤ : ℕ∞) X) {R : ℝ} (x : α → Cfg N) (v J : α → ℝ) (p q : α → Fin N → Fin 3 → ℝ) (hx : ∀ s, ‖x s‖ ≤ R)
    (hJ : Ex l τ (fun _ => 1) J (fun _ => 1) fun s => -∑ i, ∑ k, DX X (x s i) k k)
    (hq : ∀ s i k, q s i k - τ s * ∑ m, DX X (x s i) k m * q s i m =
      p s i k - τ s * ((∑ j, g (x s j)) / 2 * p s i k + Dv (e3 k) g (x s i) / 2 * v s)) :
    Ex l τ (fun s => (∑ i, ∑ k, p s i k ^ 2 / 2) + apot (x s) * v s ^ 2)
      (fun s => J s * ((∑ i, ∑ k, q s i k ^ 2 / 2) + (QB.pot Z (fun i => x s i - τ s • X (x s i)) - e) * ((1 - τ s / 2 * ∑ j, g (x s j)) * v s) ^ 2))
      (fun s => (∑ i, ∑ k, p s i k ^ 2 / 2) + (QB.pot Z (x s) - e) * v s ^ 2) fun s => tvar Z e g X (x s) (v s) (p s) := by
  have t1 : τ =O[l] fun _ => (1:ℝ) := t.isBigO_one ℝ
  --> t1 : τ =O[l] fun x => 1
  have bd := bdd (l := l) (.of_forall hx)
  --> bd : ∀ (F : Cfg N → ℝ), Continuous F → (fun s => F (x s)) =O[l] fun x => 1
  have bG := bd (fun x => (∑ j, g (x j)) / 2) (by have := sg.continuous; /-> this : Continuous g  ⊢ Continuous fun x => (∑ j, g (x j)) / 2 -/ fun_prop)
  --> bG : (fun s => (∑ j, g (x s j)) / 2) =O[l] fun x => 1
  have bg := fun i k => bd (fun x => Dv (e3 k) g (x i) / 2) (by have := (sg.dv (e3 k)).continuous; /-> i : Fin N;  k : Fin 3;  this : Continuous (Dv (e3 k) g)  ⊢ Continuous fun x => Dv (e3 k) g (x i) / 2 -/ fun_prop)
  --> bg : ∀ (i : Fin N) (k : Fin 3), (fun s => Dv (e3 k) g (x s i) / 2) =O[l] fun x => 1
  have bX := fun i k m => bd (fun x => DX X (x i) k m) ((Sm.dv (contDiff_euclidean.1 sX m) _).continuous.comp (continuous_apply i))
  --> bX : ∀ (i : Fin N) (k m : Fin 3), (fun s => DX X (x s i) k m) =O[l] fun x => 1
  set B := fun s => (∑ i, ∑ k, p s i k ^ 2 / 2) + apot (x s) * v s ^ 2 with hB
  --> ⊢ Ex l τ B (fun s => J s * (∑ i, ∑ k, q s i k ^ 2 / 2 + ((QB.pot Z fun i => x s i - τ s • X (x s i)) - e) * ((1 - τ s / 2 * ∑ j, g (x s j)) * v s) ^ 2)) (fun s => ∑ i, ∑ k, p s i k ^ 2 / 2 + (QB.pot Z (x s) - e) * v s ^ 2) fun s => tvar Z e g X (x s) (v s) (p s)
  have k0 : ∀ s, 0 ≤ ∑ i, ∑ k, p s i k ^ 2 / 2 := fun s => by positivity
  have a0 : ∀ s, v s ^ 2 ≤ apot (x s) * v s ^ 2 := fun s => le_mul_of_one_le_left (sq_nonneg _) (apot_one _)
  have a1 := fun s => (sq_nonneg _).trans (a0 s)
  --> a1 : ∀ (s : α), 0 ≤ apot (x s) * v s ^ 2
  have bv : v =O[l] fun s => √(B s) := .of_norm_le fun s => Real.abs_le_sqrt (le_add_of_nonneg_of_le (k0 s) (a0 s))
  have bp : ∀ i k, (fun s => p s i k) =O[l] fun s => √(B s) := fun i k =>
    (isBigO_const_mul_left_iff (c := 1 / 2) (by norm_num)).1 <| .of_norm_le fun s => Real.abs_le_sqrt (by
      --> i : Fin N;  k : Fin 3;  s : α  ⊢ (1 / 2 * p s i k) ^ 2 ≤ B s
      have h1 := single_le_sum (f := fun k => p s i k ^ 2 / 2) (fun _ _ => by positivity) (mem_univ k)
      --> h1 : p s i k ^ 2 / 2 ≤ ∑ x, p s i x ^ 2 / 2
      have h2 := single_le_sum (f := fun i => ∑ k, p s i k ^ 2 / 2) (fun _ _ => by positivity) (mem_univ i)
      --> h2 : ∑ k, p s i k ^ 2 / 2 ≤ ∑ x, ∑ k, p s x k ^ 2 / 2
      simp only [hB]; /-> ⊢ (1 / 2 * p s i k) ^ 2 ≤ ∑ i, ∑ k, p s i k ^ 2 / 2 + apot (x s) * v s ^ 2 -/ linarith [a1 s, sq_nonneg (p s i k)])
  have b1 := fun i k => (bmul bG (bp i k)).add (bmul (bg i k) bv)
  --> b1 : ∀ (i : Fin N) (k : Fin 3), (fun x_1 => (∑ j, g (x x_1 j)) / 2 * p x_1 i k + Dv (e3 k) g (x x_1 i) / 2 * v x_1) =O[l] fun s => √(B s)
  have bq : ∀ i k, (fun s => q s i k) =O[l] fun s => √(B s) := fun i => by
    --> i : Fin N  ⊢ ∀ (k : Fin 3), (fun s => q s i k) =O[l] fun s => √(B s)
    have o : (fun s k => τ s * ∑ m, DX X (x s i) k m * q s i m) =o[l] fun s => q s i := isLittleO_pi.2 fun k => by
      --> k : Fin 3  ⊢ (fun x_1 => τ x_1 * ∑ m, DX X (x x_1 i) k m * q x_1 i m) =o[l] fun s => q s i
      simpa using ((isLittleO_one_iff ℝ).2 t).mul_isBigO (osum univ fun m => bmul (bX i k m) (isBigO_pi.1 (isBigO_refl (fun s => q s i) l) m).norm_right)
    refine isBigO_pi.1 (o.right_isBigO_sub.trans (isBigO_pi.2 fun k => ?_))
    --> k : Fin 3
    --> ⊢ (fun x_1 => (q x_1 i - fun k => τ x_1 * ∑ m, DX X (x x_1 i) k m * q x_1 i m) k) =O[l] fun s => √(B s)
    exact ((bp i k).sub (bmul t1 (b1 i k))).congr_left fun s => (hq s i k).symm
  have b2 := fun i k => (osum univ fun m => bmul (bX i k m) (bq i m)).sub (b1 i k)
  --> b2 : ∀ (i : Fin N) (k : Fin 3), (fun x_1 => ∑ i_1, DX X (x x_1 i) k i_1 * q x_1 i i_1 - ((∑ j, g (x x_1 j)) / 2 * p x_1 i k + Dv (e3 k) g (x x_1 i) / 2 * v x_1)) =O[l] fun s => √(B s)
  have eq : ∀ i k, Ex l τ (fun s => √(B s)) (fun s => q s i k) (fun s => p s i k) _ := fun i k =>
    ⟨bp i k, (osum univ fun m => bmul (bX i k m) (bp i m)).sub (b1 i k),
      ((isBigO_refl (fun s => τ s ^ 2) l).mul (osum univ fun m => bmul (bX i k m) (b2 i m))).congr_left fun s => by
        --> i : Fin N;  k : Fin 3;  s : α
        --> ⊢ τ s ^ 2 * ∑ i_1, DX X (x s i) k i_1 * (∑ i_2, DX X (x s i) i_1 i_2 * q s i i_2 - ((∑ j, g (x s j)) / 2 * p s i i_1 + Dv (e3 i_1) g (x s i) / 2 * v s)) = q s i k - p s i k - τ s * (∑ i_1, DX X (x s i) k i_1 * p s i i_1 - ((∑ j, g (x s j)) / 2 * p s i k + Dv (e3 k) g (x s i) / 2 * v s))
        have h := hq s i
        --> h : ∀ (k : Fin 3), q s i k - τ s * ∑ m, DX X (x s i) k m * q s i m = p s i k - τ s * ((∑ j, g (x s j)) / 2 * p s i k + Dv (e3 k) g (x s i) / 2 * v s)
        simp only [Fin.sum_univ_three] at h ⊢
        --> h : ∀ (k : Fin 3), q s i k - τ s * (DX X (x s i) k 0 * q s i 0 + DX X (x s i) k 1 * q s i 1 + DX X (x s i) k 2 * q s i 2) = …
        --> ⊢ (long)
        linear_combination -h k - τ s * (DX X (x s i) k 0 * h 0 + DX X (x s i) k 1 * h 1 + DX X (x s i) k 2 * h 2)⟩
  --> eq : ∀ (i : Fin N) (k : Fin 3), Ex l τ (fun s => √(B s)) (fun s => q s i k) (fun s => p s i k) fun x_1 => ∑ i_1, DX X (x x_1 i) k i_1 * p x_1 i i_1 - ((∑ j, g (x x_1 j)) / 2 * p x_1 i k + Dv (e3 k) g (x x_1 i) / 2 * v x_1)
  have e1 := (Ex.sum univ fun i => Ex.sum univ fun k => ((eq i k).mul t1 (eq i k)).smul (1 / 2)).le (B' := B) fun s => by
    --> s : α  ⊢ |√(B s) * √(B s)| ≤ B s
    rw [abs_mul_self, Real.mul_self_sqrt (add_nonneg (k0 s) (a1 s))]
  --> e1 : Ex l τ B (fun s => ∑ i, ∑ i_1, 1 / 2 * (q s i i_1 * q s i i_1)) (fun s => ∑ i, ∑ i_1, 1 / 2 * (p s i i_1 * p s i i_1)) fun s => ∑ i, ∑ i_1, 1 / 2 * (p s i i_1 * (∑ i_2, DX X (x s i) i_1 i_2 * p s i i_2 - ((∑ j, g (x s j)) / 2 * p s i i_1 + Dv (e3 i_1) g (x s i) / 2 * v s)) + (∑ i_2, DX X (x s i) i_1 i_2 * p s i i_2 - ((∑ j, g (x s j)) / 2 * p s i i_1 + Dv (e3 i_1) g (x s i) / 2 * v s)) * p s i i_1)
  have ev := Ex.lin (τ := τ) (isBigO_refl v l) (bmul bG.neg_left (isBigO_refl v l))
  --> ev : Ex l τ v (fun s => v s + τ s * (-((∑ j, g (x s j)) / 2) * v s)) v fun s => -((∑ j, g (x s j)) / 2) * v s
  have e2 := ((Ex.pot t Z e hL h0 x).mul t1 (ev.mul t1 ev)).le (B' := B) fun s => by
    --> s : α  ⊢ |apot (x s) * (v s * v s)| ≤ B s
    rw [← sq, abs_of_nonneg (a1 s)]; /-> ⊢ apot (x s) * v s ^ 2 ≤ B s -/ exact le_add_of_nonneg_left (k0 s)
  --> e2 : Ex l τ B (fun s => ((QB.pot Z fun i => x s i - τ s • X (x s i)) - e) * ((v s + τ s * (-((∑ j, g (x s j)) / 2) * v s)) * (v s + τ s * (-((∑ j, g (x s j)) / 2) * v s)))) (fun s => (QB.pot Z (x s) - e) * (v s * v s)) fun s => (QB.pot Z (x s) - e) * (v s * (-((∑ j, g (x s j)) / 2) * v s) + -((∑ j, g (x s j)) / 2) * v s * v s) + dpot Z X (x s) * (v s * v s)
  refine ((hJ.mul t1 (e1.add e2)).mono (B' := B) (by simpa using isBigO_refl _ _)).congr (fun s => ?_) (fun s => ?_) fun s => ?_
  --> s : α
  --> ⊢ J s * (∑ i, ∑ i_1, 1 / 2 * (q s i i_1 * q s i i_1) + … * ((v s + τ s * (-((∑ j, g (x s j)) / 2) * v s)) * (v s + τ s * (-((∑ j, g (x s j)) / 2) * v s)))) = J s * (∑ i, ∑ k, q s i k ^ 2 / 2 + ((QB.pot Z fun i => x s i - τ s • X (x s i)) - e) * …)
  · simp only [← sq, one_div_mul_eq_div]; /-> ⊢ J s * (∑ x, ∑ x_1, q s x x_1 ^ 2 / 2 + … * … ^ 2) = … -/ ring
  --> s : α  ⊢ 1 * (∑ i, ∑ i_1, 1 / 2 * (p s i i_1 * p s i i_1) + (QB.pot Z (x s) - e) * (v s * v s)) = …
  · simp only [← sq, one_div_mul_eq_div]; /-> ⊢ 1 * (∑ x, ∑ x_1, p s x x_1 ^ 2 / 2 + (QB.pot Z (x s) - e) * v s ^ 2) = … -/ ring
  --> s : α  ⊢ (long)
  · have : ∀ p A G c : ℝ, 1 / 2 * (p * (A - (G / 2 * p + c)) + (A - (G / 2 * p + c)) * p) = p * (A - c) - G * (p ^ 2 / 2) := fun _ _ _ _ => by ring
    simp only [this]
    simp only [tvar, ← sq, one_div_mul_eq_div, sum_sub_distrib, sum_add_distrib, ← mul_sum]; ring

def jac (X : Space → Space) (t : ℝ) (x : Cfg N) : Cfg N →L[ℝ] Cfg N :=
  .id ℝ _ - t • .pi fun i => (fderiv ℝ X (x i)).comp (.proj i)
lemma DX_eq {X : Space → Space} (sX : ContDiff ℝ (⊤ : ℕ∞) X) (y k m) : DX X y k m = fderiv ℝ X y (e3 k) m := by
  have := ((EuclideanSpace.proj m).hasFDerivAt.comp y (sX.differentiable (by simp) y).hasFDerivAt).fderiv
  --> this : fderiv ℝ (⇑(EuclideanSpace.proj m) ∘ X) y = EuclideanSpace.proj m ∘SL fderiv ℝ X y
  exact congr($this (e3 k))
lemma Ex.jac (t : Tendsto τ l (𝓝 0)) {X : Space → Space} (sX : ContDiff ℝ (⊤ : ℕ∞) X) {R : ℝ} (x : α → Cfg N) (hx : ∀ s, ‖x s‖ ≤ R) :
    Ex l τ (fun _ => 1) (fun s => |(jac X (τ s) (x s)).det|) (fun _ => 1) fun s => -∑ i, ∑ k, DX X (x s i) k k := by
  have c : ∀ k m, Continuous fun y => DX X y k m := fun k m => (Sm.dv (contDiff_euclidean.1 sX m) _).continuous
  let M : Matrix (Σ _ : Fin N, Fin 3) (Σ _ : Fin N, Fin 3) C(ℝ × Cfg N, ℝ) := .of fun a b =>
    if a.1 = b.1 then ⟨fun p => -DX X (p.2 b.1) b.2 a.2, ((c _ _).comp (by fun_prop)).neg⟩ else 0
  obtain ⟨r, hr⟩ : ∃ r : C(ℝ × Cfg N, ℝ), (1 + (ContinuousMap.fst : C(ℝ × Cfg N, ℝ)) • M).det = 1 + M.trace * .fst + r * .fst ^ 2 :=
    ⟨_, Matrix.det_one_add_smul _ M⟩
  have e : ∀ t x, (QB.jac X t x).det = 1 + (-∑ i, ∑ k, DX X (x i) k k) * t + r (t, x) * t ^ 2 := fun t x => by
    --> hx : ∀ (s : α), ‖x✝ s‖ ≤ R;  t : ℝ;  x : Cfg N
    --> ⊢ (QB.jac X t x).det = 1 + (-∑ i, ∑ k, DX X (x i) k k) * t + r (t, x) * t ^ 2
    have := congrArg (ContinuousMap.evalAlgHom ℝ ℝ (t, x)) hr
    --> this : (ContinuousMap.evalAlgHom ℝ ℝ (t, x)) (1 + ContinuousMap.fst • M).det = (ContinuousMap.evalAlgHom ℝ ℝ (t, x)) (1 + M.trace * ContinuousMap.fst + r * ContinuousMap.fst ^ 2)
    rw [AlgHom.map_det] at this
    --> this : (….mapMatrix (1 + ContinuousMap.fst • M)).det = …
    refine Eq.trans ?_ (this.trans (by simp [Matrix.trace, M, Fintype.sum_sigma]))
    --> ⊢ (QB.jac X t x).det = ((ContinuousMap.evalAlgHom ℝ ℝ (t, x)).mapMatrix (1 + ContinuousMap.fst • M)).det
    rw [ContinuousLinearMap.det, ← LinearMap.det_toMatrix (Pi.basis fun _ : Fin N => (EuclideanSpace.basisFun (Fin 3) ℝ).toBasis)]
    --> ⊢ ((LinearMap.toMatrix (Pi.basis fun x => (EuclideanSpace.basisFun (Fin 3) ℝ).toBasis) (Pi.basis fun x => (EuclideanSpace.basisFun (Fin 3) ℝ).toBasis)) ↑(QB.jac X t x)).det = …
    congr 1; ext ⟨i, k⟩ ⟨j, m⟩
    --> i : Fin N;  k : Fin 3;  j : Fin N;  m : Fin 3
    --> ⊢ … ↑(QB.jac X t x) ⟨i, k⟩ ⟨j, m⟩ = … (1 + ContinuousMap.fst • M) ⟨i, k⟩ ⟨j, m⟩
    by_cases h : i = j <;> simp [LinearMap.toMatrix_apply, QB.jac, M, h, Matrix.one_apply, DX_eq sX, e3]
    --> h : i = j
    --> ⊢ (if k = m then 1 else 0) - t * ((fderiv ℝ X (x j)) (EuclideanSpace.single m 1)).ofLp k = (if k = m then 1 else 0) (t, x) + -(t * ((fderiv ℝ X (x j)) (EuclideanSpace.single m 1)).ofLp k)
    split_ifs <;> simp [sub_eq_add_neg]
  have bd := bdd (l := l) (x := fun s => (τ s, x s)) (R := max 1 R) (by
    --> ⊢ ∀ᶠ (s : α) in l, ‖(τ s, x s)‖ ≤ max 1 R
    filter_upwards [t.norm.eventually (eventually_lt_nhds (by simp : ‖(0:ℝ)‖ < 1))] with s hs using max_le_max hs.le (hx s))
  --> bd : ∀ (F : ℝ × Cfg N → ℝ), Continuous F → (fun s => F (τ s, x s)) =O[l] fun x => 1
  have b1 := (osum univ fun i => osum univ fun k => bd (fun p => DX X (p.2 i) k k) ((c k k).comp (by fun_prop))).neg_left
  --> b1 : (fun x_1 => -∑ i, ∑ i_1, DX X ((τ x_1, x x_1).2 i) i_1 i_1) =O[l] fun x => 1
  have b2 := bd r r.continuous
  --> b2 : (fun s => r (τ s, x s)) =O[l] fun x => 1
  refine ⟨isBigO_refl _ _, b1, ((isBigO_refl (fun s => τ s ^ 2) l).mul b2).congr' ?_ .rfl⟩
  --> ⊢ (fun x_1 => τ x_1 ^ 2 * r (τ x_1, x x_1)) =ᶠ[l] fun s => |(QB.jac X (τ s) (x s)).det| - 1 - τ s * -∑ i, ∑ k, DX X (x s i) k k
  filter_upwards [(((bmul b1 (isBigO_refl τ l)).trans_tendsto t).add ((bmul b2 (isBigO_refl (fun s => τ s ^ 2) l)).trans_tendsto
    (by simpa using t.pow 2))).eventually (eventually_gt_nhds (by simp : -1 < (0:ℝ) + 0))] with s hs
  --> s : α;  hs : -1 < (-∑ i, ∑ i_1, DX X (x s i) i_1 i_1) * τ s + r (τ s, x s) * τ s ^ 2
  --> ⊢ τ s ^ 2 * r (τ s, x s) = |(QB.jac X (τ s) (x s)).det| - 1 - τ s * -∑ i, ∑ k, DX X (x s i) k k
  rw [e, abs_of_pos (by linarith)]; /-> ⊢ τ s ^ 2 * r (τ s, x s) = 1 + (-∑ i, ∑ k, DX X (x s i) k k) * τ s + r (τ s, x s) * τ s ^ 2 - 1 - τ s * -∑ i, ∑ k, DX X (x s i) k k -/ ring
end expand

lemma ex_inv {X : Space → Space} {L} (hL : LipschitzWith L X) (sX : ContDiff ℝ (⊤ : ℕ∞) X) {t : ℝ} (ht : ‖t‖ * L < 1) :
    ∃ P : Space ≃ₜ Space, ContDiff ℝ (⊤ : ℕ∞) P.symm ∧ ∀ y, P y = y - t • X y := by
  have a : ApproximatesLinearOn (fun y => y - t • X y) ((ContinuousLinearEquiv.refl ℝ Space : Space ≃L[ℝ] Space) : Space →L[ℝ] Space) Set.univ (‖t‖₊ * L) := by
    intro x _ y _
    --> x : Space;  a✝¹ : x ∈ Set.univ;  y : Space;  a✝ : y ∈ Set.univ
    --> ⊢ ‖(fun y => y - t • X y) x - (fun y => y - t • X y) y - ↑… (x - y)‖ ≤ ↑(‖t‖₊ * L) * ‖x - y‖
    have : x - t • X x - (y - t • X y) - (x - y) = (-t) • (X x - X y) := by module
    change ‖x - t • X x - (y - t • X y) - (x - y)‖ ≤ ‖t‖ * L * _
    --> ⊢ ‖x - t • X x - (y - t • X y) - (x - y)‖ ≤ ‖t‖ * ↑L * ‖x - y‖
    rw [this, norm_smul, norm_neg, mul_assoc]; gcongr; /-> ⊢ ‖X x - X y‖ ≤ ↑L * ‖x - y‖ -/ exact hL.norm_sub_le x y
  refine ⟨a.toHomeomorph _ (.inr (by simp; exact_mod_cast ht)), ?_, fun _ => rfl⟩
  --> ⊢ ContDiff ℝ ↑⊤ ⇑(ApproximatesLinearOn.toHomeomorph (fun y => y - t • X y) a ⋯).symm
  have n : ∀ y, ‖t • fderiv ℝ X y‖ < 1 := fun y => by rw [norm_smul]; grw [norm_fderiv_le_of_lipschitz ℝ hL]; /-> y : Space  ⊢ ‖t‖ * ↑L < 1 -/ exact ht
  exact Homeomorph.contDiff_symm _ (f₀' := fun y => ContinuousLinearEquiv.ofUnit (Units.oneSub _ (n y)))
    (fun y => (hasFDerivAt_id y).sub ((sX.differentiable (by simp) y).hasFDerivAt.const_smul t)) (contDiff_id.sub (sX.const_smul t))

structure Adm (R : ℝ) (ψ : Cfg N → ℝ) : Prop where
  t : Tst ψ
  p : Pauli 5 ψ
  s : ∀ x, R < ‖x‖ → ψ x = 0
lemma Adm.out {R : ℝ} (h : Adm R ψ) {x} (hx : R < ‖x‖) : x ∉ tsupport ψ :=
  notMem_tsupport_iff_eventuallyEq.2 ((continuous_norm.continuousAt.eventually (eventually_gt_nhds hx)).mono h.s)
def LBR (N : ℕ) (R Z e : ℝ) : Prop := ∀ ψ : Cfg N → ℝ, Adm R ψ → 0 ≤ ∫ x, den Z e ψ x
structure Par (N : ℕ) (R : ℝ) (g : Space → ℝ) (X : Space → Space) where
  t : ℝ
  x : Cfg N
  v : ℝ
  p : Fin N → Fin 3 → ℝ
  q : Fin N → Fin 3 → ℝ
  hx : ‖x‖ ≤ R
  hq : ∀ i k, q i k - t * ∑ m, DX X (x i) k m * q i m = p i k - t * ((∑ j, g (x j)) / 2 * p i k + Dv (e3 k) g (x i) / 2 * v)

lemma variation {R Z e : ℝ} (R0 : 0 ≤ R) (H : LBR N R Z e) {g : Space → ℝ} {X : Space → Space} {L} (hL : LipschitzWith L X) (h0 : ∀ a, X (nR a) = 0)
    (sg : ContDiff ℝ (⊤ : ℕ∞) g) (sX : ContDiff ℝ (⊤ : ℕ∞) X) (hR : ∀ᶠ t in 𝓝[>] (0:ℝ), ∀ y, ‖y‖ ≤ R → ‖y - t • X y‖ ≤ R) {δ : ℝ} (hδ : 0 < δ) :
    ∃ C : ℝ, 0 < C ∧ ∀ ψ : Cfg N → ℝ, Adm R ψ → NN fun x => C * den Z e ψ x + tvar Z e g X x (ψ x) (fun i k => Dv (ee i k) ψ x) + δ * ψ x ^ 2 := by
  have tt := tendsto_comap (f := Par.t (N := N) (R := R) (g := g) (X := X)) (x := 𝓝 0)
  --> tt : Tendsto Par.t (comap Par.t (𝓝 0)) (𝓝 0)
  obtain ⟨C, C0, hC⟩ := (Ex.den tt Z e hL h0 sg sX Par.x Par.v _ Par.p Par.q Par.hx (Ex.jac tt sX Par.x Par.hx) Par.hq).3.exists_pos
  --> C : ℝ;  C0 : C > 0
  --> hC : Asymptotics.IsBigOWith C (comap Par.t (𝓝 0)) (fun s => |(jac X s.t s.x).det| * (∑ i, ∑ k, s.q i k ^ 2 / 2 + ((pot Z fun i => s.x i - s.t • X (s.x i)) - e) * ((1 - s.t / 2 * ∑ j, g (s.x j)) * s.v) ^ 2) - (∑ i, ∑ k, s.p i k ^ 2 / 2 + (pot Z s.x - e) * s.v ^ 2) - s.t * tvar Z e g X s.x s.v s.p) fun s => s.t ^ 2 * (∑ i, ∑ k, s.p i k ^ 2 / 2 + apot s.x * s.v ^ 2)
  obtain ⟨D, hD⟩ := ((kato_apot (N := N)).sub (((kato_pot Z).sub (.const e)).add ((kato_pot Z).sub (.const e)))).2 1 one_pos
  --> D : ℝ
  --> hD : ∀ (ψ : Cfg N → ℝ), Tst ψ → NN fun x => 1 * kin ψ x + (D - |(fun x => apot x - (pot Z x - e + (pot Z x - e))) x|) * ψ x ^ 2
  have e1 : ∀ᶠ t : ℝ in 𝓝 0, ‖t‖ * L < 1 := ContinuousAt.eventually_lt (by fun_prop) (by fun_prop) (by simp)
  have e2 : ∀ᶠ t : ℝ in 𝓝 0, C * t * D < δ := ContinuousAt.eventually_lt (by fun_prop) (by fun_prop) (by simpa)
  obtain ⟨t, t1, ⟨t2, t3, t4⟩, (t0 : 0 < t)⟩ := (hR.and (((e1.and (e2.and (eventually_comap.1 hC.bound))).filter_mono nhdsWithin_le_nhds).and self_mem_nhdsWithin)).exists
  --> t : ℝ;  t1 : ∀ (y : Space), ‖y‖ ≤ R → ‖y - t • X y‖ ≤ R;  t0 : 0 < t;  t2 : ‖t‖ * ↑L < 1
  --> t3 : C * t * D < δ
  --> t4 : ∀ (a : Par N R g X), a.t = t → ‖|(jac X a.t a.x).det| * (∑ i, ∑ k, a.q i k ^ 2 / 2 + ((pot Z fun i => a.x i - a.t • X (a.x i)) - e) * ((1 - a.t / 2 * ∑ j, g (a.x j)) * a.v) ^ 2) - (∑ i, ∑ k, a.p i k ^ 2 / 2 + (pot Z a.x - e) * a.v ^ 2) - a.t * tvar Z e g X a.x a.v a.p‖ ≤ C * ‖a.t ^ 2 * (∑ i, ∑ k, a.p i k ^ 2 / 2 + apot a.x * a.v ^ 2)‖
  obtain ⟨P, sP, hP⟩ := ex_inv hL sX t2
  --> P : Space ≃ₜ Space;  sP : ContDiff ℝ ↑⊤ ⇑P.symm;  hP : ∀ (y : Space), P y = y - t • X y
  refine ⟨t⁻¹ + 2 * C * t, by positivity, fun ψ h => ?_⟩
  --> ψ : Cfg N → ℝ;  h : Adm R ψ
  --> ⊢ NN fun x => ((t⁻¹ + 2 * C * t) * den Z e ψ x + tvar Z e g X x (ψ x) fun i k => Dv (ee i k) ψ x) + δ * ψ x ^ 2
  have sψ := h.t.sm
  --> sψ : ContDiff ℝ (↑⊤) ψ
  let m : Cfg N → ℝ := fun x => (1 - t / 2 * ∑ j, g (x j)) * ψ x
  have sm : Sm m := by simp only [m, Sm]; /-> ⊢ ContDiff ℝ ↑⊤ fun x => (1 - t / 2 * ∑ j, g (x j)) * ψ x -/ fun_prop
  let φ : Cfg N → ℝ := fun x => m fun i => P.symm (x i)
  have sφ : Sm φ := sm.comp (contDiff_pi.2 fun i => sP.comp (by fun_prop))
  have zφ : ∀ x, R < ‖x‖ → φ x = 0 := fun x hx => mul_eq_zero_of_right _ (h.s _ (by
    --> x : Cfg N;  hx : R < ‖x‖  ⊢ R < ‖fun i => P.symm (x i)‖
    contrapose! hx
    --> hx : ‖fun i => P.symm (x i)‖ ≤ R  ⊢ ‖x‖ ≤ R
    rw [pi_norm_le_iff_of_nonneg R0] at hx ⊢
    --> hx : ∀ (i : Fin N), ‖P.symm (x i)‖ ≤ R  ⊢ ∀ (i : Fin N), ‖x i‖ ≤ R
    intro i; /-> i : Fin N -/ simpa [← hP] using t1 _ (hx i)))
  have aφ : Adm R φ := ⟨⟨sφ, .intro (isCompact_closedBall 0 R) fun x hx => zφ x (by simpa using hx)⟩, fun i j a b x => by
    --> i j : Fin N;  a : i ≠ j;  b : ↑i < 5 ↔ ↑j < 5;  x : Fin N → Space  ⊢ φ (x ∘ ⇑(Equiv.swap i j)) = -φ x
    have := h.p i j a b fun i => P.symm (x i)
    --> this : ψ ((fun i => P.symm (x i)) ∘ ⇑(Equiv.swap i j)) = -ψ fun i => P.symm (x i)
    simp only [Function.comp_def] at this
    --> this : (ψ fun x_1 => P.symm (x ((Equiv.swap i j) x_1))) = -ψ fun i => P.symm (x i)
    simp only [φ, m, Function.comp_apply, this, Equiv.sum_comp (Equiv.swap i j) fun k => g (P.symm (x k)), mul_neg], zφ⟩
  let Φ : Cfg N → Cfg N := fun x i => x i - t • X (x i)
  have bij : Function.Bijective Φ := by simp only [Φ, ← hP]; /-> ⊢ Function.Bijective fun x i => P (x i) -/ exact P.bijective.comp_left
  have dΦ : ∀ x, HasFDerivAt Φ (jac X t x) x := fun x => (hasFDerivAt_id x).sub
    ((hasFDerivAt_pi.2 fun i => (sX.differentiable (by simp) (x i)).hasFDerivAt.comp x (hasFDerivAt_apply i x)).const_smul t)
  have φΦ : ∀ x, φ (Φ x) = m x := fun x => by simp [φ, Φ, ← hP]
  have i1 := integrableOn_image_iff_integrableOn_abs_det_fderiv_smul volume .univ (fun x _ => (dΦ x).hasFDerivWithinAt) bij.1.injOn (den Z e φ)
  --> i1 : IntegrableOn (den Z e φ) (Φ '' Set.univ) volume ↔ IntegrableOn (fun x => |(jac X t x).det| • den Z e φ (Φ x)) Set.univ volume
  have i2 := integral_image_eq_integral_abs_det_fderiv_smul volume .univ (fun x _ => (dΦ x).hasFDerivWithinAt) bij.1.injOn (den Z e φ)
  --> i2 : ∫ (x : Cfg N) in Φ '' Set.univ, den Z e φ x = ∫ (x : Cfg N) in Set.univ, |(jac X t x).det| • den Z e φ (Φ x)
  simp only [Set.image_univ, bij.2.range_eq, integrableOn_univ, Measure.restrict_univ, smul_eq_mul] at i1 i2
  --> i1 : Integrable (den Z e φ) volume ↔ Integrable (fun x => |(jac X t x).det| * den Z e φ (Φ x)) volume
  --> i2 : ∫ (x : Cfg N), den Z e φ x = ∫ (x : Cfg N), |(jac X t x).det| * den Z e φ (Φ x)
  refine (((NN.of (i1.1 (aφ.t.iden Z e)) (i2 ▸ H φ aφ)).smul (inv_pos.2 t0).le).add ((hD ψ h.t).smul (mul_pos C0 t0).le)).mono fun x => ?_
  --> x : Cfg N
  --> ⊢ t⁻¹ * (|(jac X t x).det| * den Z e φ (Φ x)) + C * t * (1 * kin ψ x + (D - |(fun x => apot x - (pot Z x - e + (pot Z x - e))) x|) * ψ x ^ 2) ≤ …
  have hq : ∀ i k, Dv (ee i k) φ (Φ x) - t * ∑ n, DX X (x i) k n * Dv (ee i n) φ (Φ x) =
      Dv (ee i k) ψ x - t * ((∑ j, g (x j)) / 2 * Dv (ee i k) ψ x + Dv (e3 k) g (x i) / 2 * ψ x) := by
    intro i k
    --> i : Fin N;  k : Fin 3
    have a : jac X t x (ee i k) = ee i k - t • ∑ n, DX X (x i) k n • ee i n := by
      ext j n; /-> j : Fin N;  n : Fin 3  ⊢ ((jac X t x) (ee i k) j).ofLp n = ((ee i k - t • ∑ n, DX X (x i) k n • ee i n) j).ofLp n -/ by_cases c : j = i <;> simp [jac, ee, c, DX_eq sX, e3, Pi.single_apply]
    have b := congr($(((sφ.df (Φ x)).hasFDerivAt.comp x (dΦ x)).fderiv) (ee i k))
    --> b : (fderiv ℝ (φ ∘ Φ) x) (ee i k) = (fderiv ℝ φ (Φ x) ∘SL jac X t x) (ee i k)
    simp only [Function.comp_def, φΦ, ContinuousLinearMap.comp_apply, a, map_sub, map_smul, map_sum, smul_eq_mul] at b
    --> b : (fderiv ℝ (fun x => m x) x) (ee i k) = (fderiv ℝ φ (Φ x)) (ee i k) - t * ∑ x_1, DX X (x i) k x_1 * (fderiv ℝ φ (Φ x)) (ee i x_1)
    refine b.symm.trans (Dv_eq sm ?_)
    --> ⊢ HasDerivAt (fun t => m (x + t • ee i k)) (Dv (ee i k) ψ x - …) 0
    have c : ∀ j ∈ univ, HasDerivAt (fun s : ℝ => g ((x + s • ee i k) j)) (if j = i then Dv (e3 k) g (x i) else 0) 0 := fun j _ => by
      --> j : Fin N;  x✝ : j ∈ univ
      --> ⊢ HasDerivAt (fun s => g ((x + s • ee i k) j)) (if j = i then Dv (e3 k) g (x i) else 0) 0
      by_cases c : j = i
      --> c : j = i
      · simpa [c, ee] using Sm.line sg (x i) (e3 k)
      --> c : ¬j = i
      · simpa [c, ee] using hasDerivAt_const _ _
    refine ((((HasDerivAt.fun_sum c).const_mul (t / 2)).const_sub 1).fun_mul (Sm.line sψ x (ee i k))).congr_deriv ?_
    --> ⊢ -(t / 2 * ∑ i_1, if i_1 = i then Dv (e3 k) g (x i) else 0) * ψ (x + 0 • ee i k) + (1 - t / 2 * ∑ i_1, g ((x + 0 • ee i k) i_1)) * Dv (ee i k) ψ x = Dv (ee i k) ψ x - …
    simp; /-> ⊢ -(t / 2 * Dv (e3 k) g (x i) * ψ x) + (1 - t / 2 * ∑ x_1, g (x x_1)) * Dv (ee i k) ψ x = Dv (ee i k) ψ x - t * ((∑ x_1, g (x x_1)) / 2 * Dv (ee i k) ψ x + Dv (e3 k) g (x i) / 2 * ψ x) -/ ring
  have key : |(jac X t x).det| * den Z e φ (Φ x) - den Z e ψ x - t * tvar Z e g X x (ψ x) (fun i k => Dv (ee i k) ψ x) ≤
      C * (t ^ 2 * (kin ψ x + apot x * ψ x ^ 2)) := by
    rcases le_or_gt ‖x‖ R with hx | hx
    --> hx : ‖x‖ ≤ R
    · have := (Real.le_norm_self _).trans (t4 ⟨t, x, ψ x, fun i k => Dv (ee i k) ψ x, fun i k => Dv (ee i k) φ (Φ x), hx, hq⟩ rfl)
      rw [Real.norm_of_nonneg (by have := apot_one x; dsimp only; positivity)] at this
      rw [den, φΦ]; /-> ⊢ (|(jac X t x).det| * (kin φ (Φ x) + (pot Z (Φ x) - e) * m x ^ 2) - den Z e ψ x - …) ≤ … -/ exact this
    --> hx : R < ‖x‖
    · have o := h.out hx
      --> o : x ∉ tsupport ψ
      have o' : Φ x ∉ tsupport φ := by
        rw [notMem_tsupport_iff_eventuallyEq] at o ⊢
        --> o : ψ =ᶠ[𝓝 x] 0  ⊢ φ =ᶠ[𝓝 (Φ x)] 0
        filter_upwards [(Continuous.tendsto' (f := fun (x : Cfg N) i => P.symm (x i)) (by fun_prop) (Φ x) x (by simp [Φ, ← hP])).eventually o] with y hy
        --> y : Cfg N;  hy : (ψ fun i => P.symm (y i)) = 0 fun i => P.symm (y i)  ⊢ φ y = 0 y
        exact mul_eq_zero_of_right _ hy
      simp [den, kin, kin1, tvar, val_out o, val_out o', Dv_out o, Dv_out o']
  have a := mul_le_mul_of_nonneg_right (le_abs_self (apot x - (pot Z x - e + (pot Z x - e)))) (by positivity : 0 ≤ C * t * ψ x ^ 2)
  --> a : (apot x - (pot Z x - e + (pot Z x - e))) * (C * t * ψ x ^ 2) ≤ |apot x - (pot Z x - e + (pot Z x - e))| * (C * t * ψ x ^ 2)
  have b := mul_le_mul_of_nonneg_right t3.le (sq_nonneg (ψ x))
  --> b : C * t * D * ψ x ^ 2 ≤ δ * ψ x ^ 2
  have dd : den Z e ψ x = kin ψ x + (pot Z x - e) * ψ x ^ 2 := rfl
  linear_combination a + b + mul_le_mul_of_nonneg_left key (inv_pos.2 t0).le +
    (tvar Z e g X x (ψ x) (fun i k => Dv (ee i k) ψ x) + C * t * (kin ψ x + apot x * ψ x ^ 2)) * mul_inv_cancel₀ t0.ne' -
    2 * t * C * dd

/-- Every integrable majorant of `f` has a nonnegative integral. -/
def NW (f : Cfg N → ℝ) : Prop := ∀ g : Cfg N → ℝ, Integrable g → (∀ᵐ x, f x ≤ g x) → 0 ≤ ∫ x, g x
lemma NW.mono {f g : Cfg N → ℝ} (h : NW f) (h1 : ∀ x, f x ≤ g x) : NW g := fun p a b => h p a (b.mono fun x => (h1 x).trans)
lemma NW.add {f g : Cfg N → ℝ} (h : NW f) (h' : NN g) : NW fun x => f x + g x := fun p a b => by
  --> ⊢ 0 ≤ ∫ (x : Cfg N), p x
  obtain ⟨q, a', b', c⟩ := h'
  --> q : Cfg N → ℝ;  a' : Integrable q volume;  b' : ∀ᵐ (x : Cfg N), q x ≤ g x;  c : 0 ≤ ∫ (x : Cfg N), q x
  have := h (fun x => p x - q x) (a.sub a') (by filter_upwards [b, b'] with x _ _; /-> x : Cfg N;  a✝¹ : f x + g x ≤ p x;  a✝ : q x ≤ g x  ⊢ f x ≤ p x - q x -/ linarith)
  --> this : 0 ≤ ∫ (x : Cfg N), p x - q x
  rw [integral_sub a a'] at this; /-> this : 0 ≤ ∫ (a : Cfg N), p a ∂volume - ∫ (a : Cfg N), q a ∂volume -/ linarith
lemma NN.addw {f g : Cfg N → ℝ} (h : NN f) (h' : NW g) : NW fun x => f x + g x := (h'.add h).mono fun _ => (add_comm _ _).le
lemma NW.smul {f : Cfg N → ℝ} (h : NW f) {k : ℝ} (hk : 0 < k) : NW fun x => k * f x := fun p a b => by
  --> ⊢ 0 ≤ ∫ (x : Cfg N), p x
  have := h (fun x => k⁻¹ * p x) (a.const_mul _) (b.mono fun x => (le_inv_mul_iff₀ hk).2)
  --> this : 0 ≤ ∫ (x : Cfg N), k⁻¹ * p x
  rw [integral_const_mul] at this; /-> this : 0 ≤ k⁻¹ * ∫ (a : Cfg N), p a -/ exact nonneg_of_mul_nonneg_right this (inv_pos.2 hk)
lemma NW.le {f : Cfg N → ℝ} (h : NW f) (hi : Integrable f) : 0 ≤ ∫ x, f x := h f hi (by simp)
/-- The form that a certificate has to bound from below. -/
def cform (Z : ℝ) (w g : Space → ℝ) (X : Space → Space) (x : Cfg N) (v : ℝ) (p : Fin N → Fin 3 → ℝ) : ℝ :=
  (∑ i, w (x i) * ((∑ k, p i k ^ 2 / 2) + vext Z x (x i) * v ^ 2))
   - (∑ i, ∑ k, p i k * ((∑ m, DX X (x i) k m * p i m) - Dv (e3 k) g (x i) / 2 * v)) - dpot Z X x * v ^ 2

theorem nobind {Z e R0 : ℝ} {w g : Space → ℝ} {X : Space → Space} (sg : ContDiff ℝ (⊤ : ℕ∞) g) (sX : ContDiff ℝ (⊤ : ℕ∞) X)
    (hw : ∀ y, g y + ∑ k, DX X y k k = w y) (w0 : ∀ y, 0 < w y) (h0 : ∀ a, X (nR a) = 0) (hR : ∀ y, R0 ≤ ‖y‖ → 1 ≤ inner ℝ y (X y))
    (cert : ∀ ψ : Cfg 10 → ℝ, Tst ψ → Pauli 5 ψ → NW fun x => cform Z w g X x (ψ x) fun i k => Dv (ee i k) ψ x)
    (H : LB 9 5 Z e) : LB 10 5 Z e := by
  intro ψ0 t0 p0
  --> ψ0 : Cfg 10 → ℝ;  t0 : Tst ψ0;  p0 : Pauli 5 ψ0  ⊢ 0 ≤ ∫ (x : Cfg 10), den Z e ψ0 x
  obtain ⟨R, R1, R2⟩ := t0.cs.isBounded.subset_closedBall_lt (|R0| + 1) 0
  --> R : ℝ;  R1 : |R0| + 1 < R;  R2 : tsupport ψ0 ⊆ Metric.closedBall 0 R
  have Rp : 0 < R := lt_trans (by positivity) R1
  suffices LBR 10 R Z e from this ψ0 ⟨t0, p0, fun x hx => val_out fun c => hx.not_ge (by simpa using R2 c)⟩
  have cw : Continuous w := by
    rw [← funext hw]; /-> ⊢ Continuous fun x => g x + ∑ k, DX X x k k -/ exact sg.continuous.add (continuous_finset_sum _ fun k _ => (Sm.dv (contDiff_euclidean.1 sX k) _).continuous)
  obtain ⟨μ, μ0, hμ⟩ := (isCompact_closedBall (0 : Space) R).exists_forall_le' cw.continuousOn fun y _ => w0 y
  --> μ : ℝ;  μ0 : 0 < μ;  hμ : ∀ b ∈ Metric.closedBall 0 R, μ ≤ w b
  let b : ContDiffBump (0 : Space) := ⟨R + 1, R + 2, by positivity, by linarith⟩
  let Y : Space → Space := fun y => b y • X y
  have sY : ContDiff ℝ (⊤ : ℕ∞) Y := b.contDiff.smul sX
  have cY : HasCompactSupport Y := b.hasCompactSupport.smul_right
  obtain ⟨L, hL⟩ := sY.lipschitzWith_of_hasCompactSupport cY (by simp)
  --> L : NNReal;  hL : LipschitzWith L Y
  have eY : ∀ y, ‖y‖ ≤ R → Y =ᶠ[𝓝 y] X := fun y hy => (b.eventuallyEq_one_of_mem_ball (x := y) (by simp [b]; linarith)).mono fun z hz => by simp [Y, hz]
  have inw : ∀ᶠ t in 𝓝[>] (0:ℝ), ∀ y, ‖y‖ ≤ R → ‖y - t • Y y‖ ≤ R := by
    obtain ⟨M, hM⟩ := sY.continuous.bounded_above_of_compact_support cY
    --> M : ℝ;  hM : ∀ (x : Space), ‖Y x‖ ≤ M
    have e1 : ∀ M : ℝ, ∀ᶠ t : ℝ in 𝓝[>] 0, t * M < 1 := fun M => nhdsWithin_le_nhds (ContinuousAt.eventually_lt (by fun_prop) (by fun_prop) (by simp))
    filter_upwards [e1 M, e1 (M ^ 2), self_mem_nhdsWithin] with t a1 a2 (a0 : 0 < t) y hy
    --> t : ℝ;  a1 : t * M < 1;  a2 : t * M ^ 2 < 1;  a0 : 0 < t;  y : Space;  hy : ‖y‖ ≤ R
    rcases le_or_gt R0 ‖y‖ with c | c
    --> c : R0 ≤ ‖y‖
    · have i := hR y c
      --> i : 1 ≤ inner ℝ y (X y)
      rw [← (eY y hy).eq_of_nhds] at i
      --> i : 1 ≤ inner ℝ y (Y y)
      refine le_trans (le_of_sq_le_sq ?_ (norm_nonneg _)) hy
      --> ⊢ ‖y - t • Y y‖ ^ 2 ≤ ‖y‖ ^ 2
      rw [norm_sub_sq_real, real_inner_smul_right, norm_smul, Real.norm_of_nonneg a0.le]
      --> ⊢ ‖y‖ ^ 2 - 2 * (t * inner ℝ y (Y y)) + (t * ‖Y y‖) ^ 2 ≤ ‖y‖ ^ 2
      grw [hM y, ← i]; /-> ⊢ ‖y‖ ^ 2 - 2 * (t * 1) + (t * M) ^ 2 ≤ ‖y‖ ^ 2 -/ nlinarith
    --> c : ‖y‖ < R0
    · grw [norm_sub_le, norm_smul, hM y, Real.norm_of_nonneg a0.le]; /-> ⊢ ‖y‖ + t * M ≤ R -/ linarith [le_abs_self R0]
  have cl : IsClosed {e | LBR 10 R Z e} := by
    simp only [LBR, Set.setOf_forall]
    --> ⊢ IsClosed (⋂ i, ⋂ (_ : Adm R i), {x | 0 ≤ ∫ (x_1 : Cfg 10), den Z x i x_1})
    refine isClosed_iInter fun ψ => isClosed_iInter fun h => isClosed_le continuous_const ?_
    --> ψ : Cfg 10 → ℝ;  h : Adm R ψ  ⊢ Continuous fun x => ∫ (x_1 : Cfg 10), den Z x ψ x_1
    rw [funext fun e => h.t.shift Z e 0]; /-> ⊢ Continuous fun e => (∫ (x : Cfg 10), den Z 0 ψ x) + (0 - e) * ∫ (x : Cfg 10), ψ x ^ 2 -/ fun_prop
  have l0 : LB 10 5 Z ((molecule 10 5 (scaled Z)).groundEnergy - nuclearRepulsion (scaled Z)) := (LB_iff ..).2 (by linarith)
  refine IsClosed.mem_of_ge_of_forall_exists_gt (s := {e | LBR 10 R Z e}) (cl.inter isClosed_Icc)
    (fun ψ h => l0.mono (min_le_left _ e) ψ h.t h.p) (min_le_right _ _) ?_
  --> ⊢ ∀ x ∈ {e | LBR 10 R Z e} ∩ Set.Ico (min ((molecule 10 5 (scaled Z)).groundEnergy - nuclearRepulsion (scaled Z)) e) e, ({e | LBR 10 R Z e} ∩ Set.Ioc x e).Nonempty
  rintro a ⟨ha, -, ae⟩
  --> a : ℝ;  ha : a ∈ {e | LBR 10 R Z e};  ae : a < e  ⊢ ({e | LBR 10 R Z e} ∩ Set.Ioc a e).Nonempty
  have d0 : 0 < (e - a) * μ := mul_pos (sub_pos.2 ae) μ0
  obtain ⟨C, C0, hC⟩ := variation Rp.le ha hL (fun a => by simp [Y, h0]) sg sY inw d0
  --> C : ℝ;  C0 : 0 < C
  --> hC : ∀ (ψ : Cfg 10 → ℝ), Adm R ψ → NN fun x => (C * den Z a ψ x + tvar Z a g Y x (ψ x) fun i k => Dv (ee i k) ψ x) + (e - a) * μ * ψ x ^ 2
  refine ⟨min e (a + C⁻¹ * ((e - a) * μ)), fun ψ h => ?_, lt_min ae (lt_add_of_pos_right _ (by positivity)), min_le_left _ _⟩
  --> ψ : Cfg 10 → ℝ;  h : Adm R ψ  ⊢ 0 ≤ ∫ (x : Cfg 10), den Z (min e (a + C⁻¹ * ((e - a) * μ))) ψ x
  refine (((((hC ψ h).addw (cert ψ h.t h.p)).add (NN.sum univ fun i _ => removal H cw (fun y => (w0 y).le) i h.t h.p)).smul (inv_pos.2 C0)).mono fun x => ?_).le (h.t.iden _ _)
  --> x : Cfg 10
  --> ⊢ C⁻¹ * (((C * den Z a ψ x + tvar Z a g Y x (ψ x) fun i k => Dv (ee i k) ψ x) + (e - a) * μ * ψ x ^ 2 + cform Z w g X x (ψ x) fun i k => Dv (ee i k) ψ x) + ∑ i, rem Z e w i ψ x) ≤ …
  rcases lt_or_ge R ‖x‖ with hx | hx
  --> hx : R < ‖x‖
  · simp [den, kin, kin1, tvar, cform, rem, val_out (h.out hx), Dv_out (h.out hx)]
  --> hx : ‖x‖ ≤ R
  have xi := fun i => (norm_le_pi_norm x i).trans hx
  --> xi : ∀ (i : Fin 10), ‖x i‖ ≤ R
  have y1 : ∀ i, Y (x i) = X (x i) := fun i => (eY _ (xi i)).eq_of_nhds
  have y2 : ∀ i k m, DX Y (x i) k m = DX X (x i) k m := fun i k m => by rw [DX_eq sX, DX_eq sY, (eY _ (xi i)).fderiv_eq]
  have m : 2 * μ ≤ ∑ i, w (x i) := le_trans (by simp; linarith) (sum_le_sum fun i _ => hμ (x i) (by simpa using xi i))
  have m2 := mul_le_mul_of_nonneg_right m (mul_nonneg (sub_pos.2 ae).le (sq_nonneg (ψ x)))
  --> m2 : 2 * μ * ((e - a) * ψ x ^ 2) ≤ (∑ i, w (x i)) * ((e - a) * ψ x ^ 2)
  have m3 := mul_le_mul_of_nonneg_right (min_le_right e (a + C⁻¹ * ((e - a) * μ))) (by positivity : 0 ≤ C * ψ x ^ 2)
  --> m3 : min e (a + C⁻¹ * ((e - a) * μ)) * (C * ψ x ^ 2) ≤ (a + C⁻¹ * ((e - a) * μ)) * (C * ψ x ^ 2)
  have r : ∑ i, rem Z e w i ψ x = (∑ i, w (x i)) * den Z e ψ x - ∑ i, w (x i) * (kin1 i ψ x + vext Z x (x i) * ψ x ^ 2) := by
    rw [sum_mul, ← sum_sub_distrib]; /-> ⊢ ∑ i, rem Z e w i ψ x = ∑ x_1, (w (x x_1) * den Z e ψ x - w (x x_1) * (kin1 x_1 ψ x + vext Z x (x x_1) * ψ x ^ 2)) -/ exact sum_congr rfl fun i _ => by unfold rem; /-> i : Fin 10;  x✝ : i ∈ univ  ⊢ w (x i) * (den Z e ψ x - kin1 i ψ x - vext Z x (x i) * ψ x ^ 2) = w (x i) * den Z e ψ x - w (x i) * (kin1 i ψ x + vext Z x (x i) * ψ x ^ 2) -/ ring
  rw [inv_mul_le_iff₀ C0, r]
  --> ⊢ … + ((∑ i, w (x i)) * den Z e ψ x - ∑ i, w (x i) * (kin1 i ψ x + vext Z x (x i) * ψ x ^ 2)) ≤ C * …
  simp only [tvar, cform, dpot, y1, y2, hw, den, kin, kin1]
  linear_combination m2 + m3 + (e - a) * μ * ψ x ^ 2 * mul_inv_cancel₀ C0.ne'
end QB
end
noncomputable section
open MeasureTheory Finset Filter Topology
namespace QB
section rotor
open Real
variable {N : ℕ}
abbrev An (N : ℕ) := Fin N → ℝ
def μT (N : ℕ) : Measure (An N) := Measure.pi fun _ => volume.restrict (Set.Icc 0 (2*π))
instance : IsFiniteMeasure (μT N) := by unfold μT; /-> ⊢ IsFiniteMeasure (Measure.pi fun x => volume.restrict (Set.Icc 0 (2 * π))) -/ infer_instance
lemma intT {g : An N → ℝ} (h : Continuous g) : Integrable g (μT N) := by
  rw [μT, ← Measure.restrict_pi_pi]
  --> ⊢ Integrable g ((Measure.pi fun x => volume).restrict (Set.univ.pi fun i => Set.Icc 0 (2 * π)))
  exact h.continuousOn.integrableOn_compact (μ := volume) (isCompact_univ_pi fun _ => isCompact_Icc)
/-- `D` dominates a function on the torus with nonnegative mean. -/
def TN (D : An N → ℝ) : Prop := ∃ g : An N → ℝ, Continuous g ∧ (∀ θ, g θ ≤ D θ) ∧ ∀ θ0, 0 ≤ ∫ θ, g (θ+θ0) ∂μT N
lemma TN.mono {f g : An N → ℝ} (h : TN f) (h1 : ∀ θ, f θ ≤ g θ) : TN g := h.imp fun _ k => ⟨k.1, fun θ => (k.2.1 θ).trans (h1 θ), k.2.2⟩
lemma TN.add {f g : An N → ℝ} (h : TN f) (h' : TN g) : TN fun θ => f θ + g θ := by
  obtain ⟨p, a, b, c⟩ := h
  --> p : An N → ℝ;  a : Continuous p;  b : ∀ (θ : An N), p θ ≤ f θ
  --> c : ∀ (θ0 : An N), 0 ≤ ∫ (θ : An N), p (θ + θ0) ∂μT N
  obtain ⟨p', a', b', c'⟩ := h'
  --> p' : An N → ℝ;  a' : Continuous p';  b' : ∀ (θ : An N), p' θ ≤ g θ
  --> c' : ∀ (θ0 : An N), 0 ≤ ∫ (θ : An N), p' (θ + θ0) ∂μT N
  refine ⟨fun θ => p θ + p' θ, a.add a', fun θ => add_le_add (b θ) (b' θ), fun θ0 => ?_⟩
  --> θ0 : An N  ⊢ 0 ≤ ∫ (θ : An N), (fun θ => p θ + p' θ) (θ + θ0) ∂μT N
  rw [integral_add (intT (by fun_prop)) (intT (by fun_prop))]; /-> ⊢ 0 ≤ ∫ (a : An N), p (a + θ0) ∂μT N + ∫ (a : An N), p' (a + θ0) ∂μT N -/ exact add_nonneg (c _) (c' _)
lemma TN.smul {f : An N → ℝ} (h : TN f) {k : ℝ} (hk : 0 ≤ k) : TN fun θ => k * f θ := by
  obtain ⟨p, a, b, c⟩ := h
  --> p : An N → ℝ;  a : Continuous p;  b : ∀ (θ : An N), p θ ≤ f θ
  --> c : ∀ (θ0 : An N), 0 ≤ ∫ (θ : An N), p (θ + θ0) ∂μT N
  exact ⟨fun θ => k * p θ, by fun_prop, fun θ => mul_le_mul_of_nonneg_left (b θ) hk, fun θ0 => by rw [integral_const_mul]; /-> θ0 : An N  ⊢ 0 ≤ k * ∫ (a : An N), p (a + θ0) ∂μT N -/ exact mul_nonneg hk (c _)⟩
lemma TN.sum {ι : Type*} (s : Finset ι) {f : ι → An N → ℝ} (h : ∀ i ∈ s, TN (f i)) : TN fun θ => ∑ i ∈ s, f i θ := by
  simpa only [Finset.sum_fn] using Finset.sum_induction f TN (fun _ _ => TN.add) ⟨0, continuous_const, by simp, by simp⟩ h
def ea (i : Fin N) : An N := Pi.single i 1
/-- `G` is periodic in angle `i`, with partial derivative `G'`. -/
structure Per (i : Fin N) (G G' : An N → ℝ) : Prop where
  c : Continuous G
  c' : Continuous G'
  d : ∀ θ (t : ℝ), HasDerivAt (fun t : ℝ => G (θ + t•ea i)) (G' (θ + t•ea i)) t
  p : ∀ θ, G (θ + (2*π)•ea i) = G θ
lemma Per.mul {i : Fin N} {G G' H H'} (h : Per i G G') (k : Per i H H') : Per i (fun θ => G θ * H θ) fun θ => G' θ * H θ + G θ * H' θ :=
  ⟨h.c.mul k.c, (h.c'.mul k.c).add (h.c.mul k.c'), fun θ t => (h.d θ t).mul (k.d θ t), fun θ => by rw [h.p, k.p]⟩
lemma Per.tn {i : Fin N} {G G'} (h : Per i G G') (c : ℝ) : TN fun θ => c * G' θ := by
  have c' := h.c'
  --> c' : Continuous G'
  refine ⟨fun θ => c * G' θ, by fun_prop, fun _ => le_rfl, fun θ0 => ?_⟩
  --> θ0 : An N  ⊢ 0 ≤ ∫ (θ : An N), (fun θ => c * G' θ) (θ + θ0) ∂μT N
  suffices ∫ θ, G' (θ+θ0) ∂μT N = 0 by simp [integral_const_mul, this]
  rcases N with _ | n
  --> i : Fin 0;  G G' : An 0 → ℝ;  θ0 : An 0  ⊢ ∫ (θ : An 0), G' (θ + θ0) ∂μT 0 = 0
  · exact i.elim0
  --> n : ℕ;  i : Fin (n + 1);  G G' : An (n + 1) → ℝ;  θ0 : An (n + 1)
  --> ⊢ ∫ (θ : An (n + 1)), G' (θ + θ0) ∂μT (n + 1) = 0
  have mp := (measurePreserving_piFinSuccAbove (fun _ : Fin (n+1) => volume.restrict (Set.Icc (0:ℝ) (2*π))) i).symm
  --> mp : MeasurePreserving (⇑(MeasurableEquiv.piFinSuccAbove (fun x => ℝ) i).symm) ((volume.restrict (Set.Icc 0 (2 * π))).prod (Measure.pi fun j => volume.restrict (Set.Icc 0 (2 * π)))) (Measure.pi fun x => volume.restrict (Set.Icc 0 (2 * π)))
  have I := mp.integrable_comp_of_integrable (intT (g := fun θ => G' (θ+θ0)) (by fun_prop))
  --> I : Integrable ((fun θ => G' (θ + θ0)) ∘ ⇑(MeasurableEquiv.piFinSuccAbove (fun x => ℝ) i).symm) ((volume.restrict (Set.Icc 0 (2 * π))).prod (Measure.pi fun j => volume.restrict (Set.Icc 0 (2 * π))))
  rw [μT, ← mp.integral_comp']
  --> ⊢ ∫ (x : ℝ × (Fin n → ℝ)), G' ((MeasurableEquiv.piFinSuccAbove (fun x => ℝ) i).symm x + θ0) ∂(volume.restrict (Set.Icc 0 (2 * π))).prod (Measure.pi fun j => volume.restrict (Set.Icc 0 (2 * π))) = 0
  refine (integral_prod_symm _ I).trans (integral_eq_zero_of_ae (.of_forall fun y => ?_))
  --> y : Fin n → ℝ
  --> ⊢ (fun y => ∫ (x : ℝ) in Set.Icc 0 (2 * π), ((fun θ => G' (θ + θ0)) ∘ ⇑…) (x, y)) y = 0 y
  have e (t : ℝ) : (MeasurableEquiv.piFinSuccAbove (fun _ => ℝ) i).symm (t, y) + θ0 = (i.insertNth 0 y + θ0) + t•ea i := by
    ext j; /-> j : Fin (n + 1)  ⊢ ((MeasurableEquiv.piFinSuccAbove (fun x => ℝ) i).symm (t, y) + θ0) j = (i.insertNth 0 y + θ0 + t • ea i) j -/ induction j using i.succAboveCases <;> simp [ea, Fin.insertNthEquiv, add_comm]
  --> e : ∀ (t : ℝ), (MeasurableEquiv.piFinSuccAbove (fun x => ℝ) i).symm (t, y) + θ0 = i.insertNth 0 y + θ0 + t • ea i
  simp only [Function.comp, e]
  --> ⊢ ∫ (x : ℝ) in Set.Icc 0 (2 * π), G' (i.insertNth 0 y + θ0 + x • ea i) = 0 y
  rw [integral_Icc_eq_integral_Ioc, ← intervalIntegral.integral_of_le (by positivity),
    intervalIntegral.integral_eq_sub_of_hasDerivAt (fun t _ => h.d _ t) (Continuous.intervalIntegrable (by fun_prop) _ _), h.p]; /-> ⊢ G (i.insertNth 0 y + θ0) - G (i.insertNth 0 y + θ0 + 0 • ea i) = 0 y -/ simp
lemma per_sin (m : ℕ) (i j : Fin N) : Per i (fun θ => sin (m*(θ i-θ j))) fun θ => m*(cos (m*(θ i-θ j)) - ea i j) := by
  refine ⟨by fun_prop, by fun_prop, fun θ t => ?_, fun θ => ?_⟩ <;> by_cases h : j = i
  --> θ : An N;  t : ℝ;  h : j = i
  --> ⊢ HasDerivAt (fun t => sin (↑m * ((θ + t • ea i) i - (θ + t • ea i) j))) (↑m * (cos (↑m * ((θ + t • ea i) i - (θ + t • ea i) j)) - ea i j)) t
  · simpa [h, ea] using hasDerivAt_const t (0:ℝ)
  --> θ : An N;  t : ℝ;  h : ¬j = i
  --> ⊢ HasDerivAt (fun t => sin (↑m * ((θ + t • ea i) i - (θ + t • ea i) j))) (↑m * (cos (↑m * ((θ + t • ea i) i - (θ + t • ea i) j)) - ea i j)) t
  · simpa [h, ea, mul_comm (cos _)] using ((((hasDerivAt_id' t).const_add (θ i)).sub_const (θ j)).const_mul (m:ℝ)).sin
  --> θ : An N;  h : j = i
  --> ⊢ sin (↑m * ((θ + (2 * π) • ea i) i - (θ + (2 * π) • ea i) j)) = sin (↑m * (θ i - θ j))
  · simp [h]
  --> θ : An N;  h : ¬j = i
  --> ⊢ sin (↑m * ((θ + (2 * π) • ea i) i - (θ + (2 * π) • ea i) j)) = sin (↑m * (θ i - θ j))
  · rw [← sin_add_nat_mul_two_pi (m*(θ i-θ j)) m]; congr 1; simp [h, ea]; /-> ⊢ ↑m * (θ i + 2 * π - θ j) = ↑m * (θ i - θ j) + ↑m * (2 * π) -/ ring
lemma rpa {E : Type} [NormedAddCommGroup E] [InnerProductSpace ℝ E] [FiniteDimensional ℝ E] (G : Fin N → E) (u s : Fin N → ℝ)
    (u0 : ∀ i, 0 ≤ u i) (u1 : ∀ i, u i ≤ 0.5) (s0 : ∀ i, 0 ≤ s i) : ∃ b : Fin N → Fin N → ℝ,
    (∀ i, (1.5*u i - u i^2) * inner ℝ (G i) (G i) - (u i - u i^2)/2 * ∑ j, s j * inner ℝ (G i) (G j)^2 ≤ u i * b i i) ∧
    ∀ c : Fin N → ℝ, ∑ i, (s i * (∑ j, b i j * c j)^2 + u i * c i * ∑ j, b i j * c j) ≤ ∑ i, ∑ j, c i * c j * inner ℝ (G i) (G j) := by
  obtain ⟨C, hC⟩ : ∃ C : E →ₗ[ℝ] E, ∀ x y, inner ℝ x (C y) = ∑ j, s j * (inner ℝ x (G j) * inner ℝ y (G j)) :=
    ⟨∑ j, s j • (innerₗ E (G j)).smulRight (G j), fun x y => by
      --> x y : E
      --> ⊢ inner ℝ x ((∑ j, s j • ((innerₗ E) (G j)).smulRight (G j)) y) = ∑ j, s j * (inner ℝ x (G j) * inner ℝ y (G j))
      simp [inner_sum, inner_smul_right, real_inner_comm y, mul_comm]⟩
  have sy x y : inner ℝ x (C y) = inner ℝ (C x) y := by rw [real_inner_comm y, hC, hC]; /-> ⊢ ∑ j, s j * (inner ℝ x (G j) * inner ℝ y (G j)) = ∑ j, s j * (inner ℝ y (G j) * inner ℝ x (G j)) -/ simp only [mul_comm]
  have ps x : 0 ≤ inner ℝ x (C x) := by rw [hC]; /-> ⊢ 0 ≤ ∑ j, s j * (inner ℝ x (G j) * inner ℝ x (G j)) -/ exact sum_nonneg fun j _ => mul_nonneg (s0 j) (mul_self_nonneg _)
  have inj : Function.Injective (LinearMap.id + C : E →ₗ[ℝ] E) := (injective_iff_map_eq_zero _).2 fun x h => by
    --> x : E;  h : (LinearMap.id + C) x = 0  ⊢ x = 0
    rw [LinearMap.add_apply, LinearMap.id_apply] at h
    --> h : x + C x = 0
    have := congrArg (inner ℝ x) h
    --> this : inner ℝ x (x + C x) = inner ℝ x 0
    rw [inner_add_right, inner_zero_right] at this
    --> this : inner ℝ x x + inner ℝ x (C x) = 0
    exact real_inner_self_nonpos.1 (by linarith [ps x])
  have su := LinearMap.surjective_of_injective inj
  --> su : Function.Surjective ⇑(LinearMap.id + C)
  simp only [Function.Surjective, LinearMap.add_apply, LinearMap.id_apply] at su
  --> su : ∀ (b : E), ∃ a, a + C a = b
  choose g hg using fun i => su (G i)
  --> g : Fin N → E;  hg : ∀ (i : Fin N), g i + C (g i) = G i
  refine ⟨fun i j => 2 * inner ℝ (g i) (G j - u j • g j), fun i => ?_, fun c => ?_⟩
  --> i : Fin N  ⊢ … ≤ u i * (fun i j => 2 * inner ℝ (g i) (G j - u j • g j)) i i
  · have a := ps (g i - C (g i))
    --> a : 0 ≤ inner ℝ (g i - C (g i)) (C (g i - C (g i)))
    have b := real_inner_self_nonneg (x := g i - C (g i))
    --> b : 0 ≤ inner ℝ (g i - C (g i)) (g i - C (g i))
    simp only [sq (inner ℝ _ _), ← hC]; rw [← hg i]
    --> ⊢ (1.5 * u i - u i ^ 2) * inner ℝ (g i + C (g i)) (g i + C (g i)) - (u i - u i ^ 2) / 2 * inner ℝ (g i + C (g i)) (C (g i + C (g i))) ≤ u i * (2 * inner ℝ (g i) (g i + C (g i) - u i • g i))
    simp only [map_add, map_sub, inner_add_left, inner_add_right, inner_sub_left, inner_sub_right, inner_smul_right, sy (g i) (C (g i)), real_inner_comm (g i) (C (g i))] at a b ⊢
    --> a : 0 ≤ inner ℝ (g i) (C (g i)) - inner ℝ (C (g i)) (C (g i)) - (inner ℝ (C (g i)) (C (g i)) - inner ℝ (C (g i)) (C (C (g i))))
    --> b : 0 ≤ inner ℝ (g i) (g i) - inner ℝ (g i) (C (g i)) - (inner ℝ (g i) (C (g i)) - inner ℝ (C (g i)) (C (g i)))
    --> ⊢ (1.5 * u i - u i ^ 2) * (inner ℝ (g i) (g i) + inner ℝ (g i) (C (g i)) + (inner ℝ (g i) (C (g i)) + inner ℝ (C (g i)) (C (g i)))) - (u i - u i ^ 2) / 2 * (inner ℝ (g i) (C (g i)) + inner ℝ (C (g i)) (C (g i)) + (inner ℝ (C (g i)) (C (g i)) + inner ℝ (C (g i)) (C (C (g i))))) ≤ u i * (2 * (inner ℝ (g i) (g i) + inner ℝ (g i) (C (g i)) - u i * inner ℝ (g i) (g i)))
    linarith [mul_nonneg (mul_nonneg (u0 i) (sub_nonneg.2 (u1 i))) b, mul_nonneg (mul_nonneg (u0 i) (by linarith [u1 i] : 0 ≤ 1 - u i)) a]
  --> c : Fin N → ℝ
  --> ⊢ ∑ i, (s i * (∑ j, (fun i j => 2 * inner ℝ (g i) (G j - u j • g j)) i j * c j) ^ 2 + u i * c i * ∑ j, (fun i j => 2 * inner ℝ (g i) (G j - u j • g j)) i j * c j) ≤ …
  have e0 : ∑ i, ∑ j, c i * c j * inner ℝ (G i) (G j) = inner ℝ (∑ j, c j • G j) (∑ j, c j • G j) := by
    rw [sum_inner]; simp only [inner_sum, inner_smul_right, real_inner_smul_left]; /-> ⊢ ∑ i, ∑ j, c i * c j * inner ℝ (G i) (G j) = ∑ x, ∑ x_1, c x_1 * (c x * inner ℝ (G x) (G x_1)) -/ exact sum_congr rfl fun _ _ => sum_congr rfl fun _ _ => by ring
  obtain ⟨x, hx⟩ := su (∑ j, c j • (G j - u j • g j))
  --> x : E;  hx : x + C x = ∑ j, c j • (G j - u j • g j)
  have e1 i : ∑ j, 2 * inner ℝ (g i) (G j - u j • g j) * c j = 2 * inner ℝ (g i) (x + C x) := by
    rw [hx, inner_sum, mul_sum]; /-> ⊢ ∑ j, 2 * inner ℝ (g i) (G j - u j • g j) * c j = ∑ i_1, 2 * inner ℝ (g i) (c i_1 • (G i_1 - u i_1 • g i_1)) -/ exact sum_congr rfl fun _ _ => by rw [inner_smul_right]; /-> x✝ : x✝¹ ∈ univ  ⊢ 2 * inner ℝ (g i) (G x✝¹ - u x✝¹ • g x✝¹) * c x✝¹ = 2 * (c x✝¹ * inner ℝ (g i) (G x✝¹ - u x✝¹ • g x✝¹)) -/ ring
  have e2 : ∑ i, s i * (2 * inner ℝ (g i) (x + C x))^2 = 4 * inner ℝ x (C x) := by
    rw [hC, mul_sum]; refine sum_congr rfl fun i _ => ?_
    --> i : Fin N;  x✝ : i ∈ univ
    --> ⊢ s i * (2 * inner ℝ (g i) (x + C x)) ^ 2 = 4 * (s i * (inner ℝ x (G i) * inner ℝ x (G i)))
    rw [inner_add_right, sy, ← inner_add_left, hg, real_inner_comm]; /-> ⊢ s i * (2 * inner ℝ x (G i)) ^ 2 = 4 * (s i * (inner ℝ x (G i) * inner ℝ x (G i))) -/ ring
  have e3 : ∑ i, u i * c i * (2 * inner ℝ (g i) (x + C x)) = 2 * inner ℝ (∑ j, c j • u j • g j) (x + C x) := by
    rw [sum_inner, mul_sum]; /-> ⊢ ∑ i, u i * c i * (2 * inner ℝ (g i) (x + C x)) = ∑ i, 2 * inner ℝ (c i • u i • g i) (x + C x) -/ exact sum_congr rfl fun _ _ => by simp only [real_inner_smul_left]; /-> x✝¹ : Fin N;  x✝ : x✝¹ ∈ univ  ⊢ u x✝¹ * c x✝¹ * (2 * inner ℝ (g x✝¹) (x + C x)) = 2 * (c x✝¹ * (u x✝¹ * inner ℝ (g x✝¹) (x + C x))) -/ ring
  have e4 : ∑ j, c j • G j = ∑ j, c j • u j • g j + (x + C x) := by simp [hx, smul_sub]
  simp only [e1]; rw [sum_add_distrib, e0, e2, e3, e4, real_inner_add_add_self, real_inner_add_add_self]
  --> ⊢ 4 * inner ℝ x (C x) + 2 * inner ℝ (∑ j, c j • u j • g j) (x + C x) ≤ inner ℝ (∑ j, c j • u j • g j) (∑ j, c j • u j • g j) + 2 * inner ℝ (∑ j, c j • u j • g j) (x + C x) + (inner ℝ x x + 2 * inner ℝ x (C x) + inner ℝ (C x) (C x))
  linarith [real_inner_self_nonneg (x := ∑ j, c j • u j • g j), real_inner_self_nonneg (x := x - C x), real_inner_sub_sub_self x (C x)]
/-- The zero-point energy of one azimuthal mode. -/
lemma rotor {v : An N → ℝ} {p : Fin N → An N → ℝ} (hv : ∀ i, Per i v (p i)) (m M : ℕ) (φ : Fin N → ℕ → ℝ) (K : Fin N → Fin N → ℝ)
    (hK : ∀ i j, K i j = ∑ k ∈ range M, φ i k * φ j k) (u s μ β : Fin N → ℝ) (hβ : ∀ i, β i = (m*u i - (m*u i)^2)/8)
    (h : ∀ i, 0 ≤ u i ∧ m * u i ≤ 0.5 ∧ 0 ≤ s i ∧ 0 ≤ μ i ∧ u i^2 ≤ μ i * s i) :
    TN fun θ => ∑ i, (μ i * p i θ^2 + ((1 - 1.5*(m*u i) + (m*u i)^2) * K i i/2 + β i * s i * K i i^2) * v θ^2
      + (∑ j ∈ univ.erase i, (cos (m*(θ i-θ j)) * K i j + (β i * s j + β j * s i) * K i j * K i j)) * (v θ^2/2)) := by
  obtain ⟨b, b1, b2⟩ := rpa (E := EuclideanSpace ℝ (Fin M)) (fun i => WithLp.toLp 2 fun k => φ i k) (fun i => m*u i) (fun i => s i/2)
    (fun i => mul_nonneg m.cast_nonneg (h i).1) (fun i => (h i).2.1) fun i => div_nonneg (h i).2.2.1 zero_le_two
  --> b : Fin N → Fin N → ℝ
  --> b1 : ∀ (i : Fin N), (1.5 * (↑m * u i) - (↑m * u i) ^ 2) * inner ℝ (WithLp.toLp 2 fun k => φ i ↑k) (WithLp.toLp 2 fun k => φ i ↑k) - (↑m * u i - (↑m * u i) ^ 2) / 2 * ∑ j, s j / 2 * inner ℝ (WithLp.toLp 2 fun k => φ i ↑k) (WithLp.toLp 2 fun k => φ j ↑k) ^ 2 ≤ ↑m * u i * b i i
  --> b2 : ∀ (c : Fin N → ℝ), ∑ i, (s i / 2 * (∑ j, b i j * c j) ^ 2 + ↑m * u i * c i * ∑ j, b i j * c j) ≤ ∑ i, ∑ j, c i * c j * inner ℝ (WithLp.toLp 2 fun k => φ i ↑k) (WithLp.toLp 2 fun k => φ j ↑k)
  have e i j : inner ℝ (WithLp.toLp 2 fun k : Fin M => φ i k) (WithLp.toLp 2 fun k : Fin M => φ j k) = K i j := by
    simp [PiLp.inner_apply, hK, sum_range, mul_comm]
  simp only [e] at b1 b2
  --> b1 : ∀ (i : Fin N), (1.5 * (↑m * u i) - (↑m * u i) ^ 2) * K i i - (↑m * u i - (↑m * u i) ^ 2) / 2 * ∑ x, s x / 2 * K i x ^ 2 ≤ ↑m * u i * b i i
  --> b2 : ∀ (c : Fin N → ℝ), … ≤ ∑ x, ∑ x_1, c x * c x_1 * K x x_1
  refine (TN.sum univ fun i _ => TN.sum univ fun j _ => ((per_sin m i j).mul ((hv i).mul (hv i))).tn (u i * b i j/2)).mono fun θ => ?_
  --> θ : An N
  --> ⊢ ∑ i, ∑ i_1, u i * b i i_1 / 2 * (↑m * (cos (↑m * (θ i - θ i_1)) - ea i i_1) * (v θ * v θ) + sin (↑m * (θ i - θ i_1)) * (p i θ * v θ + v θ * p i θ)) ≤ …
  have cs i : cos (m*θ i)^2 + sin (m*θ i)^2 = 1 := cos_sq_add_sin_sq _
  simp only [sum_erase_eq_sub (mem_univ _), sub_self, mul_zero, cos_zero]
  --> ⊢ … ≤ ∑ x, (μ x * p x θ ^ 2 + ((1 - 1.5 * (↑m * u x) + (↑m * u x) ^ 2) * K x x / 2 + β x * s x * K x x ^ 2) * v θ ^ 2 + (∑ j, (cos (↑m * (θ x - θ j)) * K x j + (β x * s j + β j * s x) * K x j * K x j) - (1 * K x x + (β x * s x + β x * s x) * K x x * K x x)) * (v θ ^ 2 / 2))
  simp only [mul_sub (m:ℝ) (θ _), cos_sub, sin_sub]
  --> ⊢ ∑ x, ∑ x_1, u x * b x x_1 / 2 * (↑m * (cos (↑m * θ x) * cos (↑m * θ x_1) + sin (↑m * θ x) * sin (↑m * θ x_1) - ea x x_1) * (v θ * v θ) + (sin (↑m * θ x) * cos (↑m * θ x_1) - cos (↑m * θ x) * sin (↑m * θ x_1)) * (p x θ * v θ + v θ * p x θ)) ≤ ∑ x, (… + (∑ x_1, ((cos (↑m * θ x) * cos (↑m * θ x_1) + sin (↑m * θ x) * sin (↑m * θ x_1)) * K x x_1 + (β x * s x_1 + β x_1 * s x) * K x x_1 * K x x_1) - …) * (v θ ^ 2 / 2))
  have bc := b2 fun i => cos (m*θ i)
  --> bc : ∑ i, (s i / 2 * (∑ j, b i j * cos (↑m * θ j)) ^ 2 + ↑m * u i * cos (↑m * θ i) * ∑ j, b i j * cos (↑m * θ j)) ≤ ∑ x, ∑ x_1, cos (↑m * θ x) * cos (↑m * θ x_1) * K x x_1
  have bs := b2 fun i => sin (m*θ i)
  --> bs : ∑ i, (s i / 2 * (∑ j, b i j * sin (↑m * θ j)) ^ 2 + ↑m * u i * sin (↑m * θ i) * ∑ j, b i j * sin (↑m * θ j)) ≤ ∑ x, ∑ x_1, sin (↑m * θ x) * sin (↑m * θ x_1) * K x x_1
  obtain ⟨C, hC⟩ : ∃ C : Fin N → ℝ, ∀ i, cos (m*θ i) = C i := ⟨_, fun _ => rfl⟩
  obtain ⟨S, hS⟩ : ∃ C : Fin N → ℝ, ∀ i, sin (m*θ i) = C i := ⟨_, fun _ => rfl⟩
  simp only [hC, hS] at cs bc bs ⊢
  --> cs : ∀ (i : Fin N), C i ^ 2 + S i ^ 2 = 1
  --> bc : ∑ x, (s x / 2 * (∑ x_1, b x x_1 * C x_1) ^ 2 + ↑m * u x * C x * ∑ x_1, b x x_1 * C x_1) ≤ ∑ x, ∑ x_1, C x * C x_1 * K x x_1
  --> bs : ∑ x, (s x / 2 * (∑ x_1, b x x_1 * S x_1) ^ 2 + ↑m * u x * S x * ∑ x_1, b x x_1 * S x_1) ≤ ∑ x, ∑ x_1, S x * S x_1 * K x x_1
  --> ⊢ ∑ x, ∑ x_1, u x * b x x_1 / 2 * (↑m * (C x * C x_1 + S x * S x_1 - ea x x_1) * (v θ * v θ) + (S x * C x_1 - C x * S x_1) * (p x θ * v θ + v θ * p x θ)) ≤ ∑ x, (… + (∑ x_1, ((C x * C x_1 + S x * S x_1) * K x x_1 + …) - …) * (v θ ^ 2 / 2))
  have sy : ∑ i, ∑ j, β i * s j * K i j^2 = ∑ i, ∑ j, β j * s i * K i j^2 := by
    rw [sum_comm]; refine sum_congr rfl fun i _ => sum_congr rfl fun j _ => ?_
    --> i : Fin N;  x✝¹ : i ∈ univ;  j : Fin N;  x✝ : j ∈ univ
    --> ⊢ β j * s i * K j i ^ 2 = β j * s i * K i j ^ 2
    rw [← e, ← e, real_inner_comm]
  have Q := mul_le_mul_of_nonneg_right (add_le_add (add_le_add bc bs) sy.le) (by positivity : 0 ≤ v θ^2/2)
  --> Q : (∑ x, (s x / 2 * (∑ x_1, b x x_1 * C x_1) ^ 2 + ↑m * u x * C x * ∑ x_1, b x x_1 * C x_1) + ∑ x, (s x / 2 * (∑ x_1, b x x_1 * S x_1) ^ 2 + ↑m * u x * S x * ∑ x_1, b x x_1 * S x_1) + ∑ i, ∑ j, β i * s j * K i j ^ 2) * (v θ ^ 2 / 2) ≤ (∑ x, ∑ x_1, C x * C x_1 * K x x_1 + ∑ x, ∑ x_1, S x * S x_1 * K x x_1 + ∑ i, ∑ j, β j * s i * K i j ^ 2) * (v θ ^ 2 / 2)
  rw [← sum_add_distrib, ← sum_add_distrib, ← sum_add_distrib, ← sum_add_distrib, sum_mul, sum_mul, ← sub_nonneg, ← sum_sub_distrib] at Q
  --> Q : 0 ≤ ∑ x, ((∑ x_1, C x * C x_1 * K x x_1 + ∑ x_1, S x * S x_1 * K x x_1 + ∑ j, β j * s x * K x j ^ 2) * (v θ ^ 2 / 2) - (… + … + … + ∑ j, β x * s j * K x j ^ 2) * (v θ ^ 2 / 2))
  rw [← sub_nonneg, ← sum_sub_distrib]
  --> ⊢ 0 ≤ ∑ x, (… + … - ∑ x_1, u x * b x x_1 / 2 * (↑m * (C x * C x_1 + S x * S x_1 - ea x x_1) * (v θ * v θ) + (S x * C x_1 - C x * S x_1) * (p x θ * v θ + v θ * p x θ)))
  refine Q.trans (sum_le_sum fun i _ => ?_)
  --> i : Fin N;  x✝ : i ∈ univ  ⊢ (long)
  obtain ⟨-, -, s0, m0, um⟩ := h i
  --> s0 : 0 ≤ s i;  m0 : 0 ≤ μ i;  um : u i ^ 2 ≤ μ i * s i  ⊢ (long)
  have q (y : ℝ) : 2 * u i * p i θ * y ≤ μ i * p i θ^2 + s i * y^2 := le_of_sq_le_sq (by
    --> y : ℝ  ⊢ (2 * u i * p i θ * y) ^ 2 ≤ (μ i * p i θ ^ 2 + s i * y ^ 2) ^ 2
    linarith only [mul_le_mul_of_nonneg_right um (sq_nonneg (p i θ*y)), sq_nonneg (μ i * p i θ^2 - s i * y^2)]) (by positivity)
  have e1 : ∑ j, u i * b i j/2 * (m*(C i*C j + S i*S j - ea i j) * (v θ*v θ) + (S i*C j - C i*S j) * (p i θ*v θ + v θ*p i θ)) =
      u i/2*(m*C i*v θ^2 + 2*S i*p i θ*v θ) * ∑ j, b i j*C j + u i/2*(m*S i*v θ^2 - 2*C i*p i θ*v θ) * ∑ j, b i j*S j - u i/2*m*v θ^2 * ∑ j, b i j * ea i j := by
    simp only [mul_sum, ← sum_add_distrib, ← sum_sub_distrib]; /-> ⊢ … = ∑ x, (… * (b i x * C x) + … * (b i x * S x) - u i / 2 * ↑m * v θ ^ 2 * (b i x * ea i x)) -/ exact sum_congr rfl fun _ _ => by ring
  have e2 : ∑ j, ((C i*C j + S i*S j) * K i j + (β i * s j + β j * s i) * K i j * K i j) =
      ∑ j, C i*C j*K i j + ∑ j, S i*S j*K i j + ∑ j, β i*s j*K i j^2 + ∑ j, β j*s i*K i j^2 := by
    simp only [← sum_add_distrib]; /-> ⊢ … = ∑ x, (C i * C x * K i x + S i * S x * K i x + β i * s x * K i x ^ 2 + β x * s i * K i x ^ 2) -/ exact sum_congr rfl fun _ _ => by ring
  have e3 : ∑ j, β i*s j*K i j^2 = 2*β i * ∑ j, s j/2 * K i j^2 := by rw [mul_sum]; /-> ⊢ ∑ j, β i * s j * K i j ^ 2 = ∑ i_1, 2 * β i * (s i_1 / 2 * K i i_1 ^ 2) -/ exact sum_congr rfl fun _ _ => by ring
  rw [e1, e2, e3, show ∑ j, b i j * ea i j = b i i by simp [ea, Pi.single_apply], hβ i]
  generalize ∑ j, b i j*C j = x; generalize ∑ j, b i j*S j = y
  --> x y : ℝ  ⊢ (long)
  linear_combination q ((S i*x - C i*y)*v θ/2) + v θ^2/2*b1 i + s i/4*v θ^2*(x^2+y^2)*cs i + s i/4*sq_nonneg ((C i*x+S i*y)*v θ)
lemma TN.avg {l : Fin 10 → Fin 3 → ℝ} (l0 : ∀ i k, 0 ≤ l i k) (l1 : ∀ i, ∑ k, l i k = 1) (A : Fin 10 → Fin 3 → An 10 → ℝ)
    (B : Fin 10 → Fin 10 → Fin 3 → Fin 3 → An 10 → ℝ) (c : An 10 → ℝ)
    (h : ∀ κ : Fin 10 → Fin 3, TN fun θ => ∑ i, (A i (κ i) θ + (∑ j ∈ univ.erase i, B i j (κ i) (κ j) θ) * c θ)) :
    TN fun θ => ∑ i, (∑ k, l i k * A i k θ + (∑ j ∈ univ.erase i, ∑ k, ∑ k', l i k * l j k' * B i j k k' θ) * c θ) := by
  have m0 {i j : Fin 10} (n : j ≠ i) (k k') : ∑ κ : Fin 10 → Fin 3, (∏ t, l t (κ t)) * ((if κ i = k then 1 else 0) * (if κ j = k' then 1 else 0)) = l i k * l j k' := by
    have := Fintype.prod_sum fun t x => l t x * ((if t = i then (if x = k then 1 else 0) else 1) * (if t = j then (if x = k' then 1 else 0) else 1))
    --> this : ∏ i_1, ∑ j_1, l i_1 j_1 * ((if i_1 = i then if j_1 = k then 1 else 0 else 1) * if i_1 = j then if j_1 = k' then 1 else 0 else 1) = ∑ x, ∏ i_1, l i_1 (x i_1) * ((if i_1 = i then if x i_1 = k then 1 else 0 else 1) * if i_1 = j then if x i_1 = k' then 1 else 0 else 1)
    simp only [prod_mul_distrib, Fintype.prod_ite_eq'] at this
    --> this : … = ∑ x, (∏ x_1, l x_1 (x x_1)) * ((if x i = k then 1 else 0) * if x j = k' then 1 else 0)
    rw [← this, prod_eq_mul i j n.symm (fun t _ h => by simp [h, l1]) (by simp) (by simp)]; /-> ⊢ (∑ j_1, l i j_1 * ((if i = i then if j_1 = k then 1 else 0 else 1) * if i = j then if j_1 = k' then 1 else 0 else 1)) * ∑ j_1, l j j_1 * ((if j = i then if j_1 = k then 1 else 0 else 1) * if j = j then if j_1 = k' then 1 else 0 else 1) = l i k * l j k' -/ simp [n, n.symm]
  have m2 {i j : Fin 10} (n : j ≠ i) (F : Fin 3 → Fin 3 → ℝ) : ∑ κ : Fin 10 → Fin 3, (∏ t, l t (κ t)) * F (κ i) (κ j) = ∑ k, ∑ k', l i k * l j k' * F k k' := by
    simp only [← m0 n, sum_mul]
    --> ⊢ … = ∑ x, ∑ x_1, ∑ i_1, (∏ t, l t (i_1 t)) * ((if i_1 i = x then 1 else 0) * if i_1 j = x_1 then 1 else 0) * F x x_1
    rw [← Fintype.sum_prod_type', sum_comm]; refine sum_congr rfl fun κ _ => ?_
    --> κ : Fin 10 → Fin 3;  x✝ : κ ∈ univ
    --> ⊢ (∏ t, l t (κ t)) * F (κ i) (κ j) = ∑ x, (∏ t, l t (κ t)) * ((if κ i = x.1 then 1 else 0) * if κ j = x.2 then 1 else 0) * F x.1 x.2
    rw [Fintype.sum_prod_type]; /-> ⊢ (∏ t, l t (κ t)) * F (κ i) (κ j) = ∑ x, ∑ y, (∏ t, l t (κ t)) * ((if κ i = (x, y).1 then 1 else 0) * if κ j = (x, y).2 then 1 else 0) * F (x, y).1 (x, y).2 -/ simp
  have m1 (i : Fin 10) (F : Fin 3 → ℝ) : ∑ κ : Fin 10 → Fin 3, (∏ t, l t (κ t)) * F (κ i) = ∑ k, l i k * F k := by
    obtain ⟨j, n⟩ := exists_ne i
    --> j : Fin 10;  n : j ≠ i
    rw [m2 n fun k _ => F k]; /-> ⊢ ∑ k, ∑ k', l i k * l j k' * F k = ∑ k, l i k * F k -/ simp only [← sum_mul, ← mul_sum, l1, mul_one]
  refine (TN.sum univ fun κ _ => (h κ).smul (prod_nonneg (s := univ) fun t _ => l0 t (κ t))).mono fun θ => le_of_eq ?_
  --> θ : An 10
  --> ⊢ ∑ i, (∏ i_1, l i_1 (i i_1)) * ∑ i_1, (A i_1 (i i_1) θ + (∑ j ∈ univ.erase i_1, B i_1 j (i i_1) (i j) θ) * c θ) = …
  simp only [mul_sum]; rw [sum_comm]; refine sum_congr rfl fun i _ => ?_
  --> i : Fin 10;  x✝ : i ∈ univ
  --> ⊢ ∑ x, (∏ i, l i (x i)) * (A i (x i) θ + (∑ j ∈ univ.erase i, B i j (x i) (x j) θ) * c θ) = ∑ k, l i k * A i k θ + …
  simp only [mul_add, sum_add_distrib, ← mul_assoc, ← sum_mul _ _ (c θ), mul_sum]
  --> ⊢ ∑ x, (∏ i, l i (x i)) * A i (x i) θ + (∑ i_1, ∑ i_2 ∈ univ.erase i, (∏ i, l i (i_1 i)) * B i i_2 (i_1 i) (i_1 i_2) θ) * c θ = …
  rw [m1 i fun k => A i k θ, sum_comm, sum_congr rfl fun j hj => m2 (ne_of_mem_erase (s := univ) hj) fun k k' => B i j k k' θ]
def rot (θ r z : ℝ) : Space := !₂[r * Real.cos θ, r * Real.sin θ, z]
lemma ex_rot (y : Space) : ∃ θ ρ ζ, 0 ≤ ρ ∧ y = rot θ ρ ζ := by
  refine ⟨Complex.arg ⟨y 0, y 1⟩, ‖(⟨y 0, y 1⟩ : ℂ)‖, y 2, norm_nonneg _, ?_⟩
  ext k; fin_cases k <;> simp [rot, Complex.norm_mul_cos_arg, Complex.norm_mul_sin_arg]
def orb (ρ ζ θ : An N) : Cfg N := fun i => rot (θ i) (ρ i) (ζ i)
lemma per_orb {ψ : Cfg N → ℝ} (h : Sm ψ) (ρ ζ : An N) (i : Fin N) : Per i (fun θ => ψ (orb ρ ζ θ))
    fun θ => ρ i * (Dv (ee i 1) ψ (orb ρ ζ θ) * cos (θ i) - Dv (ee i 0) ψ (orb ρ ζ θ) * sin (θ i)) := by
  have c : Continuous (orb ρ ζ) := by unfold orb rot; /-> ⊢ Continuous fun θ i => !₂[ρ i * cos (θ i), ρ i * sin (θ i), ζ i] -/ fun_prop
  have c0 := (h.dv (ee i 0)).continuous
  --> c0 : Continuous (Dv (ee i 0) ψ)
  have c1 := (h.dv (ee i 1)).continuous
  --> c1 : Continuous (Dv (ee i 1) ψ)
  refine ⟨h.continuous.comp c, by fun_prop, fun θ t => ?_, fun θ => congrArg ψ (funext fun j => ?_)⟩
  --> θ : An N;  t : ℝ
  --> ⊢ HasDerivAt (fun t => ψ (orb ρ ζ (θ + t • ea i))) (ρ i * (Dv (ee i 1) ψ (orb ρ ζ (θ + t • ea i)) * cos ((θ + t • ea i) i) - Dv (ee i 0) ψ (orb ρ ζ (θ + t • ea i)) * sin ((θ + t • ea i) i))) t
  · have d : HasDerivAt (fun t : ℝ => orb ρ ζ (θ + t•ea i)) (ρ i • (cos (θ i+t) • ee i 1 - sin (θ i+t) • ee i 0)) t := hasDerivAt_pi.2 fun j => by
      --> j : Fin N
      --> ⊢ HasDerivAt (fun x => orb ρ ζ (θ + x • ea i) j) ((ρ i • (cos (θ i + t) • ee i 1 - sin (θ i + t) • ee i 0)) j) t
      by_cases e : j = i
      --> e : j = i
      · have a := (hasDerivAt_id' t).const_add (θ i)
        --> a : HasDerivAt (fun x => θ i + x) 1 t
        have b := (((a.sin.smul_const (e3 1)).fun_add (a.cos.smul_const (e3 0))).fun_const_smul (ρ i)).add_const (ζ i • e3 2)
        --> b : HasDerivAt (fun x => ρ i • (sin (θ i + x) • e3 1 + cos (θ i + x) • e3 0) + ζ i • e3 2) (ρ i • ((cos (θ i + t) * 1) • e3 1 + (-sin (θ i + t) * 1) • e3 0)) t
        refine (b.congr_deriv (by simp [e, ee, sub_eq_add_neg])).congr_of_eventuallyEq (.of_forall fun t => ?_)
        --> a : HasDerivAt (fun x => θ i + x) 1 t✝
        --> b : HasDerivAt … (ρ i • ((cos (θ i + t✝) * 1) • e3 1 + (-sin (θ i + t✝) * 1) • e3 0)) t✝
        --> ⊢ (fun x => orb ρ ζ (θ + x • ea i) j) t = (fun x => ρ i • (sin (θ i + x) • e3 1 + cos (θ i + x) • e3 0) + ζ i • e3 2) t
        ext k; /-> k : Fin 3  ⊢ ((fun x => orb ρ ζ (θ + x • ea i) j) t).ofLp k = (… t).ofLp k -/ fin_cases k <;> simp [orb, rot, e, ea, e3]
      --> e : ¬j = i
      · simpa [orb, ea, ee, e] using hasDerivAt_const t (rot (θ j) (ρ j) (ζ j))
    exact ((h.df _).hasFDerivAt.comp_hasDerivAt t d).congr_deriv (by simp [Dv, ea, mul_comm])
  --> θ : An N;  j : Fin N  ⊢ orb ρ ζ (θ + (2 * π) • ea i) j = orb ρ ζ θ j
  · by_cases e : j = i <;> simp [orb, rot, ea, e]
def Rz (θ : ℝ) (y : Space) : Space := !₂[y 0 * cos θ - y 1 * sin θ, y 0 * sin θ + y 1 * cos θ, y 2]
lemma Rz_mp (θ : ℝ) : MeasurePreserving (Rz θ) := by
  let L : Space →ₗᵢ[ℝ] Space := ⟨⟨⟨Rz θ, fun x y => by ext k; fin_cases k <;> simp [Rz] <;> ring⟩, fun c x => by ext k; fin_cases k <;> simp [Rz] <;> ring⟩, fun x => by
    --> x : Space  ⊢ ‖{ toFun := Rz θ, map_add' := ⋯, map_smul' := ⋯ } x‖ = ‖x‖
    rw [← sq_eq_sq₀ (norm_nonneg _) (norm_nonneg _), nsq, nsq]; simp [Fin.sum_univ_three, Rz]; /-> ⊢ (x.ofLp 0 * cos θ - x.ofLp 1 * sin θ) ^ 2 + (x.ofLp 0 * sin θ + x.ofLp 1 * cos θ) ^ 2 = x.ofLp 0 ^ 2 + x.ofLp 1 ^ 2 -/ linear_combination (x 0^2+x 1^2) * cos_sq_add_sin_sq θ⟩
  exact (L.toLinearIsometryEquiv rfl).measurePreserving
lemma orbit {f : Cfg N → ℝ} {P : Cfg N → Prop} (hP : ∀ᵐ x, P x)
    (h : ∀ ρ ζ : An N, (∀ i, 0 ≤ ρ i) → ∃ D, TN D ∧ ∀ θ, P (orb ρ ζ θ) → D θ ≤ f (orb ρ ζ θ)) : NW f := by
  intro g gi fg
  --> g : Cfg N → ℝ;  gi : Integrable g volume;  fg : ∀ᵐ (x : Cfg N), f x ≤ g x  ⊢ 0 ≤ ∫ (x : Cfg N), g x
  let R (θ : An N) (x : Cfg N) : Cfg N := fun i => Rz (θ i) (x i)
  have c : Continuous (Function.uncurry R) := by unfold Function.uncurry R Rz; /-> ⊢ Continuous fun a i => !₂[(a.2 i).ofLp 0 * cos (a.1 i) - (a.2 i).ofLp 1 * sin (a.1 i), (a.2 i).ofLp 0 * sin (a.1 i) + (a.2 i).ofLp 1 * cos (a.1 i), (a.2 i).ofLp 2] -/ fun_prop
  have mp : MeasurePreserving (fun p : Cfg N × An N => (p.2, R p.2 p.1)) (volume.prod (μT N)) ((μT N).prod volume) :=
    ((MeasurePreserving.id (μT N)).skew_product c.measurable (.of_forall fun θ => (volume_preserving_pi fun i => Rz_mp (θ i)).map_eq)).comp Measure.measurePreserving_swap
  have I := mp.integrable_comp_of_integrable (gi.comp_snd (μT N))
  --> I : Integrable ((fun x => g x.2) ∘ fun p => (p.2, R p.2 p.1)) (volume.prod (μT N))
  have E := integral_map mp.aemeasurable (f := fun p => g p.2) (by rw [mp.map_eq]; /-> ⊢ AEStronglyMeasurable (fun p => g p.2) ((μT N).prod volume) -/ exact (gi.comp_snd _).1)
  --> E : ∫ (y : An N × Cfg N), g y.2 ∂Measure.map (fun p => (p.2, R p.2 p.1)) (volume.prod (μT N)) = ∫ (x : Cfg N × An N), g (x.2, R x.2 x.1).2 ∂volume.prod (μT N)
  rw [mp.map_eq, integral_fun_snd] at E
  --> E : (μT N).real Set.univ • ∫ (y : Cfg N), g y = ∫ (x : Cfg N × An N), g (x.2, R x.2 x.1).2 ∂volume.prod (μT N)
  have A := Measure.ae_ae_of_ae_prod ((Measure.quasiMeasurePreserving_snd.comp mp.quasiMeasurePreserving).ae (hP.and fg))
  --> A : ∀ᵐ (x : Cfg N), ∀ᵐ (y : An N) ∂μT N, P ((Prod.snd ∘ fun p => (p.2, R p.2 p.1)) (x, y)) ∧ f ((Prod.snd ∘ fun p => (p.2, R p.2 p.1)) (x, y)) ≤ g ((Prod.snd ∘ fun p => (p.2, R p.2 p.1)) (x, y))
  refine nonneg_of_mul_nonneg_right (le_of_le_of_eq ?_ (E.trans (integral_prod _ I)).symm) (by
    --> ⊢ 0 < (μT N).real Set.univ
    rw [μT, Measure.real, Measure.pi_univ]; simp [pi_pos.le]; /-> ⊢ 0 < (2 * π) ^ N -/ positivity)
  --> ⊢ 0 ≤ ∫ (x : Cfg N), ∫ (y : An N), g ((x, y).2, R (x, y).2 (x, y).1).2 ∂μT N
  refine integral_nonneg_of_ae ?_
  --> ⊢ 0 ≤ᵐ[volume] fun x => ∫ (y : An N), g ((x, y).2, R (x, y).2 (x, y).1).2 ∂μT N
  filter_upwards [A, I.prod_right_ae] with x a b
  --> x : Cfg N
  --> a : ∀ᵐ (y : An N) ∂μT N, P ((Prod.snd ∘ fun p => (p.2, R p.2 p.1)) (x, y)) ∧ f ((Prod.snd ∘ fun p => (p.2, R p.2 p.1)) (x, y)) ≤ g ((Prod.snd ∘ fun p => (p.2, R p.2 p.1)) (x, y))
  --> b : Integrable (fun y => ((fun x => g x.2) ∘ fun p => (p.2, R p.2 p.1)) (x, y)) (μT N)
  --> ⊢ 0 x ≤ ∫ (y : An N), g (R y x) ∂μT N
  choose θ0 ρ ζ r0 e using fun i => ex_rot (x i)
  --> θ0 ρ ζ : Fin N → ℝ;  r0 : ∀ (i : Fin N), 0 ≤ ρ i;  e : ∀ (i : Fin N), x i = rot (θ0 i) (ρ i) (ζ i)
  obtain ⟨D, ⟨q, q1, q2, q3⟩, k⟩ := h ρ ζ r0
  --> D : An N → ℝ;  k : ∀ (θ : An N), P (orb ρ ζ θ) → D θ ≤ f (orb ρ ζ θ);  q : An N → ℝ
  --> q1 : Continuous q;  q2 : ∀ (θ : An N), q θ ≤ D θ
  --> q3 : ∀ (θ0 : An N), 0 ≤ ∫ (θ : An N), q (θ + θ0) ∂μT N
  refine (q3 θ0).trans (integral_mono_ae (intT (by fun_prop)) b (a.mono fun θ a => ?_))
  --> θ : An N;  a : P (… (x, θ)) ∧ f (… (x, θ)) ≤ g (… (x, θ))
  --> ⊢ (fun θ => q (θ + θ0)) θ ≤ (fun y => g (R y x)) θ
  have : R θ x = orb ρ ζ (θ+θ0) := by ext i k; /-> i : Fin N;  k : Fin 3  ⊢ (R θ x i).ofLp k = (orb ρ ζ (θ + θ0) i).ofLp k -/ fin_cases k <;> simp [R, Rz, orb, e i, rot, cos_add, sin_add] <;> ring
  simp only [Function.comp, this] at a ⊢
  --> a : P (orb ρ ζ (θ + θ0)) ∧ f (orb ρ ζ (θ + θ0)) ≤ g (orb ρ ζ (θ + θ0))
  --> ⊢ q (θ + θ0) ≤ g (orb ρ ζ (θ + θ0))
  exact (q2 _).trans ((k _ a.1).trans a.2)
end rotor
end QB
end
noncomputable section
open MeasureTheory Finset Filter Topology Numerics
namespace QB
section vari
variable {E : Type*} [NormedAddCommGroup E] [InnerProductSpace ℝ E] {ι κ : Type*} [Fintype ι] [Fintype κ]
structure Pb (l : ι → ℝ) : Prop where
  nn : ∀ i, 0 ≤ l i
  one : ∑ i, l i = 1
variable {l : ι → ℝ} {l' : κ → ℝ}
lemma Pb.const (h : Pb l) (c : ℝ) : ∑ i, l i * c = c := by rw [← sum_mul, h.one, one_mul]
lemma Pb.mono (h : Pb l) {u v : ι → ℝ} (a : ∀ i, u i ≤ v i) : ∑ i, l i * u i ≤ ∑ i, l i * v i :=
  sum_le_sum fun i _ => mul_le_mul_of_nonneg_left (a i) (h.nn i)
lemma Pb.le (h : Pb l) {u : ι → ℝ} {c} (a : ∀ i, u i ≤ c) : ∑ i, l i * u i ≤ c := (h.mono a).trans (h.const c).le
lemma Pb.ge (h : Pb l) {u : ι → ℝ} {c} (a : ∀ i, c ≤ u i) : c ≤ ∑ i, l i * u i := (h.const c).ge.trans (h.mono a)
lemma Pb.norm (h : Pb l) (u : ι → E) : ‖∑ i, l i • u i‖ ≤ ∑ i, l i * ‖u i‖ :=
  (norm_sum_le _ _).trans (by simp [norm_smul, abs_of_nonneg (h.nn _)])
lemma Pb.prod (h : Pb l) (h' : Pb l') : Pb fun k : ι × κ => l k.1 * l' k.2 :=
  ⟨fun k => mul_nonneg (h.nn _) (h'.nn _), by simp [Fintype.sum_prod_type, ← mul_sum, h.one, h'.one]⟩
lemma Pb.cen (h : Pb l) (u : ι → E) (c : E) : ∑ i, l i * inner ℝ (u i - ∑ j, l j • u j) c = 0 := by
  simp only [inner_sub_left, mul_sub, sum_sub_distrib, h.const]
  --> ⊢ ∑ x, l x * inner ℝ (u x) c - inner ℝ (∑ j, l j • u j) c = 0
  simp [sum_inner, real_inner_smul_left]
lemma Pb.cs (h : Pb l) (u v : ι → ℝ) : ∑ i, l i * (u i * v i) ≤ √((∑ i, l i * u i ^ 2) * ∑ i, l i * v i ^ 2) :=
  Real.le_sqrt_of_sq_le (sum_sq_le_sum_mul_sum_of_sq_le_mul _ (fun i _ => mul_nonneg (h.nn i) (sq_nonneg _))
    (fun i _ => mul_nonneg (h.nn i) (sq_nonneg _)) fun i _ => le_of_eq (by ring))
def vari (l : ι → ℝ) (u : ι → E) : ℝ := ∑ i, l i * ‖u i - ∑ j, l j • u j‖ ^ 2
lemma Pb.vnn (h : Pb l) (u : ι → E) : 0 ≤ vari l u := h.ge fun _ => sq_nonneg _
lemma Pb.veq (h : Pb l) (u : ι → E) (c : E) : ∑ i, l i * ‖u i - c‖ ^ 2 = vari l u + ‖(∑ j, l j • u j) - c‖ ^ 2 := by
  have a := h.cen u ((∑ j, l j • u j) - c)
  --> a : ∑ i, l i * inner ℝ (u i - ∑ j, l j • u j) (∑ j, l j • u j - c) = 0
  unfold vari
  --> ⊢ ∑ i, l i * ‖u i - c‖ ^ 2 = ∑ i, l i * ‖u i - ∑ j, l j • u j‖ ^ 2 + ‖∑ j, l j • u j - c‖ ^ 2
  generalize ∑ j, l j • u j = m at *
  --> m : E;  a : ∑ i, l i * inner ℝ (u i - m) (m - c) = 0
  --> ⊢ ∑ i, l i * ‖u i - c‖ ^ 2 = ∑ i, l i * ‖u i - m‖ ^ 2 + ‖m - c‖ ^ 2
  have this (i) : l i * ‖u i - c‖ ^ 2 = l i * ‖u i - m‖ ^ 2 + 2 * (l i * inner ℝ (u i - m) (m - c)) + l i * ‖m - c‖ ^ 2 := by
    rw [← sub_add_sub_cancel (u i) m c, norm_add_sq_real]; /-> ⊢ l i * (‖u i - m‖ ^ 2 + 2 * inner ℝ (u i - m) (m - c) + ‖m - c‖ ^ 2) = … -/ ring
  simp only [this, sum_add_distrib, ← mul_sum, a, h.const]; /-> ⊢ ∑ x, l x * ‖u x - m‖ ^ 2 + 2 * 0 + ‖m - c‖ ^ 2 = ∑ x, l x * ‖u x - m‖ ^ 2 + ‖m - c‖ ^ 2 -/ ring
lemma Pb.sq (h : Pb l) (u : ι → ℝ) : (∑ i, l i * u i) ^ 2 ≤ ∑ i, l i * u i ^ 2 := by
  have := h.veq u 0; simp at this; /-> this : ∑ x, l x * u x ^ 2 = vari l u + (∑ x, l x * u x) ^ 2 -/ linarith [h.vnn u]
lemma Pb.vle (h : Pb l) {u : ι → E} {c : E} {v} (a : ∀ i, ‖u i - c‖ ^ 2 ≤ v) : vari l u ≤ v := by
  linarith [h.le a, h.veq u c, sq_nonneg ‖(∑ j, l j • u j) - c‖]
lemma Pb.pm (h : Pb l) (h' : Pb l') (u : ι → E) (v : κ → E) :
    ∑ k : ι × κ, (l k.1 * l' k.2) • (u k.1 - v k.2) = ∑ i, l i • u i - ∑ j, l' j • v j := by
  simp only [smul_sub, sum_sub_distrib]
  --> ⊢ ∑ x, (l x.1 * l' x.2) • u x.1 - ∑ x, (l x.1 * l' x.2) • v x.2 = ∑ i, l i • u i - ∑ j, l' j • v j
  rw [Fintype.sum_prod_type, Fintype.sum_prod_type_right]
  --> ⊢ ∑ x, ∑ y, (l (x, y).1 * l' (x, y).2) • u (x, y).1 - ∑ y, ∑ x, (l (x, y).1 * l' (x, y).2) • v (x, y).2 = ∑ i, l i • u i - ∑ j, l' j • v j
  simp [← sum_smul, ← mul_sum, ← sum_mul, h.one, h'.one]
lemma Pb.pv (h : Pb l) (h' : Pb l') (u : ι → E) (v : κ → E) :
    vari (fun k : ι × κ => l k.1 * l' k.2) (fun k => u k.1 - v k.2) = vari l u + vari l' v := by
  rw [vari, h.pm h', Fintype.sum_prod_type]
  --> ⊢ ∑ x, ∑ y, l (x, y).1 * l' (x, y).2 * ‖u (x, y).1 - v (x, y).2 - (∑ i, l i • u i - ∑ j, l' j • v j)‖ ^ 2 = vari l u + vari l' v
  have this (i j) : ‖u i - v j - (∑ i, l i • u i - ∑ j, l' j • v j)‖ = ‖v j - (∑ j, l' j • v j + (u i - ∑ i, l i • u i))‖ := by
    rw [← norm_neg]; congr 1; /-> ⊢ -(u i - v j - (∑ i, l i • u i - ∑ j, l' j • v j)) = v j - (∑ j, l' j • v j + (u i - ∑ i, l i • u i)) -/ abel
  simp only [this, mul_assoc, ← mul_sum, h'.veq, mul_add, sum_add_distrib, h.const, sub_add_cancel_left, norm_neg]
  --> ⊢ vari l' v + ∑ x, l x * ‖u x - ∑ i, l i • u i‖ ^ 2 = vari l u + vari l' v
  exact add_comm _ _
lemma Pb.v3 {l : Fin 3 → ℝ} (h : Pb l) {u : Fin 3 → E} {s} (a : ∀ i j, ‖u i - u j‖ ≤ s) : vari l u ≤ s ^ 2 / 3 := by
  have b : ∑ j, l j * ∑ i, l i * ‖u i - u j‖ ^ 2 = vari l u + vari l u := by
    simp only [h.veq, mul_add, sum_add_distrib, h.const]; /-> ⊢ vari l u + ∑ x, l x * ‖∑ j, l j • u j - u x‖ ^ 2 = vari l u + vari l u -/ simp only [vari, norm_sub_rev]
  have c (i j) : l j * (l i * ‖u i - u j‖ ^ 2) ≤ l j * (l i * s ^ 2) := by
    have := h.nn i; have := h.nn j; have := a i j; /-> this✝¹ : 0 ≤ l i;  this✝ : 0 ≤ l j;  this : ‖u i - u j‖ ≤ s -/ gcongr
  have o := h.one
  --> o : ∑ i, l i = 1
  simp only [Fin.sum_univ_three, sub_self, norm_zero] at b o
  --> b : l 0 * (l 0 * 0 ^ 2 + l 1 * ‖u 1 - u 0‖ ^ 2 + l 2 * ‖u 2 - u 0‖ ^ 2) + l 1 * (l 0 * ‖u 0 - u 1‖ ^ 2 + l 1 * 0 ^ 2 + l 2 * ‖u 2 - u 1‖ ^ 2) + l 2 * (l 0 * ‖u 0 - u 2‖ ^ 2 + l 1 * ‖u 1 - u 2‖ ^ 2 + l 2 * 0 ^ 2) = vari l u + vari l u
  --> o : l 0 + l 1 + l 2 = 1
  have d : l 0 * l 1 + l 0 * l 2 + l 1 * l 2 ≤ 1 / 3 := by nlinarith only [o, sq_nonneg (l 0 - l 1), sq_nonneg (l 0 - l 2), sq_nonneg (l 1 - l 2)]
  linarith [c 0 1, c 1 0, c 0 2, c 2 0, c 1 2, c 2 1, mul_le_mul_of_nonneg_left d (sq_nonneg s)]
lemma Pb.near (h : Pb l) {u : ι → E} {c : E} {s} (a : ∀ i, ‖u i - c‖ ≤ s) : ‖∑ i, l i • u i - c‖ ≤ s := by
  simpa [smul_sub, ← sum_smul, h.one] using (h.norm fun i => u i - c).trans (h.le a)
end vari

def PW (S : ℝ) (D a : Space) : ℝ := S / ‖a‖ - dk D a
lemma r2_real {d t e y : ℝ} (hd : 0 < d) (ht : 0 < t) (he : (t - d) ^ 2 ≤ e) (h1 : 1 / d ≤ y) (h2 : 1 / t ≤ y) :
    t ^ 2 * (1 / t ^ 3 - 1 / d ^ 3) ^ 2 + (1 / t ^ 3 - 1 / d ^ 3) * (3 * ((t ^ 2 - d ^ 2 - e) / 2) / d ^ 5) * (t ^ 2 + d ^ 2 - e)
      + (3 * ((t ^ 2 - d ^ 2 - e) / 2) / d ^ 5) ^ 2 * d ^ 2 ≤ (e * ((1 / d) ^ 2 * y * (2 / d + y))) ^ 2 := by
  obtain ⟨h, h0, rfl⟩ := exists_nonneg_add_of_le he
  --> h : ℝ;  h0 : 0 ≤ h;  he : (t - d) ^ 2 ≤ (t - d) ^ 2 + h
  --> ⊢ t ^ 2 * (1 / t ^ 3 - 1 / d ^ 3) ^ 2 + (1 / t ^ 3 - 1 / d ^ 3) * (3 * ((t ^ 2 - d ^ 2 - ((t - d) ^ 2 + h)) / 2) / d ^ 5) * (t ^ 2 + d ^ 2 - ((t - d) ^ 2 + h)) + (3 * ((t ^ 2 - d ^ 2 - ((t - d) ^ 2 + h)) / 2) / d ^ 5) ^ 2 * d ^ 2 ≤ (((t - d) ^ 2 + h) * ((1 / d) ^ 2 * y * (2 / d + y))) ^ 2
  rcases le_total d t with c | c
  --> c : d ≤ t
  · refine le_trans ?_ (show (((t - d) ^ 2 + h) * ((1 / d) ^ 2 * (1 / d) * (2 / d + 1 / d))) ^ 2 ≤ _ by
      have : 0 ≤ y := le_trans (by positivity) h1
      gcongr)
    --> ⊢ … ≤ (((t - d) ^ 2 + h) * ((1 / d) ^ 2 * (1 / d) * (2 / d + 1 / d))) ^ 2
    obtain ⟨k, k0, rfl⟩ := exists_nonneg_add_of_le c
    --> k : ℝ;  k0 : 0 ≤ k;  ht : 0 < d + k;  h2 : 1 / (d + k) ≤ y
    --> he : (d + k - d) ^ 2 ≤ (d + k - d) ^ 2 + h;  c : d ≤ d + k
    --> ⊢ (d + k) ^ 2 * (1 / (d + k) ^ 3 - 1 / d ^ 3) ^ 2 + (1 / (d + k) ^ 3 - 1 / d ^ 3) * (3 * (((d + k) ^ 2 - d ^ 2 - ((d + k - d) ^ 2 + h)) / 2) / d ^ 5) * ((d + k) ^ 2 + d ^ 2 - ((d + k - d) ^ 2 + h)) + (3 * (((d + k) ^ 2 - d ^ 2 - ((d + k - d) ^ 2 + h)) / 2) / d ^ 5) ^ 2 * d ^ 2 ≤ (((d + k - d) ^ 2 + h) * …) ^ 2
    rw [← sub_nonneg]
    --> ⊢ 0 ≤ … - ((d + k) ^ 2 * (1 / (d + k) ^ 3 - 1 / d ^ 3) ^ 2 + (1 / (d + k) ^ 3 - 1 / d ^ 3) * (3 * (((d + k) ^ 2 - d ^ 2 - ((d + k - d) ^ 2 + h)) / 2) / d ^ 5) * ((d + k) ^ 2 + d ^ 2 - ((d + k - d) ^ 2 + h)) + (3 * (((d + k) ^ 2 - d ^ 2 - ((d + k - d) ^ 2 + h)) / 2) / d ^ 5) ^ 2 * d ^ 2)
    refine le_of_le_of_eq (show 0 ≤ (27*d^4*h^2 + 72*d^4*h*k^2 + 126*d^3*h^2*k + 312*d^3*h*k^3 + 96*d^3*k^5 + 198*d^2*h^2*k^2 + 468*d^2*h*k^4 + 200*d^2*k^6 + 132*d*h^2*k^3 + 300*d*h*k^5 + 144*d*k^7 + 33*h^2*k^4 + 72*h*k^6 + 36*k^8)/(4*d^8*(d + k)^4) by positivity) ?_
    --> ⊢ (27 * d ^ 4 * h ^ 2 + 72 * d ^ 4 * h * k ^ 2 + 126 * d ^ 3 * h ^ 2 * k + 312 * d ^ 3 * h * k ^ 3 + 96 * d ^ 3 * k ^ 5 + 198 * d ^ 2 * h ^ 2 * k ^ 2 + 468 * d ^ 2 * h * k ^ 4 + 200 * d ^ 2 * k ^ 6 + 132 * d * h ^ 2 * k ^ 3 + 300 * d * h * k ^ 5 + 144 * d * k ^ 7 + 33 * h ^ 2 * k ^ 4 + 72 * h * k ^ 6 + 36 * k ^ 8) / (4 * d ^ 8 * (d + k) ^ 4) = …
    field_simp; ring
  --> c : t ≤ d
  · refine le_trans ?_ (show (((t - d) ^ 2 + h) * ((1 / d) ^ 2 * (1 / t) * (2 / d + 1 / t))) ^ 2 ≤ _ by
      have : 0 ≤ y := le_trans (by positivity) h1
      gcongr)
    --> ⊢ … ≤ (((t - d) ^ 2 + h) * ((1 / d) ^ 2 * (1 / t) * (2 / d + 1 / t))) ^ 2
    obtain ⟨k, k0, rfl⟩ := exists_nonneg_add_of_le c
    --> k : ℝ;  k0 : 0 ≤ k;  hd : 0 < t + k;  h1 : 1 / (t + k) ≤ y
    --> he : (t - (t + k)) ^ 2 ≤ (t - (t + k)) ^ 2 + h;  c : t ≤ t + k
    --> ⊢ t ^ 2 * (1 / t ^ 3 - 1 / (t + k) ^ 3) ^ 2 + (1 / t ^ 3 - 1 / (t + k) ^ 3) * (3 * ((t ^ 2 - (t + k) ^ 2 - ((t - (t + k)) ^ 2 + h)) / 2) / (t + k) ^ 5) * (t ^ 2 + (t + k) ^ 2 - ((t - (t + k)) ^ 2 + h)) + (3 * ((t ^ 2 - (t + k) ^ 2 - ((t - (t + k)) ^ 2 + h)) / 2) / (t + k) ^ 5) ^ 2 * (t + k) ^ 2 ≤ (((t - (t + k)) ^ 2 + h) * ((1 / (t + k)) ^ 2 * (1 / t) * (2 / (t + k) + 1 / t))) ^ 2
    rw [← sub_nonneg]
    --> ⊢ 0 ≤ … - (t ^ 2 * (1 / t ^ 3 - 1 / (t + k) ^ 3) ^ 2 + (1 / t ^ 3 - 1 / (t + k) ^ 3) * (3 * ((t ^ 2 - (t + k) ^ 2 - ((t - (t + k)) ^ 2 + h)) / 2) / (t + k) ^ 5) * (t ^ 2 + (t + k) ^ 2 - ((t - (t + k)) ^ 2 + h)) + (3 * ((t ^ 2 - (t + k) ^ 2 - ((t - (t + k)) ^ 2 + h)) / 2) / (t + k) ^ 5) ^ 2 * (t + k) ^ 2)
    refine le_of_le_of_eq (show 0 ≤ h*(2*k + 3*t)*(2*h*k^3 + 10*h*k^2*t + 20*h*k*t^2 + 9*h*t^3 + 4*k^5 + 20*k^4*t + 40*k^3*t^2 + 24*k^2*t^3)/(4*t^4*(t + k)^8) by positivity) ?_
    --> ⊢ h * (2 * k + 3 * t) * (2 * h * k ^ 3 + 10 * h * k ^ 2 * t + 20 * h * k * t ^ 2 + 9 * h * t ^ 3 + 4 * k ^ 5 + 20 * k ^ 4 * t + 40 * k ^ 3 * t ^ 2 + 24 * k ^ 2 * t ^ 3) / (4 * t ^ 4 * (t + k) ^ 8) = …
    field_simp; /-> ⊢ h * 2 ^ 2 * (2 * k + 3 * t) * (h * (k * (k * (2 * k + t * 10) + t ^ 2 * 20) + t ^ 3 * 9) + k ^ 5 * 4 + k ^ 4 * t * 20 + k ^ 3 * t ^ 2 * 40 + k ^ 2 * t ^ 3 * 24) = 4 * (2 ^ 2 * (t + k) ^ 2 * ((t - (t + k)) ^ 2 + h) ^ 2 * (2 * t + (t + k)) ^ 2 - (2 * ((t + k) ^ 3 - t ^ 3) * (2 * (t + k) ^ 2 * ((t + k) ^ 3 - t ^ 3) + 3 * t * … * …) + 3 ^ 2 * t ^ 4 * … ^ 2)) -/ ring
lemma pw_pt {a b : Space} {y S : ℝ} (ha : 0 < ‖a‖) (hb : 0 < ‖b‖) (h1 : 1 / ‖a‖ ≤ y) (h2 : 1 / ‖b‖ ≤ y) (hS : 0 ≤ S) (S' : ℝ) (D D' : Space) :
    PW S' D' b ≤ PW S D a + (1 / ‖a‖) * (S' - S) + (-1 / ‖a‖ ^ 3) * inner ℝ (D' - D) a + (3 * inner ℝ D a / ‖a‖ ^ 5 - S / ‖a‖ ^ 3) * inner ℝ (b - a) a
      + (-1 / ‖a‖ ^ 3) * inner ℝ (b - a) D + (y / ‖a‖) * (‖b - a‖ * ‖S' - S‖) + (y / ‖a‖ * (1 / ‖a‖ + y)) * (‖b - a‖ * ‖D' - D‖)
      + ((1 / ‖a‖) ^ 2 * y * (S + ‖D‖ * (2 / ‖a‖ + y))) * ‖b - a‖ ^ 2 := by
  have y0 : 0 ≤ y := le_trans (by positivity) h1
  have i1 : inner ℝ b a = (‖b‖ ^ 2 + ‖a‖ ^ 2 - ‖b - a‖ ^ 2) / 2 := by rw [norm_sub_sq_real]; /-> ⊢ inner ℝ b a = (‖b‖ ^ 2 + ‖a‖ ^ 2 - (‖b‖ ^ 2 - 2 * inner ℝ b a + ‖a‖ ^ 2)) / 2 -/ ring
  have i2 : inner ℝ (b - a) a = (‖b‖ ^ 2 - ‖a‖ ^ 2 - ‖b - a‖ ^ 2) / 2 := by rw [inner_sub_left, i1, real_inner_self_eq_norm_sq]; /-> ⊢ (‖b‖ ^ 2 + ‖a‖ ^ 2 - ‖b - a‖ ^ 2) / 2 - ‖a‖ ^ 2 = (‖b‖ ^ 2 - ‖a‖ ^ 2 - ‖b - a‖ ^ 2) / 2 -/ ring
  have t1 := abs_norm_sub_norm_le b a
  --> t1 : |‖b‖ - ‖a‖| ≤ ‖b - a‖
  have t2 : (‖b‖ - ‖a‖) ^ 2 ≤ ‖b - a‖ ^ 2 := sq_le_sq.2 (by simpa using t1)
  have t3 := sub_nonneg.2 t2
  --> t3 : 0 ≤ ‖b - a‖ ^ 2 - (‖b‖ - ‖a‖) ^ 2
  have r0 : |1 / ‖b‖ - 1 / ‖a‖| ≤ ‖b - a‖ * (y / ‖a‖) := by
    rw [show 1 / ‖b‖ - 1 / ‖a‖ = -(‖b‖ - ‖a‖) * (1 / ‖b‖ / ‖a‖) by field_simp; ring, abs_mul, abs_neg, abs_of_pos (a := 1 / ‖b‖ / ‖a‖) (by positivity)]
    --> ⊢ |‖b‖ - ‖a‖| * (1 / ‖b‖ / ‖a‖) ≤ ‖b - a‖ * (y / ‖a‖)
    gcongr
  have r1 : 1 / ‖b‖ - 1 / ‖a‖ + inner ℝ (b - a) a / ‖a‖ ^ 3 ≤ ‖b - a‖ ^ 2 / ‖a‖ ^ 2 * y := by
    refine le_trans ?_ (mul_le_mul_of_nonneg_left h2 (by positivity))
    --> ⊢ 1 / ‖b‖ - 1 / ‖a‖ + inner ℝ (b - a) a / ‖a‖ ^ 3 ≤ ‖b - a‖ ^ 2 / ‖a‖ ^ 2 * (1 / ‖b‖)
    rw [← sub_nonneg, i2]
    --> ⊢ 0 ≤ ‖b - a‖ ^ 2 / ‖a‖ ^ 2 * (1 / ‖b‖) - (1 / ‖b‖ - 1 / ‖a‖ + (‖b‖ ^ 2 - ‖a‖ ^ 2 - ‖b - a‖ ^ 2) / 2 / ‖a‖ ^ 3)
    refine le_of_le_of_eq (show 0 ≤ (‖b - a‖ ^ 2 - (‖b‖ - ‖a‖) ^ 2) * (‖b‖ + 2 * ‖a‖) / (2 * ‖a‖ ^ 3 * ‖b‖) by positivity) ?_
    --> ⊢ (‖b - a‖ ^ 2 - (‖b‖ - ‖a‖) ^ 2) * (‖b‖ + 2 * ‖a‖) / (2 * ‖a‖ ^ 3 * ‖b‖) = …
    field_simp; /-> ⊢ (‖b - a‖ ^ 2 - (‖b‖ - ‖a‖) ^ 2) * (‖b‖ + ‖a‖ * 2) = ‖b - a‖ ^ 2 * ‖a‖ * 2 - (‖a‖ ^ 2 * 2 * (‖a‖ - ‖b‖) + ‖b‖ * (‖b‖ ^ 2 - ‖a‖ ^ 2 - ‖b - a‖ ^ 2)) -/ ring
  have f1 : ‖(1 / ‖b‖ ^ 3) • b - (1 / ‖a‖ ^ 3) • a‖ ≤ ‖b - a‖ * (y / ‖a‖ * (1 / ‖a‖ + y)) := by
    refine le_trans ?_ (show ‖b - a‖ * (1 / ‖b‖ / ‖a‖ * (1 / ‖a‖ + 1 / ‖b‖)) ≤ _ by gcongr)
    --> ⊢ ‖(1 / ‖b‖ ^ 3) • b - (1 / ‖a‖ ^ 3) • a‖ ≤ ‖b - a‖ * (1 / ‖b‖ / ‖a‖ * (1 / ‖a‖ + 1 / ‖b‖))
    refine le_of_sq_le_sq ?_ (by positivity)
    --> ⊢ ‖(1 / ‖b‖ ^ 3) • b - (1 / ‖a‖ ^ 3) • a‖ ^ 2 ≤ (‖b - a‖ * (1 / ‖b‖ / ‖a‖ * (1 / ‖a‖ + 1 / ‖b‖))) ^ 2
    rw [← sub_nonneg, norm_sub_sq_real]
    --> ⊢ 0 ≤ … - (‖(1 / ‖b‖ ^ 3) • b‖ ^ 2 - 2 * inner ℝ ((1 / ‖b‖ ^ 3) • b) ((1 / ‖a‖ ^ 3) • a) + ‖(1 / ‖a‖ ^ 3) • a‖ ^ 2)
    simp only [norm_smul, mul_pow, Real.norm_eq_abs, sq_abs, real_inner_smul_left, real_inner_smul_right, i1]
    --> ⊢ 0 ≤ ‖b - a‖ ^ 2 * ((1 / ‖b‖ / ‖a‖) ^ 2 * (1 / ‖a‖ + 1 / ‖b‖) ^ 2) - ((1 / ‖b‖ ^ 3) ^ 2 * ‖b‖ ^ 2 - 2 * (1 / ‖a‖ ^ 3 * (1 / ‖b‖ ^ 3 * ((‖b‖ ^ 2 + ‖a‖ ^ 2 - ‖b - a‖ ^ 2) / 2))) + (1 / ‖a‖ ^ 3) ^ 2 * ‖a‖ ^ 2)
    refine le_of_le_of_eq (show 0 ≤ (‖b - a‖ ^ 2 - (‖b‖ - ‖a‖) ^ 2) * (‖b‖ ^ 2 + ‖a‖ ^ 2 + ‖a‖ * ‖b‖) / (‖a‖ * ‖b‖) ^ 4 by positivity) ?_
    --> ⊢ (‖b - a‖ ^ 2 - (‖b‖ - ‖a‖) ^ 2) * (‖b‖ ^ 2 + ‖a‖ ^ 2 + ‖a‖ * ‖b‖) / (‖a‖ * ‖b‖) ^ 4 = …
    field_simp; /-> ⊢ (‖b - a‖ ^ 2 - (‖b‖ - ‖a‖) ^ 2) * (‖b‖ ^ 2 + ‖a‖ ^ 2 + ‖b‖ * ‖a‖) = ‖b - a‖ ^ 2 * (‖b‖ + ‖a‖) ^ 2 - (‖a‖ * (‖a‖ ^ 3 - ‖b‖ * (‖b‖ ^ 2 + ‖a‖ ^ 2 - ‖b - a‖ ^ 2)) + ‖b‖ ^ 4) -/ ring
  have f2 : ‖(1 / ‖b‖ ^ 3 - 1 / ‖a‖ ^ 3) • b + (3 * inner ℝ (b - a) a / ‖a‖ ^ 5) • a‖ ≤ ‖b - a‖ ^ 2 * ((1 / ‖a‖) ^ 2 * y * (2 / ‖a‖ + y)) := by
    refine le_of_sq_le_sq (le_of_eq_of_le ?_ (r2_real ha hb t2 h1 h2)) (by positivity)
    --> ⊢ … ^ 2 = ‖b‖ ^ 2 * (1 / ‖b‖ ^ 3 - 1 / ‖a‖ ^ 3) ^ 2 + (1 / ‖b‖ ^ 3 - 1 / ‖a‖ ^ 3) * (3 * ((‖b‖ ^ 2 - ‖a‖ ^ 2 - ‖b - a‖ ^ 2) / 2) / ‖a‖ ^ 5) * (‖b‖ ^ 2 + ‖a‖ ^ 2 - ‖b - a‖ ^ 2) + (3 * ((‖b‖ ^ 2 - ‖a‖ ^ 2 - ‖b - a‖ ^ 2) / 2) / ‖a‖ ^ 5) ^ 2 * ‖a‖ ^ 2
    rw [norm_add_sq_real]
    --> ⊢ ‖(1 / ‖b‖ ^ 3 - 1 / ‖a‖ ^ 3) • b‖ ^ 2 + 2 * inner ℝ ((1 / ‖b‖ ^ 3 - 1 / ‖a‖ ^ 3) • b) ((3 * inner ℝ (b - a) a / ‖a‖ ^ 5) • a) + ‖…‖ ^ 2 = …
    simp only [norm_smul, mul_pow, Real.norm_eq_abs, sq_abs, real_inner_smul_left, real_inner_smul_right, i1, i2]; /-> ⊢ (1 / ‖b‖ ^ 3 - 1 / ‖a‖ ^ 3) ^ 2 * ‖b‖ ^ 2 + 2 * (… / ‖a‖ ^ 5 * ((1 / ‖b‖ ^ 3 - 1 / ‖a‖ ^ 3) * ((‖b‖ ^ 2 + ‖a‖ ^ 2 - ‖b - a‖ ^ 2) / 2))) + … = ‖b‖ ^ 2 * (1 / ‖b‖ ^ 3 - 1 / ‖a‖ ^ 3) ^ 2 + (1 / ‖b‖ ^ 3 - 1 / ‖a‖ ^ 3) * (3 * ((‖b‖ ^ 2 - ‖a‖ ^ 2 - ‖b - a‖ ^ 2) / 2) / ‖a‖ ^ 5) * (‖b‖ ^ 2 + ‖a‖ ^ 2 - ‖b - a‖ ^ 2) + (3 * ((‖b‖ ^ 2 - ‖a‖ ^ 2 - ‖b - a‖ ^ 2) / 2) / ‖a‖ ^ 5) ^ 2 * ‖a‖ ^ 2 -/ ring
  have k {u : Space} {c} (h : ‖u‖ ≤ c) (v : Space) : -inner ℝ v u ≤ ‖v‖ * c :=
    (neg_le_abs _).trans ((abs_real_inner_le_norm _ _).trans (by gcongr))
  have g1 := k f1 (D' - D)
  --> g1 : -inner ℝ (D' - D) ((1 / ‖b‖ ^ 3) • b - (1 / ‖a‖ ^ 3) • a) ≤ ‖D' - D‖ * (‖b - a‖ * (y / ‖a‖ * (1 / ‖a‖ + y)))
  have g2 := k f2 D
  --> g2 : -inner ℝ D ((1 / ‖b‖ ^ 3 - 1 / ‖a‖ ^ 3) • b + (3 * inner ℝ (b - a) a / ‖a‖ ^ 5) • a) ≤ ‖D‖ * (‖b - a‖ ^ 2 * ((1 / ‖a‖) ^ 2 * y * (2 / ‖a‖ + y)))
  have g3 : (S' - S) * (1 / ‖b‖ - 1 / ‖a‖) ≤ ‖S' - S‖ * (‖b - a‖ * (y / ‖a‖)) := (le_abs_self _).trans (by rw [abs_mul, Real.norm_eq_abs]; /-> ⊢ |S' - S| * |1 / ‖b‖ - 1 / ‖a‖| ≤ |S' - S| * (‖b - a‖ * (y / ‖a‖)) -/ gcongr)
  have g4 := mul_le_mul_of_nonneg_left r1 hS
  --> g4 : S * (1 / ‖b‖ - 1 / ‖a‖ + inner ℝ (b - a) a / ‖a‖ ^ 3) ≤ S * (‖b - a‖ ^ 2 / ‖a‖ ^ 2 * y)
  rw [real_inner_comm D (b - a)]
  --> ⊢ PW S' D' b ≤ … + -1 / ‖a‖ ^ 3 * inner ℝ D (b - a) + y / ‖a‖ * (‖b - a‖ * ‖S' - S‖) + … + …
  generalize inner ℝ (b - a) a = I at *
  --> I : ℝ;  i2 : I = (‖b‖ ^ 2 - ‖a‖ ^ 2 - ‖b - a‖ ^ 2) / 2
  --> r1 : 1 / ‖b‖ - 1 / ‖a‖ + I / ‖a‖ ^ 3 ≤ ‖b - a‖ ^ 2 / ‖a‖ ^ 2 * y
  --> f2 : ‖(1 / ‖b‖ ^ 3 - 1 / ‖a‖ ^ 3) • b + (3 * I / ‖a‖ ^ 5) • a‖ ≤ ‖b - a‖ ^ 2 * ((1 / ‖a‖) ^ 2 * y * (2 / ‖a‖ + y))
  --> g2 : -inner ℝ D ((1 / ‖b‖ ^ 3 - 1 / ‖a‖ ^ 3) • b + (3 * I / ‖a‖ ^ 5) • a) ≤ …
  --> g4 : S * (1 / ‖b‖ - 1 / ‖a‖ + I / ‖a‖ ^ 3) ≤ S * (‖b - a‖ ^ 2 / ‖a‖ ^ 2 * y)
  --> ⊢ PW S' D' b ≤ … + … * I + -1 / ‖a‖ ^ 3 * inner ℝ D (b - a) + y / ‖a‖ * (‖b - a‖ * ‖S' - S‖) + … + …
  simp only [PW, dk, inner_sub_left, inner_sub_right, inner_add_right, real_inner_smul_right] at g1 g2 ⊢
  --> g1 : -(1 / ‖b‖ ^ 3 * inner ℝ D' b - 1 / ‖b‖ ^ 3 * inner ℝ D b - (1 / ‖a‖ ^ 3 * inner ℝ D' a - 1 / ‖a‖ ^ 3 * inner ℝ D a)) ≤ …
  --> g2 : -((1 / ‖b‖ ^ 3 - 1 / ‖a‖ ^ 3) * inner ℝ D b + 3 * I / ‖a‖ ^ 5 * inner ℝ D a) ≤ …
  --> ⊢ S' / ‖b‖ - inner ℝ D' b / ‖b‖ ^ 3 ≤ S / ‖a‖ - inner ℝ D a / ‖a‖ ^ 3 + 1 / ‖a‖ * (S' - S) + -1 / ‖a‖ ^ 3 * (inner ℝ D' a - inner ℝ D a) + … + -1 / ‖a‖ ^ 3 * (inner ℝ D b - inner ℝ D a) + y / ‖a‖ * (‖b - a‖ * ‖S' - S‖) + … + …
  linear_combination g1 + g2 + g3 + g4
lemma pw_av {ι : Type*} [Fintype ι] {l : ι → ℝ} (h : Pb l) {b : ι → Space} {S : ι → ℝ} {a : Space} {y S0 : ℝ} (e : ∑ k, l k • b k = a)
    (ha : 0 < ‖a‖) (hb : ∀ k, 0 < ‖b k‖) (h1 : 1 / ‖a‖ ≤ y) (h2 : ∀ k, 1 / ‖b k‖ ≤ y) (hS : ∀ k, 0 ≤ S k) (h3 : ∑ k, l k * S k ≤ S0) (D : ι → Space) (D0 : Space) :
    ∑ k, l k * (PW (S k) (D k) (b k) - perr (1 / ‖a‖) y (√(vari l b * vari l S) + ‖D0 - ∑ k, l k • D k‖) (√(vari l b * vari l D)) (S k * vari l b) (vari l b * ‖D k‖)) ≤ PW S0 D0 a := by
  have y0 : 0 ≤ y := le_trans (by positivity) h1
  have A := h.mono fun k => pw_pt ha (hb k) h1 (h2 k) (h.ge hS) (S k) (∑ k, l k • D k) (D k)
  have L (u v : ι → ℝ) (c : ℝ) : ∑ k, l k * (u k + c * v k) = ∑ k, l k * u k + c * ∑ k, l k * v k := by
    rw [mul_sum, ← sum_add_distrib]; /-> ⊢ ∑ k, l k * (u k + c * v k) = ∑ x, (l x * u x + c * (l x * v x)) -/ exact sum_congr rfl fun _ _ => by ring
  have c1 := h.cen b
  --> c1 : ∀ (c : Space), ∑ i, l i * inner ℝ (b i - ∑ j, l j • b j) c = 0
  have c2 : ∑ k, l k * (S k - ∑ k, l k * S k) = 0 := by simp only [mul_sub, sum_sub_distrib, h.const, sub_self]
  have c3 : ∑ k, l k * ‖b k - a‖ ^ 2 = vari l b := by rw [← e]; /-> ⊢ ∑ k, l k * ‖b k - ∑ k, l k • b k‖ ^ 2 = vari l b -/ rfl
  rw [e] at c1
  --> c1 : ∀ (c : Space), ∑ i, l i * inner ℝ (b i - a) c = 0
  simp only [L, h.const, h.cen D, c1, c2, c3] at A
  have s1 : ∑ k, l k * (‖b k - a‖ * ‖S k - ∑ k, l k * S k‖) ≤ √(vari l b * vari l S) := by rw [← e]; /-> ⊢ ∑ k, l k * (‖b k - ∑ k, l k • b k‖ * ‖S k - ∑ k, l k * S k‖) ≤ √(vari l b * vari l S) -/ exact h.cs _ _
  have s2 : ∑ k, l k * (‖b k - a‖ * ‖D k - ∑ k, l k • D k‖) ≤ √(vari l b * vari l D) := by rw [← e]; /-> ⊢ ∑ k, l k * (‖b k - ∑ k, l k • b k‖ * ‖D k - ∑ k, l k • D k‖) ≤ √(vari l b * vari l D) -/ exact h.cs _ _
  have s3 := h.norm D
  --> s3 : ‖∑ i, l i • D i‖ ≤ ∑ i, l i * ‖D i‖
  have v0 := h.vnn b
  --> v0 : 0 ≤ vari l b
  generalize ∑ k, l k • D k = Db at *
  --> Db : Space
  --> A : ∑ i, l i * PW (S i) (D i) (b i) ≤ PW (∑ i, l i * S i) Db a + 1 / ‖a‖ * 0 + -1 / ‖a‖ ^ 3 * 0 + (3 * inner ℝ Db a / ‖a‖ ^ 5 - (∑ i, l i * S i) / ‖a‖ ^ 3) * 0 + -1 / ‖a‖ ^ 3 * 0 + y / ‖a‖ * ∑ k, l k * (‖b k - a‖ * ‖S k - ∑ i, l i * S i‖) + y / ‖a‖ * (1 / ‖a‖ + y) * ∑ k, l k * (‖b k - a‖ * ‖D k - Db‖) + (1 / ‖a‖) ^ 2 * y * (∑ i, l i * S i + ‖Db‖ * (2 / ‖a‖ + y)) * vari l b
  --> s2 : ∑ k, l k * (‖b k - a‖ * ‖D k - Db‖) ≤ √(vari l b * vari l D);  s3 : ‖Db‖ ≤ ∑ i, l i * ‖D i‖
  --> ⊢ ∑ k, l k * (PW (S k) (D k) (b k) - perr (1 / ‖a‖) y (√(vari l b * vari l S) + ‖D0 - Db‖) (√(vari l b * vari l D)) (S k * vari l b) (vari l b * ‖D k‖)) ≤ PW S0 D0 a
  have s4 := real_inner_le_norm (D0 - Db) a
  --> s4 : inner ℝ (D0 - Db) a ≤ ‖D0 - Db‖ * ‖a‖
  have E (u e1 e2 V s d : ℝ) : u - perr (1 / ‖a‖) y e1 e2 (s * V) (V * d) = u + (-(y / ‖a‖)) * (e1 + e2 * (1 / ‖a‖ + y))
      + (-(y / ‖a‖ ^ 2 * V)) * s + (-(y / ‖a‖ ^ 2 * V * (2 / ‖a‖ + y))) * d := by unfold perr; /-> ⊢ u - 1 / ‖a‖ * y * (e1 + s * V * (1 / ‖a‖) + e2 * (1 / ‖a‖ + y) + V * d * (1 / ‖a‖) * (1 / ‖a‖ + 1 / ‖a‖ + y)) = … -/ ring
  simp only [E, L, h.const]
  --> ⊢ ∑ k, l k * PW (S k) (D k) (b k) + -(y / ‖a‖) * (√(vari l b * vari l S) + ‖D0 - Db‖ + √(vari l b * vari l D) * (1 / ‖a‖ + y)) + -(y / ‖a‖ ^ 2 * vari l b) * ∑ k, l k * S k + -(y / ‖a‖ ^ 2 * vari l b * (2 / ‖a‖ + y)) * ∑ k, l k * ‖D k‖ ≤ PW S0 D0 a
  have s5 : dk D0 a - dk Db a ≤ ‖D0 - Db‖ / ‖a‖ * y := by
    rw [dk, dk, ← sub_div, ← inner_sub_left]
    --> ⊢ inner ℝ (D0 - Db) a / ‖a‖ ^ 3 ≤ ‖D0 - Db‖ / ‖a‖ * y
    calc _ ≤ ‖D0 - Db‖ * ‖a‖ / ‖a‖ ^ 3 := by gcongr
      _ = ‖D0 - Db‖ / ‖a‖ * (1 / ‖a‖) := by field_simp
      _ ≤ _ := by gcongr
  generalize ∑ k, l k * PW (S k) (D k) (b k) = T at *
  --> T : ℝ
  --> A : T ≤ PW (∑ i, l i * S i) Db a + 1 / ‖a‖ * 0 + -1 / ‖a‖ ^ 3 * 0 + (3 * inner ℝ Db a / ‖a‖ ^ 5 - (∑ i, l i * S i) / ‖a‖ ^ 3) * 0 + -1 / ‖a‖ ^ 3 * 0 + y / ‖a‖ * ∑ k, l k * (‖b k - a‖ * ‖S k - ∑ i, l i * S i‖) + y / ‖a‖ * (1 / ‖a‖ + y) * ∑ k, l k * (‖b k - a‖ * ‖D k - Db‖) + (1 / ‖a‖) ^ 2 * y * (∑ i, l i * S i + ‖Db‖ * (2 / ‖a‖ + y)) * vari l b
  --> ⊢ T + … + … + … ≤ PW S0 D0 a
  unfold PW at A ⊢
  --> A : T ≤ (∑ i, l i * S i) / ‖a‖ - dk Db a + 1 / ‖a‖ * 0 + -1 / ‖a‖ ^ 3 * 0 + … + -1 / ‖a‖ ^ 3 * 0 + … + … + …
  --> ⊢ … ≤ S0 / ‖a‖ - dk D0 a
  linear_combination A + (y / ‖a‖) * s1 + (y / ‖a‖ * (1 / ‖a‖ + y)) * s2 + (y / ‖a‖ ^ 2 * vari l b * (2 / ‖a‖ + y)) * s3 + s5 + (1 / ‖a‖) * h3

structure Nd where
  (p X : Space)
  (w m s vw vx ep : ℝ)
structure Rd (c : ℝ) (l : Fin 3 → ℝ) (n : Fin 3 → Nd) (x X : Space) (w m : ℝ) : Prop where
  pb : Pb l
  px : ∑ i, l i • (n i).p = x
  ss : ∀ i, (n i).s = (n 0).s
  sp : 0 < (n 0).s
  dm : ∀ i j, ‖(n i).p - (n j).p‖ ≤ (n 0).s
  w0 : ∀ i, 0 ≤ (n i).w
  m0 : ∀ i, 0 ≤ (n i).m
  ww : ∑ i, l i * (n i).w ≤ w
  mm : ∑ i, l i * (n i).m ≤ m - 2 * c * (n 0).s ^ 2
  vw : ∃ c, ∀ j i, ‖(n i).w - c‖ ^ 2 ≤ (n j).vw
  vx : ∃ c, ∀ j i, ‖(n i).X - c‖ ^ 2 ≤ (n j).vx
  ep : ∀ j, ‖X - ∑ i, l i • (n i).X‖ ≤ (n j).ep
def NQ (d sg V S vw vx ep m D W G : ℝ) : Prop := (d ≤ 3 * sg → 2 * sg * G ≤ m) ∧
  (sg ≤ d → G ≤ W - perr (1 / max (d - sg) (sg + sg)) (1 / max (d - sg) sg) (√(V * vw) + ep) (√(V * vx)) (S * V) (V * D))
def NP (a b : Nd) (G : ℝ) : Prop := NQ ‖a.p - b.p‖ (a.s + b.s) ((a.s * a.s + b.s * b.s) / 3) (a.w + b.w) (a.vw + b.vw) (a.vx + b.vx)
  (a.ep + b.ep) (a.m + b.m) ‖a.X - b.X‖ (PW (a.w + b.w) (a.X - b.X) (a.p - b.p)) G
lemma PW_symm (a b : ℝ) (X Y x y : Space) : PW (a + b) (X - Y) (x - y) = PW (b + a) (Y - X) (y - x) := by
  rw [← neg_sub X Y, ← neg_sub x y, add_comm]; /-> ⊢ PW (b + a) (X - Y) (x - y) = PW (b + a) (-(X - Y)) (-(x - y)) -/ simp only [PW, dk, norm_neg, inner_neg_neg]
lemma NP.symm {a b G} (h : NP a b G) : NP b a G := by
  unfold NP at *
  --> h : NQ ‖a.p - b.p‖ (a.s + b.s) ((a.s * a.s + b.s * b.s) / 3) (a.w + b.w) (a.vw + b.vw) (a.vx + b.vx) (a.ep + b.ep) (a.m + b.m) ‖a.X - b.X‖ (PW (a.w + b.w) (a.X - b.X) (a.p - b.p)) G
  --> ⊢ NQ ‖b.p - a.p‖ (b.s + a.s) ((b.s * b.s + a.s * a.s) / 3) (b.w + a.w) (b.vw + a.vw) (b.vx + a.vx) (b.ep + a.ep) (b.m + a.m) ‖b.X - a.X‖ (PW (b.w + a.w) (b.X - a.X) (b.p - a.p)) G
  rwa [PW_symm, norm_sub_rev b.p, norm_sub_rev b.X, add_comm b.s, add_comm (b.s * b.s), add_comm b.w, add_comm b.vw, add_comm b.vx, add_comm b.ep, add_comm b.m]
theorem Rd.pair {c l l' n n' x x' X X' w w' m m'} (h : Rd c l n x X w m) (h' : Rd c l' n' x' X' w' m') (c0 : 0 ≤ c) (hx : 0 < ‖x - x'‖)
    (cap : inner ℝ (X - X') (x - x') ≤ (w + w' - m - m' + c * ‖x - x'‖ ^ 2 / 4) * ‖x - x'‖ ^ 2)
    {G : Fin 3 × Fin 3 → ℝ} (H : ∀ k, NP (n k.1) (n' k.2) (G k)) : ∑ k, l k.1 * l' k.2 * G k ≤ PW (w + w') (X - X') (x - x') := by
  have p := h.pb.prod h'.pb
  --> p : Pb fun k => l k.1 * l' k.2
  have e := h.pb.pm h'.pb (fun i => (n i).p) fun i => (n' i).p
  --> e : ∑ k, (l k.1 * l' k.2) • ((n k.1).p - (n' k.2).p) = ∑ i, l i • (n i).p - ∑ j, l' j • (n' j).p
  rw [h.px, h'.px] at e
  --> e : ∑ k, (l k.1 * l' k.2) • ((n k.1).p - (n' k.2).p) = x - x'
  obtain ⟨s, hs⟩ : ∃ s, ∀ i, (n i).s = s := ⟨_, h.ss⟩
  obtain ⟨s', hs'⟩ : ∃ s, ∀ i, (n' i).s = s := ⟨_, h'.ss⟩
  obtain ⟨pb, -, -, sp, dm, w0, m0, ww, mm, ⟨cw, vw⟩, ⟨cx, vx⟩, ep⟩ := h
  --> pb : Pb l;  sp : 0 < (n 0).s;  dm : ∀ (i j : Fin 3), ‖(n i).p - (n j).p‖ ≤ (n 0).s
  --> w0 : ∀ (i : Fin 3), 0 ≤ (n i).w;  m0 : ∀ (i : Fin 3), 0 ≤ (n i).m;  ww : ∑ i, l i * (n i).w ≤ w
  --> mm : ∑ i, l i * (n i).m ≤ m - 2 * c * (n 0).s ^ 2
  --> ep : ∀ (j : Fin 3), ‖X - ∑ i, l i • (n i).X‖ ≤ (n j).ep;  cw : ℝ
  --> vw : ∀ (j i : Fin 3), ‖(n i).w - cw‖ ^ 2 ≤ (n j).vw;  cx : Space
  --> vx : ∀ (j i : Fin 3), ‖(n i).X - cx‖ ^ 2 ≤ (n j).vx
  obtain ⟨pb', -, -, sp', dm', w0', m0', ww', mm', ⟨cw', vw'⟩, ⟨cx', vx'⟩, ep'⟩ := h'
  --> pb' : Pb l';  sp' : 0 < (n' 0).s;  dm' : ∀ (i j : Fin 3), ‖(n' i).p - (n' j).p‖ ≤ (n' 0).s
  --> w0' : ∀ (i : Fin 3), 0 ≤ (n' i).w;  m0' : ∀ (i : Fin 3), 0 ≤ (n' i).m
  --> ww' : ∑ i, l' i * (n' i).w ≤ w';  mm' : ∑ i, l' i * (n' i).m ≤ m' - 2 * c * (n' 0).s ^ 2
  --> ep' : ∀ (j : Fin 3), ‖X' - ∑ i, l' i • (n' i).X‖ ≤ (n' j).ep;  cw' : ℝ
  --> vw' : ∀ (j i : Fin 3), ‖(n' i).w - cw'‖ ^ 2 ≤ (n' j).vw;  cx' : Space
  --> vx' : ∀ (j i : Fin 3), ‖(n' i).X - cx'‖ ^ 2 ≤ (n' j).vx
  simp only [NP, hs, hs'] at H sp sp' dm dm' mm mm'
  --> H : ∀ (k : Fin 3 × Fin 3), NQ ‖(n k.1).p - (n' k.2).p‖ (s + s') ((s * s + s' * s') / 3) ((n k.1).w + (n' k.2).w) ((n k.1).vw + (n' k.2).vw) ((n k.1).vx + (n' k.2).vx) ((n k.1).ep + (n' k.2).ep) ((n k.1).m + (n' k.2).m) ‖(n k.1).X - (n' k.2).X‖ (PW ((n k.1).w + (n' k.2).w) ((n k.1).X - (n' k.2).X) ((n k.1).p - (n' k.2).p)) (G k)
  --> sp : 0 < s;  sp' : 0 < s';  dm : ∀ (i j : Fin 3), ‖(n i).p - (n j).p‖ ≤ s
  --> dm' : ∀ (i j : Fin 3), ‖(n' i).p - (n' j).p‖ ≤ s';  mm : ∑ i, l i * (n i).m ≤ m - 2 * c * s ^ 2
  --> mm' : ∑ i, l' i * (n' i).m ≤ m' - 2 * c * s' ^ 2
  have dd (j k : Fin 3 × Fin 3) : ‖((n j.1).p - (n' j.2).p) - ((n k.1).p - (n' k.2).p)‖ ≤ s + s' := by
    rw [sub_sub_sub_comm]; /-> ⊢ ‖(n j.1).p - (n k.1).p - ((n' j.2).p - (n' k.2).p)‖ ≤ s + s' -/ exact norm_sub_le_of_le (dm _ _) (dm' _ _)
  have d1 (j k) := abs_le.1 ((abs_norm_sub_norm_le _ _).trans (dd j k))
  --> d1 : ∀ (j k : Fin 3 × Fin 3), -(s + s') ≤ ‖(n j.1).p - (n' j.2).p‖ - ‖(n k.1).p - (n' k.2).p‖ ∧ ‖(n j.1).p - (n' j.2).p‖ - ‖(n k.1).p - (n' k.2).p‖ ≤ s + s'
  have d2 (k) := abs_le.1 ((abs_norm_sub_norm_le _ _).trans (p.near fun j => dd j k))
  --> d2 : ∀ (k : Fin 3 × Fin 3), -(s + s') ≤ ‖∑ i, (l i.1 * l' i.2) • ((n i.1).p - (n' i.2).p)‖ - ‖(n k.1).p - (n' k.2).p‖ ∧ ‖∑ i, (l i.1 * l' i.2) • ((n i.1).p - (n' i.2).p)‖ - ‖(n k.1).p - (n' k.2).p‖ ≤ s + s'
  rw [e] at d2
  --> d2 : ∀ (k : Fin 3 × Fin 3), -(s + s') ≤ ‖x - x'‖ - ‖(n k.1).p - (n' k.2).p‖ ∧ ‖x - x'‖ - ‖(n k.1).p - (n' k.2).p‖ ≤ s + s'
  have ad (u v : Fin 3 → ℝ) : ∑ k : Fin 3 × Fin 3, l k.1 * l' k.2 * (u k.1 + v k.2) = ∑ i, l i * u i + ∑ i, l' i * v i := by
    simpa using pb.pm pb' u fun i => -v i
  rcases le_total ‖x - x'‖ (2 * (s + s')) with d | d
  --> d : ‖x - x'‖ ≤ 2 * (s + s')
  · have A := p.mono fun k => (H k).1 (by linarith [(d2 k).1])
    --> A : ∑ i, l i.1 * l' i.2 * (2 * (s + s') * G i) ≤ ∑ i, l i.1 * l' i.2 * ((n i.1).m + (n' i.2).m)
    rw [ad (fun i => (n i).m) fun i => (n' i).m] at A
    --> A : ∑ i, l i.1 * l' i.2 * (2 * (s + s') * G i) ≤ ∑ i, l i * (n i).m + ∑ i, l' i * (n' i).m
    simp only [mul_left_comm _ (2 * (s + s')), ← mul_sum] at A
    --> A : 2 * (s + s') * ∑ i, l i.1 * l' i.2 * G i ≤ ∑ i, l i * (n i).m + ∑ i, l' i * (n' i).m
    have M0 := add_nonneg (pb.ge m0) (pb'.ge m0')
    --> M0 : 0 ≤ ∑ i, l i * (n i).m + ∑ i, l' i * (n' i).m
    have B : ‖x - x'‖ ^ 2 ≤ 8 * (s ^ 2 + s' ^ 2) := by nlinarith only [d, hx, sq_nonneg (s - s')]
    have C : dk (X - X') (x - x') ≤ (w + w' - m - m' + c * ‖x - x'‖ ^ 2 / 4) / ‖x - x'‖ :=
      (div_le_div_of_nonneg_right cap (by positivity)).trans (le_of_eq (by field_simp))
    refine ((le_div_iff₀' (by positivity)).2 A).trans ((div_le_div_of_nonneg_left M0 hx d).trans ?_)
    --> ⊢ (∑ i, l i * (n i).m + ∑ i, l' i * (n' i).m) / ‖x - x'‖ ≤ PW (w + w') (X - X') (x - x')
    unfold PW
    --> ⊢ (∑ i, l i * (n i).m + ∑ i, l' i * (n' i).m) / ‖x - x'‖ ≤ (w + w') / ‖x - x'‖ - dk (X - X') (x - x')
    linear_combination C + (1 / ‖x - x'‖) * (mm + mm' + (c / 4) * B)
  --> d : 2 * (s + s') ≤ ‖x - x'‖
  · obtain ⟨k0, hk⟩ := Finite.exists_min fun k : Fin 3 × Fin 3 => ‖(n k.1).p - (n' k.2).p‖
    --> k0 : Fin 3 × Fin 3;  hk : ∀ (x : Fin 3 × Fin 3), ‖(n k0.1).p - (n' k0.2).p‖ ≤ ‖(n x.1).p - (n' x.2).p‖
    have d3 (k : Fin 3 × Fin 3) : s + s' ≤ ‖(n k.1).p - (n' k.2).p‖ := by linarith [(d2 k).2]
    have d4 (k) := (add_pos sp sp').trans_le (d3 k)
    --> d4 : ∀ (k : Fin 3 × Fin 3), 0 < ‖(n k.1).p - (n' k.2).p‖
    have y0 := lt_min hx (d4 k0)
    --> y0 : 0 < min ‖x - x'‖ ‖(n k0.1).p - (n' k0.2).p‖
    refine le_trans (p.mono fun k => ((H k).2 (d3 k)).trans (sub_le_sub_left ?_ _)) (pw_av p (S := fun k => (n k.1).w + (n' k.2).w) e hx d4
      (one_div_le_one_div_of_le y0 (min_le_left _ _)) (fun k => one_div_le_one_div_of_le y0 ((min_le_right _ _).trans (hk k)))
      (fun k => add_nonneg (w0 _) (w0' _)) ((ad (fun i => (n i).w) fun i => (n' i).w).le.trans (add_le_add ww ww')) (fun k => (n k.1).X - (n' k.2).X) _)
    --> k : Fin 3 × Fin 3  ⊢ (long)
    have v1 : vari (fun k : Fin 3 × Fin 3 => l k.1 * l' k.2) (fun k => (n k.1).p - (n' k.2).p) ≤ (s * s + s' * s') / 3 := by
      rw [pb.pv pb' (fun i => (n i).p) fun i => (n' i).p]; /-> ⊢ ((vari l fun i => (n i).p) + vari l' fun i => (n' i).p) ≤ (s * s + s' * s') / 3 -/ linarith [pb.v3 dm, pb'.v3 dm']
    have v2 : vari (fun k : Fin 3 × Fin 3 => l k.1 * l' k.2) (fun k => (n k.1).X - (n' k.2).X) ≤ (n k.1).vx + (n' k.2).vx := by
      rw [pb.pv pb' (fun i => (n i).X) fun i => (n' i).X]; /-> ⊢ ((vari l fun i => (n i).X) + vari l' fun i => (n' i).X) ≤ (n k.1).vx + (n' k.2).vx -/ exact add_le_add (pb.vle (vx _)) (pb'.vle (vx' _))
    have v3 : vari (fun k : Fin 3 × Fin 3 => l k.1 * l' k.2) (fun k => (n k.1).w + (n' k.2).w) ≤ (n k.1).vw + (n' k.2).vw := by
      have := pb.pv pb' (fun i => (n i).w) fun i => -(n' i).w
      --> this : (vari (fun k => l k.1 * l' k.2) fun k => (n k.1).w - -(n' k.2).w) = (vari l fun i => (n i).w) + vari l' fun i => -(n' i).w
      simp only [sub_neg_eq_add] at this
      --> this : (vari (fun k => l k.1 * l' k.2) fun k => (n k.1).w + (n' k.2).w) = …
      rw [this]; /-> ⊢ ((vari l fun i => (n i).w) + vari l' fun i => -(n' i).w) ≤ (n k.1).vw + (n' k.2).vw -/ exact add_le_add (pb.vle (vw _)) (pb'.vle (c := -cw') fun i => by rw [neg_sub_neg, norm_sub_rev]; /-> i : Fin 3  ⊢ ‖(n' i).w - cw'‖ ^ 2 ≤ (n' k.2).vw -/ exact vw' _ _)
    have v4 : ‖X - X' - ∑ k : Fin 3 × Fin 3, (l k.1 * l' k.2) • ((n k.1).X - (n' k.2).X)‖ ≤ (n k.1).ep + (n' k.2).ep := by
      rw [pb.pm pb' (fun i => (n i).X) fun i => (n' i).X, sub_sub_sub_comm]; /-> ⊢ ‖X - ∑ i, l i • (n i).X - (X' - ∑ j, l' j • (n' j).X)‖ ≤ (n k.1).ep + (n' k.2).ep -/ exact norm_sub_le_of_le (ep _) (ep' _)
    have x1 : max (‖(n k.1).p - (n' k.2).p‖ - (s + s')) (s + s' + (s + s')) ≤ ‖x - x'‖ := max_le (by linarith [(d2 k).1]) (by linarith)
    have x2 : max (‖(n k.1).p - (n' k.2).p‖ - (s + s')) (s + s') ≤ min ‖x - x'‖ ‖(n k0.1).p - (n' k0.2).p‖ :=
      le_min (max_le (by linarith [(d2 k).1]) (by linarith)) (max_le (by linarith [(d1 k0 k).1]) (d3 _))
    have := p.vnn fun k => (n k.1).p - (n' k.2).p
    --> this : 0 ≤ vari (fun k => l k.1 * l' k.2) fun k => (n k.1).p - (n' k.2).p  ⊢ (long)
    have := p.vnn fun k => (n k.1).X - (n' k.2).X
    --> this : 0 ≤ vari (fun k => l k.1 * l' k.2) fun k => (n k.1).X - (n' k.2).X  ⊢ (long)
    have := p.vnn fun k => (n k.1).w + (n' k.2).w
    --> this : 0 ≤ vari (fun k => l k.1 * l' k.2) fun k => (n k.1).w + (n' k.2).w  ⊢ (long)
    have := w0 k.1
    --> this : 0 ≤ (n k.1).w  ⊢ (long)
    have := w0' k.2
    --> this : 0 ≤ (n' k.2).w  ⊢ (long)
    unfold perr
    gcongr
def Nd.sc (t : ℝ) (n : Nd) : Nd := ⟨t • n.p, t ^ 3 • n.X, t ^ 2 * n.w, t ^ 2 * n.m, t * n.s, t ^ 4 * n.vw, t ^ 6 * n.vx, t ^ 3 * n.ep⟩
lemma Rd.sc {c l n x X w m} (h : Rd c l n x X w m) {t : ℝ} (ht : 0 < t) :
    Rd c l (fun i => (n i).sc t) (t • x) (t ^ 3 • X) (t ^ 2 * w) (t ^ 2 * m) := by
  obtain ⟨pb, px, ss, sp, dm, w0, m0, ww, mm, ⟨cw, vw⟩, ⟨cx, vx⟩, ep⟩ := h
  --> pb : Pb l;  px : ∑ i, l i • (n i).p = x;  ss : ∀ (i : Fin 3), (n i).s = (n 0).s;  sp : 0 < (n 0).s
  --> dm : ∀ (i j : Fin 3), ‖(n i).p - (n j).p‖ ≤ (n 0).s;  w0 : ∀ (i : Fin 3), 0 ≤ (n i).w
  --> m0 : ∀ (i : Fin 3), 0 ≤ (n i).m;  ww : ∑ i, l i * (n i).w ≤ w
  --> mm : ∑ i, l i * (n i).m ≤ m - 2 * c * (n 0).s ^ 2
  --> ep : ∀ (j : Fin 3), ‖X - ∑ i, l i • (n i).X‖ ≤ (n j).ep;  cw : ℝ
  --> vw : ∀ (j i : Fin 3), ‖(n i).w - cw‖ ^ 2 ≤ (n j).vw;  cx : Space
  --> vx : ∀ (j i : Fin 3), ‖(n i).X - cx‖ ^ 2 ≤ (n j).vx
  refine ⟨pb, ?_, fun i => ?_, ?_, fun i j => ?_, fun i => ?_, fun i => ?_, ?_, ?_, ⟨t ^ 2 * cw, fun j i => ?_⟩, ⟨t ^ 3 • cx, fun j i => ?_⟩, fun j => ?_⟩ <;>
    simp only [Nd.sc, smul_comm (l _), ← smul_sum, ← smul_sub, ← mul_sub, norm_smul, norm_mul, norm_pow, Real.norm_of_nonneg ht.le, mul_left_comm (l _), ← mul_sum]
  --> ⊢ t • ∑ x, l x • (n x).p = t • x
  · rw [px]
  --> i : Fin 3  ⊢ t * (n i).s = t * (n 0).s
  · rw [ss]
  --> ⊢ 0 < t * (n 0).s
  · positivity
  --> i j : Fin 3  ⊢ t * ‖(n i).p - (n j).p‖ ≤ t * (n 0).s
  · linear_combination t * dm i j
  --> i : Fin 3  ⊢ 0 ≤ t ^ 2 * (n i).w
  · linear_combination t ^ 2 * w0 i
  --> i : Fin 3  ⊢ 0 ≤ t ^ 2 * (n i).m
  · linear_combination t ^ 2 * m0 i
  --> ⊢ t ^ 2 * ∑ i, l i * (n i).w ≤ t ^ 2 * w
  · linear_combination t ^ 2 * ww
  --> ⊢ t ^ 2 * ∑ i, l i * (n i).m ≤ t ^ 2 * m - 2 * c * (t * (n 0).s) ^ 2
  · linear_combination t ^ 2 * mm
  --> j i : Fin 3  ⊢ (t ^ 2 * ‖(n i).w - cw‖) ^ 2 ≤ t ^ 4 * (n j).vw
  · linear_combination t ^ 4 * vw j i
  --> j i : Fin 3  ⊢ (t ^ 3 * ‖(n i).X - cx‖) ^ 2 ≤ t ^ 6 * (n j).vx
  · linear_combination t ^ 6 * vx j i
  --> j : Fin 3  ⊢ t ^ 3 * ‖X - ∑ x, l x • (n x).X‖ ≤ t ^ 3 * (n j).ep
  · linear_combination t ^ 3 * ep j
end QB
end
noncomputable section
open Finset Numerics
namespace QB.Fx
lemma it1 {p : Prop} [Decidable p] {x : ℕ} (h : (if p then x else 0 : ℕ) = 1) : p ∧ x = 1 := by by_cases c : p <;> simp_all
lemma up_div {x k : ℝ} {n c : ℕ} (h : x ≤ n) (hc : 0 < c ∧ k = c := by norm_num) : x / k ≤ iup n c := by
  obtain ⟨hc, rfl⟩ := hc
  --> hc : 0 < c  ⊢ x / ↑c ≤ ↑(iup n c)
  have : n ≤ iup n c * c := by rw [iup, mul_comm]; /-> ⊢ n ≤ c * (n / c + 1) -/ exact (Nat.lt_mul_div_succ n hc).le
  rw [div_le_iff₀ (by exact_mod_cast hc)]; /-> ⊢ x ≤ ↑(iup n c) * ↑c -/ exact h.trans (by exact_mod_cast this)
lemma upd (n c : ℕ) : n/c+1 = iup n c := rfl
lemma sub_dn {p n c : ℕ} (h : 0 < (p-n)/c) : (((p-n)/c : ℕ):ℝ) ≤ (p - n)/c := by
  have : n ≤ p := by by_contra k; rw [show p - n = 0 by omega] at h; /-> h : 0 < 0 / c;  k : ¬n ≤ p  ⊢ False -/ simp at h
  rw [← Nat.cast_sub this]; /-> ⊢ ↑((p - n) / c) ≤ ↑(p - n) / ↑c -/ exact Nat.cast_div_le
lemma ad_eq (x y : ℕ) : (iad x y : ℝ) = |(x:ℝ) - y| := by
  rw [iad, Nat.cast_sub min_le_max]; push_cast; exact max_sub_min_eq_abs' ..
lemma us_ok {x : ℝ} {n : ℕ} (h : x ≤ n) : √x ≤ ius n := by
  have : n ≤ ius n ^ 2 := by rw [sq]; unfold ius; extract_lets g; clear_value g; split_ifs with h; /-> g : ℕ;  h : n ≤ g * g  ⊢ n ≤ g * g -/ exacts [h, Nat.le_mul_self n]
  exact Real.sqrt_le_iff.2 ⟨by positivity, h.trans (by exact_mod_cast this)⟩
lemma ls_ok (n) : ils n * ils n ≤ n := by unfold ils; extract_lets g; clear_value g; split_ifs with h; /-> g : ℕ;  h : g * g ≤ n  ⊢ g * g ≤ n -/ exacts [h, by simp]
def Li (t a b : ℝ) := a*(1-t) + b*t
def B4 (t a b c d e : ℝ) := a*(1-t)^4 + b*(4*(1-t)^3*t) + c*(6*(1-t)^2*t^2) + d*(4*(1-t)*t^3) + e*t^4
def U01 (t : ℝ) : Prop := 0 ≤ t ∧ 0 ≤ 1 - t
lemma U01.li {t a b a' b' : ℝ} (h : U01 t) (x : a ≤ a') (y : b ≤ b') : Li t a b ≤ Li t a' b' := by
  obtain ⟨h0, h1⟩ := h; unfold Li; generalize 1 - t = s at *; /-> h0 : 0 ≤ t;  s : ℝ;  h1 : 0 ≤ s  ⊢ a * s + b * t ≤ a' * s + b' * t -/ gcongr
lemma U01.b4 {t a b c d e a' b' c' d' e' : ℝ} (h : U01 t) (x : a ≤ a') (y : b ≤ b') (z : c ≤ c') (u : d ≤ d') (v : e ≤ e') : B4 t a b c d e ≤ B4 t a' b' c' d' e' := by
  obtain ⟨h0, h1⟩ := h; unfold B4; generalize 1 - t = s at *; /-> h0 : 0 ≤ t;  s : ℝ;  h1 : 0 ≤ s  ⊢ a * s ^ 4 + b * (4 * s ^ 3 * t) + c * (6 * s ^ 2 * t ^ 2) + d * (4 * s * t ^ 3) + e * t ^ 4 ≤ a' * s ^ 4 + b' * (4 * s ^ 3 * t) + c' * (6 * s ^ 2 * t ^ 2) + d' * (4 * s * t ^ 3) + e' * t ^ 4 -/ gcongr
def blo (x y z : ℝ) := (105*2^51 + 45*2^17*(x*y+(x+y)*z) - 63*2^34*(x+y+z) - 35*(x*y*z))/2^38
lemma cub_le {x y z} (h : 0 < cub x y z) : cub x y z ≤ blo x y z := by
  unfold cub at *; /-> h : 0 < (236438980436951040 + 5898240 * (x * y + (x + y) * z) - (1082331758592 * (x + y + z) + 35 * (x * y * z))) / 274877906944  ⊢ ↑((236438980436951040 + 5898240 * (x * y + (x + y) * z) - (1082331758592 * (x + y + z) + 35 * (x * y * z))) / 274877906944) ≤ blo ↑x ↑y ↑z -/ exact (sub_dn h).trans_eq (by push_cast; unfold blo; /-> ⊢ (236438980436951040 + 5898240 * (↑x * ↑y + (↑x + ↑y) * ↑z) - (1082331758592 * (↑x + ↑y + ↑z) + 35 * (↑x * ↑y * ↑z))) / 274877906944 = (105 * 2 ^ 51 + 45 * 2 ^ 17 * (↑x * ↑y + (↑x + ↑y) * ↑z) - 63 * 2 ^ 34 * (↑x + ↑y + ↑z) - 35 * (↑x * ↑y * ↑z)) / 2 ^ 38 -/ ring)
lemma cubic {r Y C : ℝ} (r0 : 0 ≤ r) (hr : r^2 ≤ Y) (C0 : 0 ≤ C) (h : C ≤ (105-189*Y+135*Y^2-35*Y^3)/16) : C*r^3 ≤ 1 := by
  obtain ⟨s, hs, rfl⟩ : ∃ s, r ≤ s ∧ s^2 = Y := ⟨√Y, Real.le_sqrt_of_sq_le hr, Real.sq_sqrt ((sq_nonneg r).trans hr)⟩
  have s0 := r0.trans hs
  --> s0 : 0 ≤ s
  have a := mul_le_mul h (pow_le_pow_left₀ r0 hs 3) (by positivity) (C0.trans h)
  --> a : C * r ^ 3 ≤ (105 - 189 * s ^ 2 + 135 * (s ^ 2) ^ 2 - 35 * (s ^ 2) ^ 3) / 16 * s ^ 3
  have b : 0 ≤ (s-1)^4/16*(35*s^5+140*s^4+215*s^3+160*s^2+64*s+16) := by positivity
  linear_combination a + b
lemma sl_le {s n c b : ℕ} (h : 0 < s) (k : s ≤ n / c - b) : (b:ℝ) + s ≤ (n:ℝ)/c :=
  le_trans (by exact_mod_cast (by generalize n / c = m at *; omega : b + s ≤ n / c)) Nat.cast_div_le
lemma fsl_ok {x y p q b0 b1 b2 b3 b4 s : ℕ} {t r : ℝ} (T : U01 t) (r0 : 0 ≤ r) (e : s ≤ fsl x y p q b0 b1 b2 b3 b4) (h : 0 < s) (hr : r^2 ≤ Li t x y / 131072) :
    (B4 t b0 b1 b2 b3 b4 + s) * r^3 ≤ Li t p q := by
  unfold fsl at e; dsimp only at e
  --> e : s ≤ if 0 < cub x x x ∧ 0 < cub x x y ∧ 0 < cub y y x ∧ 0 < cub y y y then min (min (p * cub x x x / 131072 - b0) ((3 * (p * cub x x y) + q * cub x x x) / 524288 - b1)) (min ((p * cub y y x + q * cub x x y) / 262144 - b2) (min ((p * cub y y y + 3 * (q * cub y y x)) / 524288 - b3) (q * cub y y y / 131072 - b4))) else 0
  split_ifs at e with g
  swap; /-> g : ¬(0 < cub x x x ∧ 0 < cub x x y ∧ 0 < cub y y x ∧ 0 < cub y y y);  e : s ≤ 0 -/ · omega
  --> g : 0 < cub x x x ∧ 0 < cub x x y ∧ 0 < cub y y x ∧ 0 < cub y y y
  --> e : s ≤ min (min (p * cub x x x / 131072 - b0) ((3 * (p * cub x x y) + q * cub x x x) / 524288 - b1)) (min ((p * cub y y x + q * cub x x y) / 262144 - b2) (min ((p * cub y y y + 3 * (q * cub y y x)) / 524288 - b3) (q * cub y y y / 131072 - b4)))
  have k0 := cub_le g.1; have k1 := cub_le g.2.1; have k2 := cub_le g.2.2.1; have k3 := cub_le g.2.2.2
  --> k0 : ↑(cub x x x) ≤ blo ↑x ↑x ↑x;  k1 : ↑(cub x x y) ≤ blo ↑x ↑x ↑y;  k2 : ↑(cub y y x) ≤ blo ↑y ↑y ↑x
  --> k3 : ↑(cub y y y) ≤ blo ↑y ↑y ↑y
  generalize cub x x x = c0 at *; generalize cub x x y = c1 at *; generalize cub y y x = c2 at *; generalize cub y y y = c3 at *
  --> c0 : ℕ;  k0 : ↑c0 ≤ blo ↑x ↑x ↑x;  c1 : ℕ;  k1 : ↑c1 ≤ blo ↑x ↑x ↑y;  c2 : ℕ;  k2 : ↑c2 ≤ blo ↑y ↑y ↑x
  --> c3 : ℕ;  k3 : ↑c3 ≤ blo ↑y ↑y ↑y;  g : 0 < c0 ∧ 0 < c1 ∧ 0 < c2 ∧ 0 < c3
  --> e : s ≤ min (min (p * c0 / 131072 - b0) ((3 * (p * c1) + q * c0) / 524288 - b1)) (min ((p * c2 + q * c1) / 262144 - b2) (min ((p * c3 + 3 * (q * c2)) / 524288 - b3) (q * c3 / 131072 - b4)))
  simp only [le_min_iff] at e
  --> e : (s ≤ p * c0 / 131072 - b0 ∧ s ≤ (3 * (p * c1) + q * c0) / 524288 - b1) ∧ s ≤ (p * c2 + q * c1) / 262144 - b2 ∧ s ≤ (p * c3 + 3 * (q * c2)) / 524288 - b3 ∧ s ≤ q * c3 / 131072 - b4
  have A := T.b4 (sl_le h e.1.1) (sl_le h e.1.2) (sl_le h e.2.1) (sl_le h e.2.2.1) (sl_le h e.2.2.2)
  --> A : B4 t (↑b0 + ↑s) (↑b1 + ↑s) (↑b2 + ↑s) (↑b3 + ↑s) (↑b4 + ↑s) ≤ B4 t (↑(p * c0) / ↑131072) (↑(3 * (p * c1) + q * c0) / ↑524288) (↑(p * c2 + q * c1) / ↑262144) (↑(p * c3 + 3 * (q * c2)) / ↑524288) (↑(q * c3) / ↑131072)
  obtain ⟨t0, t1⟩ := T
  --> t0 : 0 ≤ t;  t1 : 0 ≤ 1 - t
  have B := cubic (C := (c0*(1-t)^3 + c1*(3*(1-t)^2*t) + c2*(3*(1-t)*t^2) + c3*t^3)/131072) r0 hr (by generalize 1 - t = s at t1; /-> h : 0 < s✝;  e : (s✝ ≤ p * c0 / 131072 - b0 ∧ s✝ ≤ …) ∧ s✝ ≤ (p * c2 + q * c1) / 262144 - b2 ∧ s✝ ≤ … ∧ s✝ ≤ q * c3 / 131072 - b4;  A : B4 t (↑b0 + ↑s✝) (↑b1 + ↑s✝) (↑b2 + ↑s✝) (↑b3 + ↑s✝) (↑b4 + ↑s✝) ≤ …;  s : ℝ;  t1 : 0 ≤ s  ⊢ 0 ≤ (↑c0 * s ^ 3 + ↑c1 * (3 * s ^ 2 * t) + ↑c2 * (3 * s * t ^ 2) + ↑c3 * t ^ 3) / 131072 -/ positivity)
    (le_trans (b := (blo x x x*(1-t)^3 + blo x x y*(3*(1-t)^2*t) + blo y y x*(3*(1-t)*t^2) + blo y y y*t^3)/131072) (by generalize 1 - t = s at t1; gcongr) (le_of_eq (by unfold blo Li; ring)))
  --> B : (↑c0 * (1 - t) ^ 3 + ↑c1 * (3 * (1 - t) ^ 2 * t) + ↑c2 * (3 * (1 - t) * t ^ 2) + ↑c3 * t ^ 3) / 131072 * r ^ 3 ≤ 1
  replace B := mul_le_mul_of_nonneg_left B (by unfold Li; generalize 1 - t = s at t1; positivity : 0 ≤ Li t p q)
  --> B : Li t ↑p ↑q * (… * r ^ 3) ≤ Li t ↑p ↑q * 1
  replace A := mul_le_mul_of_nonneg_right A (pow_nonneg r0 3)
  --> A : … * r ^ 3 ≤ … * r ^ 3
  simp only [B4, Li] at A B ⊢; push_cast at A
  --> B : (↑p * (1 - t) + ↑q * t) * … ≤ (↑p * (1 - t) + ↑q * t) * 1
  --> ⊢ (↑b0 * (1 - t) ^ 4 + ↑b1 * (4 * (1 - t) ^ 3 * t) + ↑b2 * (6 * (1 - t) ^ 2 * t ^ 2) + ↑b3 * (4 * (1 - t) * t ^ 3) + ↑b4 * t ^ 4 + ↑s) * r ^ 3 ≤ ↑p * (1 - t) + ↑q * t
  linear_combination A + B
def ER (x e1 e3 e4 : ℝ) := x^2*(e1 + (e3 + 4*e4*x)*x)
lemma fer_ok {y z : ℝ} {X e4 : ℕ} (e1 e3 : ℕ) (y0 : 0 ≤ y) (z0 : 0 ≤ z) (hy : y ≤ X) (hz : z ≤ e4) : 32768 * ER (y/16777216) e1 e3 z ≤ fer X e1 e3 e4 := by
  refine le_of_eq_of_le (b := (e1 + (e3 + z/4194304*y)/16777216*y)*y/131072*y/65536) (by unfold ER; ring) ?_
  --> ⊢ (↑e1 + (↑e3 + z / 4194304 * y) / 16777216 * y) * y / 131072 * y / 65536 ≤ ↑(fer X e1 e3 e4)
  unfold fer
  --> ⊢ … ≤ ↑(iup (iup ((e1 + iup (e3 + iup e4 4194304 * X) 16777216 * X) * X) 131072 * X) 65536)
  iterate 3 (refine up_div ?_; push_cast; gcongr)
  --> ⊢ z / 4194304 ≤ ↑(iup e4 4194304)
  exact up_div hz
def Cn (d P g D : ℝ) (sg e1 e3 v : ℕ) : Prop := 3*sg < d ∧ g + 32768*ER (1/(d-sg)) e1 e3 (v*D) ≤ 2^25*P/d^3
section bis
variable {d P g D : ℝ} {sg e1 e3 v : ℕ} (d0 : 0 ≤ d) (D0 : 0 ≤ D)
include d0 D0
lemma flf_ok {t : ℝ} {u qa qb pa pb da db b0 b1 b2 b3 b4 : ℕ} (T : U01 t) (H : flf u qa qb pa pb da db b0 b1 b2 b3 b4 sg e1 e3 v = 1)
    (q1 : d^2 ≤ Li t qa qb) (q2 : Li t qa qb ≤ d^2+16) (hp : Li t pa pb ≤ P) (hd : D^2 ≤ Li t da db) (hg : g ≤ B4 t b0 b1 b2 b3 b4) : Cn d P g D sg e1 e3 v := by
  unfold flf at H; rw [upd, upd] at H; extract_lets sl at H
  --> sl : ℕ;  H : (if 0 < sl ∧ fend (ils (min qa qb - 16)) sl (max da db) sg e1 e3 v = 1 then 1 else 0) = 1
  obtain ⟨s0, H⟩ := (it1 H).1
  --> s0 : 0 < sl;  H : fend (ils (min qa qb - 16)) sl (max da db) sg e1 e3 v = 1
  unfold fend at H
  --> H : (if 3 * sg < ils (min qa qb - 16) ∧ fer (iup 16777216 (ils (min qa qb - 16) - sg)) e1 e3 (v * ius (max da db)) < sl then 1 else 0) = 1
  obtain ⟨A, B⟩ := (it1 H).1
  --> A : 3 * sg < ils (min qa qb - 16)
  --> B : fer (iup 16777216 (ils (min qa qb - 16) - sg)) e1 e3 (v * ius (max da db)) < sl
  have L := ls_ok (min qa qb - 16)
  --> L : ils (min qa qb - 16) * ils (min qa qb - 16) ≤ min qa qb - 16
  generalize ils (min qa qb - 16) = dl at A B L
  --> dl : ℕ;  A : 3 * sg < dl;  B : fer (iup 16777216 (dl - sg)) e1 e3 (v * ius (max da db)) < sl
  --> L : dl * dl ≤ min qa qb - 16
  have : 0 < dl*dl := Nat.mul_pos (by omega) (by omega)
  have l := T.li (Nat.cast_le.2 (by omega : dl*dl+16 ≤ qa)) (Nat.cast_le.2 (by omega : dl*dl+16 ≤ qb))
  --> l : Li t ↑(dl * dl + 16) ↑(dl * dl + 16) ≤ Li t ↑qa ↑qb
  have ld : dl ≤ d := le_of_sq_le_sq (by simp only [Li] at l q2; push_cast at l; linarith only [l, q2]) d0
  have sd : 3*sg < d := lt_of_lt_of_le (by exact_mod_cast A) ld
  have g0 : (0:ℝ) ≤ sg := by positivity
  have dp : 0 < d := by linarith only [sd, g0]
  have ds : 0 < d - sg := by linarith only [sd, g0]
  have dn : 0 < dl - sg := by omega
  have E := (fer_ok (y := 16777216/(d-sg)) (z := v*D) (X := iup 16777216 (dl-sg)) (e4 := v*ius (max da db)) e1 e3 (by positivity) (by positivity)
    (le_trans (by gcongr; rw [Nat.cast_sub (by omega)]; gcongr) (up_div (x := 16777216) (by simp) ⟨dn, rfl⟩)) (by
      --> ⊢ ↑v * D ≤ ↑(v * ius (max da db))
      push_cast; gcongr; rw [← Real.sqrt_sq D0]; refine us_ok (hd.trans ((T.li (Nat.cast_le.2 (le_max_left da db)) (Nat.cast_le.2 (le_max_right da db))).trans_eq ?_))
      --> ⊢ Li t ↑(max da db) ↑(max da db) = ↑(max da db)
      unfold Li; ring)).trans (Nat.cast_le.2 B.le)
  --> E : 32768 * ER (16777216 / (d - ↑sg) / 16777216) (↑e1) (↑e3) (↑v * D) ≤ ↑sl
  rw [show 16777216/(d-sg)/16777216 = 1/(d-sg) by ring] at E
  --> E : 32768 * ER (1 / (d - ↑sg)) (↑e1) (↑e3) (↑v * D) ≤ ↑sl
  have F := fsl_ok (s := sl) (r := d*u/2^21) T (by positivity) le_rfl s0 (by
    --> ⊢ (d * ↑u / 2 ^ 21) ^ 2 ≤ Li t ↑(iup (qa * (u * u)) 33554432) ↑(iup (qb * (u * u)) 33554432) / 131072
    have a := T.li (up_div (k := 33554432) (c := 33554432) (n := qa*(u*u)) le_rfl) (up_div (k := 33554432) (c := 33554432) (n := qb*(u*u)) le_rfl)
    --> a : Li t (↑(qa * (u * u)) / 33554432) (↑(qb * (u * u)) / 33554432) ≤ Li t ↑(iup (qa * (u * u)) 33554432) ↑(iup (qb * (u * u)) 33554432)
    have b := mul_le_mul_of_nonneg_right q1 (sq_nonneg (u:ℝ))
    --> b : d ^ 2 * ↑u ^ 2 ≤ Li t ↑qa ↑qb * ↑u ^ 2
    simp only [Li] at a b ⊢; push_cast at a; /-> b : d ^ 2 * ↑u ^ 2 ≤ (↑qa * (1 - t) + ↑qb * t) * ↑u ^ 2;  a : ↑qa * (↑u * ↑u) / 33554432 * (1 - t) + ↑qb * (↑u * ↑u) / 33554432 * t ≤ ↑(iup (qa * (u * u)) 33554432) * (1 - t) + ↑(iup (qb * (u * u)) 33554432) * t  ⊢ (d * ↑u / 2 ^ 21) ^ 2 ≤ (↑(iup (qa * (u * u)) 33554432) * (1 - t) + ↑(iup (qb * (u * u)) 33554432) * t) / 131072 -/ linarith only [a, b])
  --> F : (B4 t ↑b0 ↑b1 ↑b2 ↑b3 ↑b4 + ↑sl) * (d * ↑u / 2 ^ 21) ^ 3 ≤ Li t ↑(pa * (u * u) / 274877906944 * u) ↑(pb * (u * u) / 274877906944 * u)
  have k (p : ℕ) : ((p*(u*u)/274877906944*u : ℕ):ℝ) ≤ p*u^3/2^38 := by
    rw [Nat.cast_mul]; /-> ⊢ ↑(p * (u * u) / 274877906944) * ↑u ≤ ↑p * ↑u ^ 3 / 2 ^ 38 -/ exact (mul_le_mul_of_nonneg_right Nat.cast_div_le (by positivity)).trans_eq (by push_cast; /-> ⊢ ↑p * (↑u * ↑u) / 274877906944 * ↑u = ↑p * ↑u ^ 3 / 2 ^ 38 -/ ring)
  have up : 0 < u := Nat.pos_of_ne_zero (by rintro rfl; /-> F : (B4 t ↑b0 ↑b1 ↑b2 ↑b3 ↑b4 + ↑sl) * (d * ↑0 / 2 ^ 21) ^ 3 ≤ Li t ↑(pa * (0 * 0) / 274877906944 * 0) ↑(pb * (0 * 0) / 274877906944 * 0);  k : ∀ (p : ℕ), ↑(p * (0 * 0) / 274877906944 * 0) ≤ ↑p * ↑0 ^ 3 / 2 ^ 38  ⊢ False -/ simp [sl, fsl] at s0)
  clear_value sl
  refine ⟨sd, le_trans (add_le_add hg E) ?_⟩
  --> ⊢ B4 t ↑b0 ↑b1 ↑b2 ↑b3 ↑b4 + ↑sl ≤ 2 ^ 25 * P / d ^ 3
  rw [le_div_iff₀ (by positivity)]
  --> ⊢ (B4 t ↑b0 ↑b1 ↑b2 ↑b3 ↑b4 + ↑sl) * d ^ 3 ≤ 2 ^ 25 * P
  refine le_trans ?_ (mul_le_mul_of_nonneg_left hp (by positivity))
  --> ⊢ (B4 t ↑b0 ↑b1 ↑b2 ↑b3 ↑b4 + ↑sl) * d ^ 3 ≤ 2 ^ 25 * Li t ↑pa ↑pb
  refine le_of_mul_le_mul_right ?_ (by positivity : (0:ℝ) < u^3/2^63)
  --> ⊢ (B4 t ↑b0 ↑b1 ↑b2 ↑b3 ↑b4 + ↑sl) * d ^ 3 * (↑u ^ 3 / 2 ^ 63) ≤ 2 ^ 25 * Li t ↑pa ↑pb * (↑u ^ 3 / 2 ^ 63)
  replace F := F.trans (T.li (k pa) (k pb))
  --> F : … ≤ Li t (↑pa * ↑u ^ 3 / 2 ^ 38) (↑pb * ↑u ^ 3 / 2 ^ 38)
  simp only [Li] at F ⊢; /-> F : … ≤ ↑pa * ↑u ^ 3 / 2 ^ 38 * (1 - t) + ↑pb * ↑u ^ 3 / 2 ^ 38 * t  ⊢ … ≤ 2 ^ 25 * (↑pa * (1 - t) + ↑pb * t) * (↑u ^ 3 / 2 ^ 63) -/ linear_combination F
lemma fbis_ok (n : ℕ) : ∀ {t : ℝ} {qa qb pa pb da db b0 b1 b2 b3 b4 : ℕ}, U01 t → fbis n qa qb pa pb da db b0 b1 b2 b3 b4 sg e1 e3 v = 1 →
    d^2 ≤ Li t qa qb → Li t qa qb + n ≤ d^2+16 → Li t pa pb ≤ P → D^2 ≤ Li t da db → g ≤ B4 t b0 b1 b2 b3 b4 → Cn d P g D sg e1 e3 v := by
  induction n with
  --> ⊢ ∀ {t : ℝ} {qa qb pa pb da db b0 b1 b2 b3 b4 : ℕ}, U01 t → fbis 0 qa qb pa pb da db b0 b1 b2 b3 b4 sg e1 e3 v = 1 → d ^ 2 ≤ Li t ↑qa ↑qb → Li t ↑qa ↑qb + ↑0 ≤ d ^ 2 + 16 → …
  | zero => intro t qa qb pa pb da db b0 b1 b2 b3 b4 _ H; rw [fbis, if_pos rfl] at H; /-> t : ℝ;  qa qb pa pb da db b0 b1 b2 b3 b4 : ℕ;  a✝ : U01 t;  H : 0 = 1 -/ simp at H
  | succ n ih =>
    --> ih : ∀ {t : ℝ} {qa qb pa pb da db b0 b1 b2 b3 b4 : ℕ}, U01 t → fbis n qa qb pa pb da db b0 b1 b2 b3 b4 sg e1 e3 v = 1 → d ^ 2 ≤ Li t ↑qa ↑qb → Li t ↑qa ↑qb + ↑n ≤ d ^ 2 + 16 → Li t ↑pa ↑pb ≤ P → D ^ 2 ≤ Li t ↑da ↑db → g ≤ B4 t ↑b0 ↑b1 ↑b2 ↑b3 ↑b4 → Cn d P g D sg e1 e3 v
    --> ⊢ ∀ {t : ℝ} {qa qb pa pb da db b0 b1 b2 b3 b4 : ℕ}, U01 t → fbis (n + 1) qa qb pa pb da db b0 b1 b2 b3 b4 sg e1 e3 v = 1 → d ^ 2 ≤ Li t ↑qa ↑qb → Li t ↑qa ↑qb + ↑(n + 1) ≤ d ^ 2 + 16 → …
    intro t qa qb pa pb da db b0 b1 b2 b3 b4 T H q1 q2 hp hd hg
    --> t : ℝ;  qa qb pa pb da db b0 b1 b2 b3 b4 : ℕ;  T : U01 t
    --> H : fbis (n + 1) qa qb pa pb da db b0 b1 b2 b3 b4 sg e1 e3 v = 1;  q1 : d ^ 2 ≤ Li t ↑qa ↑qb
    --> q2 : Li t ↑qa ↑qb + ↑(n + 1) ≤ d ^ 2 + 16;  hp : Li t ↑pa ↑pb ≤ P;  hd : D ^ 2 ≤ Li t ↑da ↑db
    --> hg : g ≤ B4 t ↑b0 ↑b1 ↑b2 ↑b3 ↑b4
    rw [fbis, if_neg (by simp), Nat.add_sub_cancel] at H
    repeat rw [upd] at H
    have U (c n : ℕ) (h : 0 < c) : (n:ℝ)/c ≤ iup n c := up_div le_rfl ⟨h, rfl⟩
    have U2 n := U 2 n (by simp)
    --> U2 : ∀ (n : ℕ), ↑n / ↑2 ≤ ↑(iup n 2)
    have V : (iup (qa+qb) 2 : ℝ) ≤ (qa+qb : ℕ)/(2:ℕ)+1 := by rw [iup, Nat.cast_succ]; gcongr; /-> ⊢ ↑((qa + qb) / 2) ≤ ↑(qa + qb) / ↑2 -/ exact Nat.cast_div_le
    have W := Nat.cast_div_le (α := ℝ) (m := pa+pb) (n := 2)
    --> W : ↑((pa + pb) / 2) ≤ ↑(pa + pb) / ↑2
    have S (x : ℝ) : x ≤ x+1 := by simp
    rcases (it1 H).1 with H | H
    --> H : qb < 3 * qa ∧ flf (seed (qa + qb)) qa qb pa pb da db b0 b1 b2 b3 b4 sg e1 e3 v = 1
    · exact flf_ok d0 D0 T H.2 q1 (le_trans (le_add_of_nonneg_right (by positivity)) q2) hp hd hg
    --> H : fbis n qa (iup (qa + qb) 2) pa ((pa + pb) / 2) da (iup (da + db) 2) b0 (iup (b0 + b1) 2) (iup (b0 + 2 * b1 + b2) 4) (iup (b0 + 3 * (b1 + b2) + b3) 8) (iup (b0 + 4 * (b1 + b3) + 6 * b2 + b4) 16) sg e1 e3 v = 1 ∧ fbis n (iup (qa + qb) 2) qb ((pa + pb) / 2) pb (iup (da + db) 2) db (iup (b0 + 4 * (b1 + b3) + 6 * b2 + b4) 16) (iup (b1 + 3 * (b2 + b3) + b4) 8) (iup (b2 + 2 * b3 + b4) 4) (iup (b3 + b4) 2) b4 sg e1 e3 v = 1
    rcases le_total t (1/2) with l | l
    --> l : t ≤ 1 / 2
    · have T' : U01 (2*t) := ⟨by linarith only [T.1], by linarith only [l]⟩
      refine ih T' H.1 (q1.trans (le_of_eq_of_le ?_ (T'.li le_rfl (U2 _)))) (le_trans ((add_le_add (T'.li (S _) V) le_rfl).trans_eq ?_) q2)
        (le_trans ((T'.li le_rfl W).trans_eq ?_) hp) (hd.trans (le_of_eq_of_le ?_ (T'.li le_rfl (U2 _))))
        (hg.trans (le_of_eq_of_le ?_ (T'.b4 le_rfl (U2 _) (U 4 _ (by simp)) (U 8 _ (by simp)) (U 16 _ (by simp))))) <;> (simp only [Li, B4]; push_cast; ring)
    --> l : 1 / 2 ≤ t
    · have T' : U01 (2*t-1) := ⟨by linarith only [l], by linarith only [T.2]⟩
      refine ih T' H.2 (q1.trans (le_of_eq_of_le ?_ (T'.li (U2 _) le_rfl))) (le_trans ((add_le_add (T'.li V (S _)) le_rfl).trans_eq ?_) q2)
        (le_trans ((T'.li W le_rfl).trans_eq ?_) hp) (hd.trans (le_of_eq_of_le ?_ (T'.li (U2 _) le_rfl)))
        (hg.trans (le_of_eq_of_le ?_ (T'.b4 (U 16 _ (by simp)) (U 8 _ (by simp)) (U 4 _ (by simp)) (U2 _) le_rfl))) <;> (simp only [Li, B4]; push_cast; ring)
end bis
lemma end_ok {w x y za zb s t ba bb : ℕ} {S du dB : ℝ} (hS : w ≤ S) (h : 0 < iew w x y za zb s t ba bb) (hu : |du - (s - t)| ≤ 2) (hB : |dB - (ba - bb)| ≤ 2) :
    ((x-y:ℝ)^2+(za-zb)^2)/2^20 ≤ (ieq x y za zb + 1 : ℕ) ∧ (ieq x y za zb + 1 : ℕ) ≤ ((x-y:ℝ)^2+(za-zb)^2)/2^20+1 ∧
    iew w x y za zb s t ba bb ≤ (S*(((x-y:ℝ)^2+(za-zb)^2)/2^20) - du*(x-y) - dB*(za-zb))/1024 ∧ du^2+dB^2 ≤ ied s t ba bb := by
  have e : ((iad x y*iad x y + iad za zb*iad za zb : ℕ):ℝ) = (x-y:ℝ)^2+(za-zb)^2 := by simp [ad_eq, sq]
  have a : ieq x y za zb ≤ ((x-y:ℝ)^2+(za-zb)^2)/2^20 := by unfold ieq; /-> ⊢ ↑((iad x y * iad x y + iad za zb * iad za zb) / 1048576) ≤ ((↑x - ↑y) ^ 2 + (↑za - ↑zb) ^ 2) / 2 ^ 20 -/ exact Nat.cast_div_le.trans_eq (by rw [e]; /-> ⊢ ((↑x - ↑y) ^ 2 + (↑za - ↑zb) ^ 2) / ↑1048576 = ((↑x - ↑y) ^ 2 + (↑za - ↑zb) ^ 2) / 2 ^ 20 -/ norm_num)
  refine ⟨by unfold ieq; exact up_div (c := 1048576) e.ge, by push_cast; linarith only [a], ?_, ?_⟩
  --> ⊢ ↑(iew w x y za zb s t ba bb) ≤ (S * (((↑x - ↑y) ^ 2 + (↑za - ↑zb) ^ 2) / 2 ^ 20) - du * (↑x - ↑y) - dB * (↑za - ↑zb)) / 1024
  · have k {u v : ℝ} (h : |u - v| ≤ 2) (z : ℝ) : (u-v)*z ≤ 2*|z| := (le_abs_self _).trans (by rw [abs_mul]; /-> u v : ℝ;  h : |u - v| ≤ 2;  z : ℝ  ⊢ |u - v| * |z| ≤ 2 * |z| -/ gcongr)
    have b := mul_le_mul hS a (by positivity) (le_trans (by positivity) hS)
    --> b : ↑w * ↑(ieq x y za zb) ≤ S * (((↑x - ↑y) ^ 2 + (↑za - ↑zb) ^ 2) / 2 ^ 20)
    unfold iew at *
    --> h : 0 < (w * ieq x y za zb + (x * t + y * s) + (za * bb + zb * ba) - (x * s + y * t + 2 * iad x y + (za * ba + zb * bb + 2 * iad za zb))) / 1024
    --> ⊢ ↑((w * ieq x y za zb + (x * t + y * s) + (za * bb + zb * ba) - (x * s + y * t + 2 * iad x y + (za * ba + zb * bb + 2 * iad za zb))) / 1024) ≤ …
    refine (sub_dn h).trans ?_
    --> ⊢ (↑(w * ieq x y za zb + (x * t + y * s) + (za * bb + zb * ba)) - ↑…) / ↑1024 ≤ …
    push_cast [ad_eq]; /-> ⊢ (↑w * ↑(ieq x y za zb) + (↑x * ↑t + ↑y * ↑s) + (↑za * ↑bb + ↑zb * ↑ba) - (↑x * ↑s + ↑y * ↑t + 2 * |↑x - ↑y| + (↑za * ↑ba + ↑zb * ↑bb + 2 * |↑za - ↑zb|))) / 1024 ≤ … -/ linarith only [b, k hu (x-y), k hB (za-zb)]
  --> ⊢ du ^ 2 + dB ^ 2 ≤ ↑(ied s t ba bb)
  · have k {u v : ℝ} (h : |u - v| ≤ 2) : u^2 ≤ (|v|+2)*(|v|+2) := by
      rw [← sq, ← sq_abs u]; gcongr; /-> ⊢ |u| ≤ |v| + 2 -/ linarith only [h, abs_sub_abs_le_abs_sub u v]
    unfold ied; push_cast [ad_eq]; /-> ⊢ du ^ 2 + dB ^ 2 ≤ (|↑s - ↑t| + 2) * (|↑s - ↑t| + 2) + (|↑ba - ↑bb| + 2) * (|↑ba - ↑bb| + 2) -/ exact add_le_add (k hu) (k hB)
lemma us2 {k z a b : ℝ} {n m : ℕ} (k0 : 0 ≤ k) (ha : a ≤ n) (hb : b ≤ m) (a0 : 0 ≤ a) (e : k^2*z = a*b) : k*√z ≤ (ius n*ius m : ℕ) := by
  rw [← Real.sqrt_sq k0, ← Real.sqrt_mul (sq_nonneg _), e, Real.sqrt_mul a0, Nat.cast_mul]
  --> ⊢ √a * √b ≤ ↑(ius n) * ↑(ius m)
  exact mul_le_mul (us_ok ha) (us_ok hb) (by positivity) (by positivity)
lemma fchk_ok {Ra Rb Za Zb w Ua Ub Ba Bb SG v VW VX EP b0 b1 b2 b3 b4 : ℕ} (H : fchk Ra Rb Za Zb w Ua Ub Ba Bb SG v VW VX EP b0 b1 b2 b3 b4 = 1)
    {c ra rb dz S ua ub dB sg V vw vx ep m u d D G : ℝ} (c0 : 0 < c) (d0 : 0 ≤ d) (D0 : 0 ≤ D) (T : U01 ((1-u)/2))
    (hd : d^2 = ra*ra+rb*rb+dz*dz - 2*ra*rb*u) (hD : D^2 = ua*ua+ub*ub+dB*dB - 2*ua*ub*u) (s0 : 0 < sg) (V0 : 0 ≤ V) (e0 : 0 ≤ ep)
    (hs : c*sg ≤ SG) (hv : 768*c^2*V ≤ v) (hg : 65536*c*G ≤ B4 ((1-u)/2) b0 b1 b2 b3 b4)
    (r1 : Ra = 1024*c*ra) (r2 : Rb = 1024*c*rb) (r3 : Za - Zb = 1024*c*dz) (w1 : w ≤ 2*c^2*S) (w2 : 2*c^2*S ≤ w+4)
    (u1 : |c^3*(ua-ub)/512 - (Ua - Ub)| ≤ 2) (u2 : |c^3*(ua+ub)/512 - ((Ua + Ub : ℕ) - (4294967296 : ℕ))| ≤ 2) (u3 : |c^3*dB/512 - (Ba - Bb)| ≤ 2)
    (v1 : 4*c^4*vw ≤ VW) (v2 : c^6*vx/2^18 ≤ VX) (v3 : 2*c^3*ep ≤ EP) :
    NQ d sg V S vw vx ep m D (S/d - (ua*ra+ub*rb+dB*dz-(ua*rb+ub*ra)*u)/d^3) G := by
  unfold fchk at H; dsimp only at H
  repeat rw [upd] at H
  obtain ⟨⟨p0, p1⟩, H⟩ := it1 H
  --> H : fbis 15 (ieq Ra Rb Za Zb + 1) (ieq (Ra + Rb) 0 Za Zb + 1) (iew w Ra Rb Za Zb Ua Ub Ba Bb) (iew w (Ra + Rb) 0 Za Zb (Ua + Ub) 4294967296 Ba Bb) (ied Ua Ub Ba Bb) (ied (Ua + Ub) 4294967296 Ba Bb) b0 b1 b2 b3 b4 SG (iup (ius (iup v 3) * ius VW) 16 + EP) (iup ((w + 4) * v) 768 + 128 * (ius (iup v 3) * ius VX)) v = 1
  --> p0 : 0 < iew w Ra Rb Za Zb Ua Ub Ba Bb;  p1 : 0 < iew w (Ra + Rb) 0 Za Zb (Ua + Ub) 4294967296 Ba Bb
  obtain ⟨x1, x2, x3, x4⟩ := end_ok w1 p0 u1 u3
  --> x1 : ((↑Ra - ↑Rb) ^ 2 + (↑Za - ↑Zb) ^ 2) / 2 ^ 20 ≤ ↑(ieq Ra Rb Za Zb + 1)
  --> x2 : ↑(ieq Ra Rb Za Zb + 1) ≤ ((↑Ra - ↑Rb) ^ 2 + (↑Za - ↑Zb) ^ 2) / 2 ^ 20 + 1
  --> x3 : ↑(iew w Ra Rb Za Zb Ua Ub Ba Bb) ≤ (2 * c ^ 2 * S * (((↑Ra - ↑Rb) ^ 2 + (↑Za - ↑Zb) ^ 2) / 2 ^ 20) - c ^ 3 * (ua - ub) / 512 * (↑Ra - ↑Rb) - c ^ 3 * dB / 512 * (↑Za - ↑Zb)) / 1024
  --> x4 : (c ^ 3 * (ua - ub) / 512) ^ 2 + (c ^ 3 * dB / 512) ^ 2 ≤ ↑(ied Ua Ub Ba Bb)
  obtain ⟨y1, y2, y3, y4⟩ := end_ok w1 p1 u2 u3
  --> y1 : ((↑(Ra + Rb) - ↑0) ^ 2 + (↑Za - ↑Zb) ^ 2) / 2 ^ 20 ≤ ↑(ieq (Ra + Rb) 0 Za Zb + 1)
  --> y2 : ↑(ieq (Ra + Rb) 0 Za Zb + 1) ≤ ((↑(Ra + Rb) - ↑0) ^ 2 + (↑Za - ↑Zb) ^ 2) / 2 ^ 20 + 1
  --> y3 : ↑(iew w (Ra + Rb) 0 Za Zb (Ua + Ub) 4294967296 Ba Bb) ≤ (2 * c ^ 2 * S * (((↑(Ra + Rb) - ↑0) ^ 2 + (↑Za - ↑Zb) ^ 2) / 2 ^ 20) - c ^ 3 * (ua + ub) / 512 * (↑(Ra + Rb) - ↑0) - c ^ 3 * dB / 512 * (↑Za - ↑Zb)) / 1024
  --> y4 : (c ^ 3 * (ua + ub) / 512) ^ 2 + (c ^ 3 * dB / 512) ^ 2 ≤ ↑(ied (Ua + Ub) 4294967296 Ba Bb)
  have S0 : 0 ≤ 2*c^2*S := le_trans (by positivity) w1
  have hV : 768*c^2*V/3 ≤ iup v 3 := up_div hv
  have E1 := add_le_add (up_div (k := 16) (c := 16) (us2 (k := 32*c^3) (z := V*vw) (by positivity) hV v1 (by positivity) (by ring))) v3
  --> E1 : 32 * c ^ 3 * √(V * vw) / 16 + 2 * c ^ 3 * ep ≤ ↑(iup (ius (iup v 3) * ius VW) 16) + ↑EP
  have E3 : 2*c^2*S*(768*c^2*V)/768 + 128*(c^4/32*√(V*vx)) ≤ (iup ((w+4)*v) 768 + 128*(ius (iup v 3)*ius VX) : ℕ) := by
    rw [Nat.cast_add, Nat.cast_mul 128]
    --> ⊢ … ≤ ↑(iup ((w + 4) * v) 768) + ↑128 * ↑(ius (iup v 3) * ius VX)
    exact add_le_add (up_div (by push_cast; gcongr)) (mul_le_mul_of_nonneg_left (us2 (by positivity) hV v2 (by positivity) (by ring)) (by simp))
  rw [← Nat.cast_add] at E1
  --> E1 : 32 * c ^ 3 * √(V * vw) / 16 + 2 * c ^ 3 * ep ≤ ↑(iup (ius (iup v 3) * ius VW) 16 + EP)
  generalize iup ((w+4)*v) 768 + 128*(ius (iup v 3)*ius VX) = e3 at H E3
  --> e3 : ℕ
  --> H : fbis 15 (ieq Ra Rb Za Zb + 1) (ieq (Ra + Rb) 0 Za Zb + 1) (iew w Ra Rb Za Zb Ua Ub Ba Bb) … (ied Ua Ub Ba Bb) (ied (Ua + Ub) 4294967296 Ba Bb) b0 b1 b2 b3 b4 SG … e3 v = 1
  --> E3 : 2 * c ^ 2 * S * (768 * c ^ 2 * V) / 768 + 128 * (c ^ 4 / 32 * √(V * vx)) ≤ ↑e3
  generalize iup (ius (iup v 3)*ius VW) 16 + EP = e1 at H E1
  --> e1 : ℕ
  --> H : fbis 15 (ieq Ra Rb Za Zb + 1) (ieq (Ra + Rb) 0 Za Zb + 1) (iew w Ra Rb Za Zb Ua Ub Ba Bb) … (ied Ua Ub Ba Bb) (ied (Ua + Ub) 4294967296 Ba Bb) b0 b1 b2 b3 b4 SG e1 e3 v = 1
  --> E1 : 32 * c ^ 3 * √(V * vw) / 16 + 2 * c ^ 3 * ep ≤ ↑e1
  obtain ⟨A, B⟩ : Cn (c*d) (c^4*(S*d^2 - (ua*ra+ub*rb+dB*dz-(ua*rb+ub*ra)*u))/512) (65536*c*G) (c^3/512*D) SG e1 e3 v := by
    refine fbis_ok (by positivity) (by positivity) 15 T H (le_of_eq_of_le ?_ (T.li x1 y1)) ((add_le_add (T.li x2 y2) le_rfl).trans_eq ?_)
      ((T.li x3 y3).trans_eq ?_) (le_of_eq_of_le ?_ (T.li x4 y4)) hg <;> (simp only [Li, Nat.cast_add, r1, r2, r3, mul_pow, hd, hD]; push_cast; ring)
  have sd : 3*sg < d := lt_of_mul_lt_mul_left (by linarith only [A, hs]) c0.le
  have dp : 0 < d := by linarith only [sd, s0]
  have ds : 0 < d - sg := by linarith only [sd, s0]
  have dS : 0 < c*d - SG := by linarith only [A, Nat.cast_nonneg (α := ℝ) SG]
  refine ⟨fun h => absurd h sd.not_ge, fun _ => ?_⟩
  --> x✝ : sg ≤ d
  --> ⊢ G ≤ S / d - … - perr (1 / max (d - sg) (sg + sg)) (1 / max (d - sg) sg) (√(V * vw) + ep) (√(V * vx)) (S * V) (V * D)
  rw [max_eq_left (by linarith only [sd]), max_eq_left (by linarith only [sd, s0])]
  --> ⊢ G ≤ … - perr (1 / (d - sg)) (1 / (d - sg)) (√(V * vw) + ep) (√(V * vx)) (S * V) (V * D)
  have X : 1/(d-sg)/c ≤ 1/(c*d-SG) := by rw [div_div]; /-> ⊢ 1 / ((d - sg) * c) ≤ 1 / (c * d - ↑SG) -/ exact one_div_le_one_div_of_le dS (by linarith only [hs])
  have x0 : 0 ≤ 1/(d-sg) := by positivity
  generalize 1/(d-sg) = x at X x0 ⊢
  --> x : ℝ;  X : x / c ≤ 1 / (c * d - ↑SG);  x0 : 0 ≤ x
  --> ⊢ G ≤ … - perr x x (√(V * vw) + ep) (√(V * vx)) (S * V) (V * D)
  generalize 1/(c*d-SG) = y at X B
  --> y : ℝ;  X : x / c ≤ y;  B : 65536 * c * G + 32768 * ER y (↑e1) (↑e3) (↑v * (c ^ 3 / 512 * D)) ≤ …
  generalize ua*ra+ub*rb+dB*dz-(ua*rb+ub*ra)*u = N at B ⊢
  --> N : ℝ;  B : … ≤ 2 ^ 25 * (c ^ 4 * (S * d ^ 2 - N) / 512) / (c * d) ^ 3
  --> ⊢ G ≤ S / d - N / d ^ 3 - perr x x (√(V * vw) + ep) (√(V * vx)) (S * V) (V * D)
  have y0 : 0 ≤ y := le_trans (by positivity) X
  have M : ER (x/c) (32*c^3*√(V*vw)/16 + 2*c^3*ep) (2*c^2*S*(768*c^2*V)/768 + 128*(c^4/32*√(V*vx))) (768*c^2*V*(c^3/512*D)) ≤ ER y e1 e3 (v*(c^3/512*D)) := by
    generalize 2*c^2*S = s at S0 E3 ⊢
    --> s : ℝ;  S0 : 0 ≤ s;  E3 : s * (768 * c ^ 2 * V) / 768 + 128 * (c ^ 4 / 32 * √(V * vx)) ≤ ↑e3
    --> ⊢ ER (x / c) … (s * (768 * c ^ 2 * V) / 768 + 128 * (c ^ 4 / 32 * √(V * vx))) … ≤ …
    unfold ER; /-> ⊢ (x / c) ^ 2 * (32 * c ^ 3 * √(V * vw) / 16 + 2 * c ^ 3 * ep + (s * (768 * c ^ 2 * V) / 768 + 128 * (c ^ 4 / 32 * √(V * vx)) + 4 * … * (x / c)) * (x / c)) ≤ y ^ 2 * (↑e1 + (↑e3 + 4 * (↑v * (c ^ 3 / 512 * D)) * y) * y) -/ gcongr ?_^2*(?_+(?_+4*(?_*_)*?_)*?_)
  rw [le_sub_iff_add_le]
  --> ⊢ G + perr x x (√(V * vw) + ep) (√(V * vx)) (S * V) (V * D) ≤ S / d - N / d ^ 3
  refine le_of_mul_le_mul_left (le_of_eq_of_le ?_ (((add_le_add le_rfl (mul_le_mul_of_nonneg_left M (by simp))).trans B).trans_eq ?_)) (by positivity : 0 < 65536*c)
  --> ⊢ 65536 * c * (G + …) = 65536 * c * G + 32768 * ER (x / c) (32 * c ^ 3 * √(V * vw) / 16 + 2 * c ^ 3 * ep) (2 * c ^ 2 * S * (768 * c ^ 2 * V) / 768 + 128 * (c ^ 4 / 32 * √(V * vx))) (768 * c ^ 2 * V * (c ^ 3 / 512 * D))
  · unfold ER perr; generalize √(V*vw) = a; generalize √(V*vx) = b; field_simp; /-> a b : ℝ  ⊢ 65536 * (G + x ^ 2 * (a + ep + x * S * V + x * b * (1 + 1) + x ^ 2 * V * D * (1 + 1 + 1))) * 32 * 16 * 512 = 65536 * G * 32 * 16 * 512 + x ^ 2 * 32768 * (32 * (a * 32 + ep * 16 * 2) * 512 + x * 16 * ((S * V * 32 * 2 + b * 128) * 512 + x * V * D * 32 * 768 * 4)) -/ ring
  --> ⊢ 2 ^ 25 * (c ^ 4 * (S * d ^ 2 - N) / 512) / (c * d) ^ 3 = 65536 * c * (S / d - N / d ^ 3)
  · field_simp; /-> ⊢ 2 ^ 25 * (S * d ^ 2 - N) = (S * d ^ 2 - N) * 512 * 65536 -/ ring
lemma fb_ok {φ : ℝ} {f g : ℕ} (hf : f ≤ φ) (hg : φ ≤ g) (h p n : ℕ) : h - 2^31 + φ*(p-n)/6291456 ≤ ifb h f g p n := by
  have k (a b : ℕ) : (a:ℝ) - b ≤ (a - b : ℕ) := by rw [sub_le_iff_le_add]; /-> ⊢ ↑a ≤ ↑(a - b) + ↑b -/ exact_mod_cast le_tsub_add
  have e : (p:ℝ) - n = (p-n : ℕ) - (n-p : ℕ) := by rw [sub_eq_sub_iff_add_eq_add]; norm_cast; /-> ⊢ p + (n - p) = p - n + n -/ omega
  unfold ifb
  --> ⊢ … ≤ ↑(h + iup (g * (p - n)) 6291456 - (2147483648 + f * (n - p) / 6291456))
  refine le_trans ?_ (k _ _)
  --> ⊢ … ≤ ↑(h + iup (g * (p - n)) 6291456) - ↑…
  rw [e]; generalize p - n = x; generalize n - p = y
  --> x y : ℕ
  --> ⊢ ↑h - 2 ^ 31 + φ * (↑x - ↑y) / 6291456 ≤ ↑(h + iup (g * x) 6291456) - ↑(2147483648 + f * y / 6291456)
  have a : φ*x/6291456 ≤ iup (g*x) 6291456 := up_div (by push_cast; /-> ⊢ φ * ↑x ≤ ↑g * ↑x -/ gcongr)
  have b : ((f*y/6291456 : ℕ):ℝ) ≤ φ*y/6291456 := Nat.cast_div_le.trans (by push_cast; /-> ⊢ ↑f * ↑y / 6291456 ≤ φ * ↑y / 6291456 -/ gcongr)
  push_cast; /-> ⊢ ↑h - 2 ^ 31 + φ * (↑x - ↑y) / 6291456 ≤ ↑h + ↑(iup (g * x) 6291456) - (2147483648 + ↑(f * y / 6291456)) -/ linarith only [a, b]
lemma flo_ok {φ κ : ℝ} {c g : ℕ} (p0 : 0 ≤ φ) (hg : φ ≤ g) (hc : κ ≤ c) (k : ℕ) : κ*(φ*(k-2^40))^2/2^106 ≤ flo c g k := by
  unfold flo; extract_lets x
  --> x : ℕ
  --> ⊢ κ * (φ * (↑k - 2 ^ 40)) ^ 2 / 2 ^ 106 ≤ ↑(iup (iup (iup c 1048576 * x) 67108864 * x) 1048576)
  have a : |φ*(k-2^40)|/1048576 ≤ (x:ℝ) := up_div (by push_cast [ad_eq]; rw [abs_mul, abs_of_nonneg p0]; norm_num; /-> ⊢ φ * |↑k - 1099511627776| ≤ ↑g * |↑k - 1099511627776| -/ gcongr)
  have b : κ/1048576 ≤ iup c 1048576 := up_div hc
  clear_value x
  generalize iup c 1048576 = C at *
  --> C : ℕ;  b : κ / 1048576 ≤ ↑C
  --> ⊢ κ * (φ * (↑k - 2 ^ 40)) ^ 2 / 2 ^ 106 ≤ ↑(iup (iup (C * x) 67108864 * x) 1048576)
  rw [← sq_abs]; have y0 := abs_nonneg (φ*(k-2^40)); generalize |φ*(k-2^40)| = y at *
  --> y : ℝ;  a : y / 1048576 ≤ ↑x;  y0 : 0 ≤ y
  --> ⊢ κ * y ^ 2 / 2 ^ 106 ≤ ↑(iup (iup (C * x) 67108864 * x) 1048576)
  refine le_trans (b := C*(y/1048576)/67108864*(y/1048576)/1048576) (by linarith only [mul_le_mul_of_nonneg_right b (sq_nonneg y)]) ?_
  --> ⊢ ↑C * (y / 1048576) / 67108864 * (y / 1048576) / 1048576 ≤ ↑(iup (iup (C * x) 67108864 * x) 1048576)
  iterate 2 (refine up_div ?_; push_cast; gcongr)
def Nz (a m : ℕ) : Prop := inz a m ≤ fr m ∧ ∀ k < fr m, ft a (fo m + k) = ifz a m k
def zf (a m k : ℕ) : ℝ := ifz a m k - 32768
lemma dt_ok (a b m p q : ℕ) : (idt (ipk a m p) (ipk b m q) : ℝ) = ∑ i ∈ range 4, zf a m (p+i) * zf b m (q+i) + 12884901888 := by
  have L (a k) : ifz a m k < 65536 := by unfold ifz; /-> ⊢ (if ist a m ≤ k ∧ k < inz a m then ft a (fo m + k) % 65536 else 32768) < 65536 -/ split_ifs <;> omega
  have D (a k) : ipk a m k % 65536 = ifz a m k ∧ ipk a m k / 65536 % 65536 = ifz a m (k+1) ∧ ipk a m k / 4294967296 % 65536 = ifz a m (k+2) ∧ ipk a m k / 281474976710656 = ifz a m (k+3) := by
    have := L a k; have := L a (k+1); have := L a (k+2); unfold ipk; /-> this✝¹ : ifz a m k < 65536;  this✝ : ifz a m (k + 1) < 65536;  this : ifz a m (k + 2) < 65536  ⊢ (long) -/ omega
  obtain ⟨x0, x1, x2, x3⟩ := D a p
  --> x0 : ipk a m p % 65536 = ifz a m p;  x1 : ipk a m p / 65536 % 65536 = ifz a m (p + 1)
  --> x2 : ipk a m p / 4294967296 % 65536 = ifz a m (p + 2)
  --> x3 : ipk a m p / 281474976710656 = ifz a m (p + 3)
  obtain ⟨y0, y1, y2, y3⟩ := D b q
  --> y0 : ipk b m q % 65536 = ifz b m q;  y1 : ipk b m q / 65536 % 65536 = ifz b m (q + 1)
  --> y2 : ipk b m q / 4294967296 % 65536 = ifz b m (q + 2)
  --> y3 : ipk b m q / 281474976710656 = ifz b m (q + 3)
  unfold idt
  rw [x0, x1, x2, x3, y0, y1, y2, y3, Nat.cast_sub (Nat.le_add_left_of_le (by linarith only [L a p, L a (p+1), L a (p+2), L a (p+3), L b q, L b (q+1), L b (q+2), L b (q+3)]))]
  --> ⊢ ↑(ifz a m p * ifz b m q + ifz a m (p + 1) * ifz b m (q + 1) + ifz a m (p + 2) * ifz b m (q + 2) + ifz a m (p + 3) * ifz b m (q + 3) + 17179869184) - ↑(32768 * (ifz a m p + ifz b m q + ifz a m (p + 1) + ifz b m (q + 1) + ifz a m (p + 2) + ifz b m (q + 2) + ifz a m (p + 3) + ifz b m (q + 3))) = …
  simp only [sum_range_succ, sum_range_zero, zf, add_zero]; push_cast; ring
lemma kn_ok {m e a b} (A : Nz a m) (B : Nz b m) (h : 0 < ikn m e a b) : kd m e a b = ikn m e a b - 2^40 := by
  have K : kd m e a b = ∑ k ∈ range (fr m - e*fq m), zf a m (e*fq m+k) * zf b m k := by
    simp only [kd]; push_cast; rw [mul_sum, ← sum_sub_distrib]
    --> ⊢ ∑ x ∈ range (fr m - e * fq m), (↑(ft a (fo m + e * fq m + x)) * ↑(ft b (fo m + x)) + 1073741824 - 32768 * (↑(ft a (fo m + e * fq m + x)) + ↑(ft b (fo m + x)))) = …
    refine sum_congr rfl fun k hk => ?_
    --> k : ℕ;  hk : k ∈ range (fr m - e * fq m)
    --> ⊢ ↑(ft a (fo m + e * fq m + k)) * ↑(ft b (fo m + k)) + 1073741824 - 32768 * (↑(ft a (fo m + e * fq m + k)) + ↑(ft b (fo m + k))) = zf a m (e * fq m + k) * zf b m k
    rw [mem_range] at hk; rw [add_assoc (fo m), A.2 _ (by omega), B.2 _ (by omega), zf, zf]; /-> hk : k < fr m - e * fq m  ⊢ ↑(ifz a m (e * fq m + k)) * ↑(ifz b m k) + 1073741824 - 32768 * (↑(ifz a m (e * fq m + k)) + ↑(ifz b m k)) = (↑(ifz a m (e * fq m + k)) - 32768) * (↑(ifz b m k) - 32768) -/ ring
  have O : (if e = 0 then 0 else e*fq m) = e*fq m := by split_ifs with k <;> simp [k]
  rw [K]; unfold ikn at h ⊢; simp only [O] at h ⊢
  --> h : 0 < ∑ x ∈ range ((min (inz a m - e * fq m) (inz b m) - ist b m + 3) / 4), idt (ipk a m (e * fq m + (ist b m + 4 * x))) (ipk b m (ist b m + 4 * x)) + 1099511627776 - 12884901888 * ((min (inz a m - e * fq m) (inz b m) - ist b m + 3) / 4)
  --> ⊢ ∑ k ∈ range (fr m - e * fq m), zf a m (e * fq m + k) * zf b m k = ↑(∑ x ∈ range ((min (inz a m - e * fq m) (inz b m) - ist b m + 3) / 4), idt (ipk a m (e * fq m + (ist b m + 4 * x))) (ipk b m (ist b m + 4 * x)) + 1099511627776 - 12884901888 * ((min (inz a m - e * fq m) (inz b m) - ist b m + 3) / 4)) - 2 ^ 40
  rw [Nat.cast_sub (Nat.lt_of_sub_pos h).le]
  --> ⊢ … = ↑(… + 1099511627776) - ↑(12884901888 * …) - 2 ^ 40
  clear h K O
  generalize e*fq m = o
  --> o : ℕ
  --> ⊢ ∑ k ∈ range (fr m - o), zf a m (o + k) * zf b m k = ↑(∑ x ∈ range ((min (inz a m - o) (inz b m) - ist b m + 3) / 4), idt (ipk a m (o + (ist b m + 4 * x))) (ipk b m (ist b m + 4 * x)) + 1099511627776) - ↑(12884901888 * ((min (inz a m - o) (inz b m) - ist b m + 3) / 4)) - 2 ^ 40
  have a1 := A.1
  --> a1 : inz a m ≤ fr m
  have S (N) (h : min (inz a m - o) (inz b m) ≤ N) : ∑ k ∈ range N, zf a m (o+k) * zf b m k = _ :=
    (sum_subset (range_mono h) (by intro k _ h; rw [mem_range] at h; unfold zf ifz; split_ifs <;> first | omega | simp)).symm
  --> S : ∀ (N : ℕ), min (inz a m - o) (inz b m) ≤ N → ∑ k ∈ range N, zf a m (o + k) * zf b m k = ∑ x ∈ range (min (inz a m - o) (inz b m)), zf a m (o + x) * zf b m x
  have I (s n : ℕ) : ∑ k ∈ range n, (idt (ipk a m (o+(s+4*k))) (ipk b m (s+4*k)) : ℝ) = ∑ k ∈ range (4*n), zf a m (o+(s+k)) * zf b m (s+k) + 12884901888*n := by
    induction n with
    --> ⊢ ∑ k ∈ range 0, … = ∑ k ∈ range (4 * 0), … + 12884901888 * ↑0
    | zero => simp
    --> ih : ∑ k ∈ range n, ↑(idt (ipk a m (o + (s + 4 * k))) (ipk b m (s + 4 * k))) = ∑ k ∈ range (4 * n), zf a m (o + (s + k)) * zf b m (s + k) + 12884901888 * ↑n
    --> ⊢ ∑ k ∈ range (n + 1), … = ∑ k ∈ range (4 * (n + 1)), … + 12884901888 * ↑(n + 1)
    | succ n ih => rw [sum_range_succ, ih, dt_ok, Nat.mul_succ, sum_range_add _ (4*n) 4]; simp only [Nat.add_assoc]; push_cast; /-> ⊢ ∑ k ∈ range (4 * n), … + 12884901888 * ↑n + (∑ x ∈ range 4, zf a m (o + (s + (4 * n + x))) * zf b m (s + (4 * n + x)) + 12884901888) = ∑ k ∈ range (4 * n), zf a m (o + (s + k)) * zf b m (s + k) + ∑ x ∈ range 4, zf a m (o + (s + (4 * n + x))) * zf b m (s + (4 * n + x)) + 12884901888 * (↑n + 1) -/ ring
  have Z : ∑ k ∈ range (ist b m), zf a m (o+k) * zf b m k = 0 := sum_eq_zero fun k h => mul_eq_zero_of_right _ (by
    --> k : ℕ;  h : k ∈ range (ist b m)  ⊢ zf b m k = 0
    rw [mem_range] at h; unfold zf ifz; rw [if_neg (by omega)]; /-> h : k < ist b m  ⊢ ↑32768 - 32768 = 0 -/ simp)
  rw [S _ (by omega), ← S (ist b m + 4*((min (inz a m - o) (inz b m) - ist b m + 3)/4)) (by omega)]
  --> ⊢ ∑ k ∈ range (ist b m + 4 * …), zf a m (o + k) * zf b m k = ↑(∑ x ∈ range …, idt (ipk a m (o + (ist b m + 4 * x))) (ipk b m (ist b m + 4 * x)) + 1099511627776) - ↑(12884901888 * ((min (inz a m - o) (inz b m) - ist b m + 3) / 4)) - 2 ^ 40
  generalize (min (inz a m - o) (inz b m) - ist b m + 3)/4 = n
  --> n : ℕ
  --> ⊢ ∑ k ∈ range (ist b m + 4 * n), zf a m (o + k) * zf b m k = ↑(∑ x ∈ range n, … + 1099511627776) - ↑(12884901888 * n) - 2 ^ 40
  push_cast; rw [I, sum_range_add, Z]; /-> ⊢ 0 + ∑ x ∈ range (4 * n), zf a m (o + (ist b m + x)) * zf b m (ist b m + x) = ∑ k ∈ range (4 * n), zf a m (o + (ist b m + k)) * zf b m (ist b m + k) + 12884901888 * ↑n + 1099511627776 - 12884901888 * ↑n - 2 ^ 40 -/ ring
def Nx (j a : ℕ) (c : ℝ) : Prop := (∀ i < 19, ixr c a i ≤ ixi j a i) ∧ ∀ i < 6, ixi j a i ≤ ixr c a i + ((if i < 2 then 0 else 2 : ℕ) : ℝ)
lemma Nx.ok {j a c} (h : Nx j a c) : (ixi j a 0 = 1024*c*nd a 0 ∧ ixi j a 1 = 1024*c*nd a 1 + 8388608 ∧ ixi j a 2 ≤ 2*c^2*nd a 2 ∧ 2*c^2*nd a 2 ≤ ixi j a 2 + 2 ∧
    ixi j a 3 ≤ c^3*(nd a 0*nd a 3)/512 + 2147483649 ∧ c^3*(nd a 0*nd a 3)/512 + 2147483647 ≤ ixi j a 3 ∧
    ixi j a 4 ≤ c^3*nd a 4/512 + 2147483649 ∧ c^3*nd a 4/512 + 2147483647 ≤ ixi j a 4 ∧
    4*c^4*nd a 7 ≤ ixi j a 7 ∧ c^6*nd a 8/262144 ≤ ixi j a 8 ∧ 2*c^3*nd a 9 ≤ ixi j a 9) ∧
    ixi j a 5 ≤ √(2*c)*fs a*2^28 ∧ √(2*c)*fs a*2^28 ≤ ixi j a 5 + 2 ∧ 16*c*nd a 6 ≤ ixi j a 6 ∧ 65536*c*nd a 5 + 2^30 ≤ ixi j a 10 := by
  have A : ∀ i < 11, _ := fun i hi => h.1 i (by omega)
  --> A : ∀ i < 11, ixr c a i ≤ ↑(ixi j a i)
  have B := h.2
  --> B : ∀ i < 6, ↑(ixi j a i) ≤ ixr c a i + ↑(if i < 2 then 0 else 2)
  simp only [Nat.forall_lt_succ_right, ixr, Nat.reduceEqDiff, Nat.reduceLT, ↓reduceIte, Nat.cast_zero, Nat.cast_ofNat, Nat.not_lt_zero, false_imp_iff, implies_true, true_and] at A B
  --> B : ((((↑(ixi j a 0) ≤ 1024 * c * nd a 0 + 0 ∧ ↑(ixi j a 1) ≤ 1024 * c * nd a 1 + 8388608 + 0) ∧ ↑(ixi j a 2) ≤ 2 * c ^ 2 * nd a 2 - 2 + 2) ∧ ↑(ixi j a 3) ≤ c ^ 3 * (nd a 0 * nd a 3) / 512 + 2147483647 + 2) ∧ ↑(ixi j a 4) ≤ c ^ 3 * nd a 4 / 512 + 2147483647 + 2) ∧ ↑(ixi j a 5) ≤ √(2 * c) * fs a * 268435456 - 2 + 2
  casesm* _ ∧ _
  --> right✝¹⁴ : 65536 * c * nd a 5 + 1073741824 ≤ ↑(ixi j a 10)
  --> right✝¹³ : ↑(ixi j a 5) ≤ √(2 * c) * fs a * 268435456 - 2 + 2
  --> right✝¹² : 2 * c ^ 3 * nd a 9 ≤ ↑(ixi j a 9)
  --> right✝¹¹ : ↑(ixi j a 4) ≤ c ^ 3 * nd a 4 / 512 + 2147483647 + 2
  --> right✝¹⁰ : c ^ 6 * nd a 8 / 262144 ≤ ↑(ixi j a 8)
  --> right✝⁹ : ↑(ixi j a 3) ≤ c ^ 3 * (nd a 0 * nd a 3) / 512 + 2147483647 + 2
  --> right✝⁸ : 4 * c ^ 4 * nd a 7 ≤ ↑(ixi j a 7);  right✝⁷ : ↑(ixi j a 2) ≤ 2 * c ^ 2 * nd a 2 - 2 + 2
  --> right✝⁶ : 16 * c * nd a 6 ≤ ↑(ixi j a 6);  left✝¹ : ↑(ixi j a 0) ≤ 1024 * c * nd a 0 + 0
  --> right✝⁵ : ↑(ixi j a 1) ≤ 1024 * c * nd a 1 + 8388608 + 0
  --> right✝⁴ : √(2 * c) * fs a * 268435456 - 2 ≤ ↑(ixi j a 5)
  --> right✝³ : c ^ 3 * nd a 4 / 512 + 2147483647 ≤ ↑(ixi j a 4)
  --> right✝² : c ^ 3 * (nd a 0 * nd a 3) / 512 + 2147483647 ≤ ↑(ixi j a 3)
  --> right✝¹ : 2 * c ^ 2 * nd a 2 - 2 ≤ ↑(ixi j a 2);  left✝ : 1024 * c * nd a 0 ≤ ↑(ixi j a 0)
  --> right✝ : 1024 * c * nd a 1 + 8388608 ≤ ↑(ixi j a 1)
  constructorm* _ ∧ _ <;> linarith
lemma Nx.lo {j a c m} (h : Nx j a c) (h0 : 0 < m) (h5 : m < 5) : 1048576*rbe a m ≤ ixi j a (m+10) ∧ 1073741824*rs a m/c ≤ ixi j a (m+14) := by
  have A := And.intro (h.1 (m+10) (by omega)) (h.1 (m+14) (by omega))
  --> A : ixr c a (m + 10) ≤ ↑(ixi j a (m + 10)) ∧ ixr c a (m + 14) ≤ ↑(ixi j a (m + 14))
  interval_cases m <;> simpa [ixr] using A
structure FX : Prop where
  nz : ∀ a < vN, ∀ m < 5, Nz a m
  nx : ∀ a < vN, ∀ j < 15, j < ilv a ∨ Nx j a (8192/(2^j : ℕ))
open Real in
lemma FX.ok (F : FX) {e a b} (ha : a < vN) (hb : b < vN) (H : fast e a b = 1) {t θ d D m : ℝ} (ht : 2^e = t)
    (R : ∀ a < vN, ∀ m < 5, 0 ≤ rs a m) (Rt : ∀ m < 5, t = 1 ∨ rs b m = 0) (s0 : 0 < nd a 6) (s1 : 0 < nd b 6) (e0 : 0 < nd a 9) (e1 : 0 < nd b 9) (d0 : 0 ≤ d) (D0 : 0 ≤ D)
    (hd : d^2 = nd a 0*nd a 0+(t*nd b 0)*(t*nd b 0)+(nd a 1-t*nd b 1)*(nd a 1-t*nd b 1) - 2*nd a 0*(t*nd b 0)*cos θ)
    (hD : D^2 = (nd a 0*nd a 3)*(nd a 0*nd a 3)+(t^3*(nd b 0*nd b 3))*(t^3*(nd b 0*nd b 3))+(nd a 4-t^3*nd b 4)*(nd a 4-t^3*nd b 4) - 2*(nd a 0*nd a 3)*(t^3*(nd b 0*nd b 3))*cos θ) :
    NQ d (nd a 6+t*nd b 6) ((nd a 6*nd a 6+(t*nd b 6)*(t*nd b 6))/3) (nd a 2+t^2*nd b 2) (nd a 7+t^4*nd b 7) (nd a 8+t^6*nd b 8) (nd a 9+t^3*nd b 9) m D
      ((nd a 2+t^2*nd b 2)/d - (nd a 0*nd a 3*nd a 0+t^3*(nd b 0*nd b 3)*(t*nd b 0)+(nd a 4-t^3*nd b 4)*(nd a 1-t*nd b 1)-(nd a 0*nd a 3*(t*nd b 0)+t^3*(nd b 0*nd b 3)*nd a 0)*cos θ)/d^3)
      (nd a 5 + t*nd b 5 + ∑ m ∈ range 5, (cos (m*θ) * (fs a * (√2^e * fs b) * kd m e a b) + loss a b m (fs a * (√2^e * fs b) * kd m e a b))) := by
  unfold fast at H; extract_lets j at H
  --> j : ℕ
  --> H : fgo (j + e) j a b (ikn 0 e a b) (ikn 1 e a b) (ikn 2 e a b) (ikn 3 e a b) (ikn 4 e a b) = 1
  have ja : ilv a ≤ j + e ∧ ilv b ≤ j := by omega
  clear_value j
  unfold fgo at H; extract_lets f g h at H
  --> f g h : ℕ
  obtain ⟨⟨j15, k0, k1, k2, k3, k4⟩, H'⟩ := it1 H
  --> j15 : j + e < 15;  k0 : 0 < ikn 0 e a b;  k1 : 0 < ikn 1 e a b;  k2 : 0 < ikn 2 e a b
  --> k3 : 0 < ikn 3 e a b;  k4 : 0 < ikn 4 e a b
  clear H
  have tp : 0 < t := ht ▸ by positivity
  obtain ⟨c, c0, A, B⟩ : ∃ c, 0 < c ∧ Nx (j+e) a c ∧ Nx j b (c*t) := ⟨_, by positivity, (F.nx a ha _ j15).resolve_left (by omega), by
    --> ⊢ Nx j b (8192 / ↑(2 ^ (j + e)) * t)
    convert (F.nx b hb j (by omega)).resolve_left (by omega) using 1; rw [← ht]; push_cast; rw [pow_add]; /-> ⊢ 8192 / (2 ^ j * 2 ^ e) * 2 ^ e = 8192 / 2 ^ j -/ field_simp⟩
  obtain ⟨a1, a2, a3, a4⟩ := A.ok.2
  --> a1 : ↑(ixi (j + e) a 5) ≤ √(2 * c) * fs a * 2 ^ 28
  --> a2 : √(2 * c) * fs a * 2 ^ 28 ≤ ↑(ixi (j + e) a 5) + 2;  a3 : 16 * c * nd a 6 ≤ ↑(ixi (j + e) a 6)
  --> a4 : 65536 * c * nd a 5 + 2 ^ 30 ≤ ↑(ixi (j + e) a 10)
  obtain ⟨b1, b2, b3, b4⟩ := B.ok.2
  --> b1 : ↑(ixi j b 5) ≤ √(2 * (c * t)) * fs b * 2 ^ 28
  --> b2 : √(2 * (c * t)) * fs b * 2 ^ 28 ≤ ↑(ixi j b 5) + 2;  b3 : 16 * (c * t) * nd b 6 ≤ ↑(ixi j b 6)
  --> b4 : 65536 * (c * t) * nd b 5 + 2 ^ 30 ≤ ↑(ixi j b 10)
  have T : U01 ((1-cos θ)/2) := ⟨by linarith only [cos_le_one θ], by linarith only [neg_one_le_cos θ]⟩
  refine fchk_ok H' c0 d0 D0 T hd hD (by positivity) (by positivity) (by positivity) ?_ ?_ ?_ ?_ ?_ ?_ ?_ ?_ ?_ ?_ ?_ ?_ ?_ ?_ <;> clear H' hd hD
  --> ⊢ c * (nd a 6 + t * nd b 6) ≤ ↑(iup (ixi (j + e) a 6 + ixi j b 6) 16)
  · exact le_of_eq_of_le (b := 16*(c*(nd a 6+t*nd b 6))/16) (by ring) (up_div (by push_cast; /-> ⊢ 16 * (c * (nd a 6 + t * nd b 6)) ≤ ↑(ixi (j + e) a 6) + ↑(ixi j b 6) -/ linarith only [a3, b3]))
  --> ⊢ 768 * c ^ 2 * … ≤ ↑(ixi (j + e) a 6 * ixi (j + e) a 6 + ixi j b 6 * ixi j b 6)
  · push_cast; /-> ⊢ … ≤ ↑(ixi (j + e) a 6) * ↑(ixi (j + e) a 6) + ↑(ixi j b 6) * ↑(ixi j b 6) -/ linarith only [mul_self_le_mul_self (by positivity) a3, mul_self_le_mul_self (by positivity) b3]
  · have E : (√(2*c)*fs a*2^28)*(√(2*(c*t))*fs b*2^28)/2097152 = 2^36*c*(fs a*(√2^e*fs b)) := by
      have : √(2*(c*t)) = √(2*c)*√2^e := by
        rw [← mul_assoc, sqrt_mul' _ tp.le, show t = (√2^e)^2 by rw [pow_right_comm]; simp [ht], sqrt_sq (by positivity)]
      rw [this]; /-> ⊢ √(2 * c) * fs a * 2 ^ 28 * (√(2 * c) * √2 ^ e * fs b * 2 ^ 28) / 2097152 = … -/ linear_combination 2^35*(fs a*(√2^e*fs b))*sq_sqrt (by positivity : 0 ≤ 2*c)
    generalize fs a*(√2^e*fs b) = p at E ⊢
    --> p : ℝ;  E : √(2 * c) * fs a * 2 ^ 28 * (√(2 * (c * t)) * fs b * 2 ^ 28) / 2097152 = 2 ^ 36 * c * p
    --> ⊢ (long)
    have hf : f ≤ 2^36*c*p := E ▸ Nat.cast_div_le.trans (by
      --> ⊢ ↑(ixi (j + e) a 5 * ixi j b 5) / ↑2097152 ≤ √(2 * c) * fs a * 2 ^ 28 * (√(2 * (c * t)) * fs b * 2 ^ 28) / 2097152
      push_cast; /-> ⊢ ↑(ixi (j + e) a 5) * ↑(ixi j b 5) / 2097152 ≤ … -/ exact div_le_div_of_nonneg_right (mul_le_mul a1 b1 (by positivity) (le_trans (by positivity) a1)) (by simp))
    have hg : 2^36*c*p ≤ g := E ▸ up_div (by push_cast; /-> ⊢ √(2 * c) * fs a * 2 ^ 28 * (√(2 * (c * t)) * fs b * 2 ^ 28) ≤ (↑(ixi (j + e) a 5) + 2) * (↑(ixi j b 5) + 2) -/ exact mul_le_mul a2 b2 (le_trans (by positivity) b1) (by positivity))
    have K m (h5 : m < 5) := kn_ok (e := e) (F.nz a ha m h5) (F.nz b hb m h5)
    --> K : ∀ m < 5, 0 < ikn m e a b → kd m e a b = ↑(ikn m e a b) - 2 ^ 40  ⊢ (long)
    have L m (h0 : 0 < m) (h5 : m < 5) : 65536*c*loss a b m (p*(ikn m e a b - 2^40)) ≤ fls (j+e) j a b m g (ikn m e a b) := by
      obtain ⟨x1, x2⟩ := A.lo h0 h5
      --> x1 : 1048576 * rbe a m ≤ ↑(ixi (j + e) a (m + 10))
      --> x2 : 1073741824 * rs a m / c ≤ ↑(ixi (j + e) a (m + 14))
      obtain ⟨y1, y2⟩ := B.lo h0 h5
      --> y1 : 1048576 * rbe b m ≤ ↑(ixi j b (m + 10))
      --> y2 : 1073741824 * rs b m / (c * t) ≤ ↑(ixi j b (m + 14))
      have := R a ha m h5; have := R b hb m h5
      --> this✝ : 0 ≤ rs a m;  this : 0 ≤ rs b m
      unfold fls
      --> ⊢ … ≤ ↑(flo (ixi (j + e) a (m + 10) * ixi j b (m + 14) + ixi j b (m + 10) * ixi (j + e) a (m + 14)) g (ikn m e a b))
      refine le_of_eq_of_le ?_ (flo_ok (le_trans (by positivity) hf) hg ((add_le_add (mul_le_mul x1 y2 (by positivity) (by positivity)) (mul_le_mul y1 x2 (by positivity) (by positivity))).trans_eq (by push_cast; rfl)) _)
      --> ⊢ … = (1048576 * rbe a m * (1073741824 * rs b m / (c * t)) + 1048576 * rbe b m * (1073741824 * rs a m / c)) * (2 ^ 36 * c * p * (↑(ikn m e a b) - 2 ^ 40)) ^ 2 / 2 ^ 106
      unfold loss; /-> ⊢ 65536 * c * ((rbe a m * rs b m + rbe b m * rs a m) * (p * (↑(ikn m e a b) - 2 ^ 40)) * (p * (↑(ikn m e a b) - 2 ^ 40))) = … -/ rcases Rt m h5 with z | z <;> rw [z] <;> field_simp <;> ring
    have Hh : h = ixi (j+e) a 10 + ixi j b 10 + fls (j+e) j a b 1 g (ikn 1 e a b) + fls (j+e) j a b 2 g (ikn 2 e a b) + fls (j+e) j a b 3 g (ikn 3 e a b) + fls (j+e) j a b 4 g (ikn 4 e a b) := rfl
    have Z (k) : loss a b 0 k = 0 := by simp [loss, rbe]
    have Q := fb_ok hf hg h
    --> Q : ∀ (p_1 n : ℕ), ↑h - 2 ^ 31 + 2 ^ 36 * c * p * (↑p_1 - ↑n) / 6291456 ≤ ↑(ifb h f g p_1 n)
    --> ⊢ (long)
    refine le_trans ?_ (T.b4 (Q _ _) (Q _ _) (Q _ _) (Q _ _) (Q _ _))
    clear_value h f g
    simp only [sum_range_succ, sum_range_zero, K 0 (by simp) k0, K 1 (by simp) k1, K 2 (by simp) k2, K 3 (by simp) k3, K 4 (by simp) k4, Z, B4, Hh]
    push_cast
    rw [show 4*θ = 2*(2*θ) by ring, cos_two_mul (2*θ), cos_two_mul, cos_three_mul, zero_mul, one_mul, cos_zero]
    linear_combination a4 + b4 + L 1 (by simp) (by simp) + L 2 (by simp) (by simp) + L 3 (by simp) (by simp) + L 4 (by simp) (by simp)
  --> ⊢ ↑(ixi (j + e) a 0) = 1024 * c * nd a 0
  all_goals
    obtain ⟨x0, x1, x2, x3, x4, x5, x6, x7, x8, x9, x10⟩ := A.ok.1
    obtain ⟨y0, y1, y2, y3, y4, y5, y6, y7, y8, y9, y10⟩ := B.ok.1
    push_cast
    first | (rw [abs_le]; constructor <;> linarith only [x4, x5, x6, x7, y4, y5, y6, y7]) | linarith only [x0, x1, x2, x3, x8, x9, x10, y0, y1, y2, y3, y8, y9, y10]
end QB.Fx
end
noncomputable section
open MeasureTheory Finset Filter Topology Numerics
namespace QB
lemma tay1 {r : ℝ} (h : 0 < r) : 1 + (1-r^2)/2 + 3/8*(1-r^2)^2 + 5/16*(1-r^2)^3 ≤ 1/r := by
  have : 1/r - (1 + (1-r^2)/2 + 3/8*(1-r^2)^2 + 5/16*(1-r^2)^3) = (r-1)^4*(5*r^3+20*r^2+29*r+16)/(16*r) := by
    field_simp; /-> ⊢ 2 * 8 * 16 - r * (((2 + (1 - r ^ 2)) * 8 + (1 - r ^ 2) ^ 2 * 2 * 3) * 16 + (1 - r ^ 2) ^ 3 * 2 * 8 * 5) = 2 * 8 * (r - 1) ^ 4 * (r * (r * (r * 5 + 20) + 29) + 16) -/ ring
  rw [← sub_nonneg, this]; /-> ⊢ 0 ≤ (r - 1) ^ 4 * (5 * r ^ 3 + 20 * r ^ 2 + 29 * r + 16) / (16 * r) -/ positivity
lemma tay3 {r M : ℝ} (h : 0 < r) (h1 : 1 ≤ M) (h2 : 1/r ≤ M) :
    |1/r^3 - (1 + 3/2*(1-r^2) + 15/8*(1-r^2)^2 + 35/16*(1-r^2)^3)| ≤ 5/2*(1-r^2)^4*M^3 := by
  have e : 1/r^3 - (1 + 3/2*(1-r^2) + 15/8*(1-r^2)^2 + 35/16*(1-r^2)^3) = (r-1)^4/(16*r^3)*(35*r^5+140*r^4+215*r^3+160*r^2+64*r+16) := by
    field_simp; /-> ⊢ 2 * 8 * 16 - r ^ 3 * (((2 + 3 * (1 - r ^ 2)) * 8 + 2 * (1 - r ^ 2) ^ 2 * 15) * 16 + 2 * (1 - r ^ 2) ^ 3 * 8 * 35) = 2 * 8 * (r - 1) ^ 4 * (r * (r * (r * (r * (r * 35 + 140) + 215) + 160) + 64) + 16) -/ ring
  have e' : 5/2*(1-r^2)^4*M^3 = (r-1)^4/(16*r^3)*(40*(1+r)^4*(M*r)^3) := by field_simp; /-> ⊢ 5 * (1 - r ^ 2) ^ 4 * 16 = 2 * (r - 1) ^ 4 * 40 * (1 + r) ^ 4 -/ ring
  rw [e, e', abs_of_nonneg (by positivity)]
  --> ⊢ (r - 1) ^ 4 / (16 * r ^ 3) * (35 * r ^ 5 + 140 * r ^ 4 + 215 * r ^ 3 + 160 * r ^ 2 + 64 * r + 16) ≤ (r - 1) ^ 4 / (16 * r ^ 3) * (40 * (1 + r) ^ 4 * (M * r) ^ 3)
  refine mul_le_mul_of_nonneg_left ?_ (by positivity)
  --> ⊢ 35 * r ^ 5 + 140 * r ^ 4 + 215 * r ^ 3 + 160 * r ^ 2 + 64 * r + 16 ≤ 40 * (1 + r) ^ 4 * (M * r) ^ 3
  rw [div_le_iff₀ h] at h2
  --> h2 : 1 ≤ M * r
  have a : 1 ≤ (M*r)^3 := one_le_pow₀ h2
  have b : r ≤ (M*r)^3 := le_trans (by nlinarith) (le_self_pow₀ h2 (by simp))
  generalize (M*r)^3 = N at a b
  --> N : ℝ;  a : 1 ≤ N;  b : r ≤ N
  --> ⊢ 35 * r ^ 5 + 140 * r ^ 4 + 215 * r ^ 3 + 160 * r ^ 2 + 64 * r + 16 ≤ 40 * (1 + r) ^ 4 * N
  have c := mul_le_mul_of_nonneg_left b (by positivity : 0 ≤ 35*r^4+140*r^3+215*r^2+120*r)
  --> c : (35 * r ^ 4 + 140 * r ^ 3 + 215 * r ^ 2 + 120 * r) * r ≤ (35 * r ^ 4 + 140 * r ^ 3 + 215 * r ^ 2 + 120 * r) * N
  have d := mul_le_mul_of_nonneg_left a (by positivity : 0 ≤ 5*r^4+20*r^3+25*r^2+40*r+40)
  --> d : (5 * r ^ 4 + 20 * r ^ 3 + 25 * r ^ 2 + 40 * r + 40) * 1 ≤ (5 * r ^ 4 + 20 * r ^ 3 + 25 * r ^ 2 + 40 * r + 40) * N
  have f := mul_le_mul_of_nonneg_left a (by positivity : 0 ≤ 40*(1+r)^4)
  --> f : 40 * (1 + r) ^ 4 * 1 ≤ 40 * (1 + r) ^ 4 * N
  have g := mul_le_mul_of_nonneg_left b (by positivity : 0 ≤ 40*(1+r)^4)
  --> g : 40 * (1 + r) ^ 4 * r ≤ 40 * (1 + r) ^ 4 * N
  have := pow_pos h 2; have := pow_pos h 3; have := pow_pos h 4
  --> this✝¹ : 0 < r ^ 2;  this✝ : 0 < r ^ 3;  this : 0 < r ^ 4
  have c := mul_le_mul_of_nonneg_left b (by positivity : 0 ≤ 35*r^4+140*r^3+195*r^2+120*r)
  --> c : (35 * r ^ 4 + 140 * r ^ 3 + 195 * r ^ 2 + 120 * r) * r ≤ (35 * r ^ 4 + 140 * r ^ 3 + 195 * r ^ 2 + 120 * r) * N
  have d := mul_le_mul_of_nonneg_left a (by positivity : 0 ≤ 5*r^4+20*r^3+45*r^2+40*r+16)
  --> d : (5 * r ^ 4 + 20 * r ^ 3 + 45 * r ^ 2 + 40 * r + 16) * 1 ≤ (5 * r ^ 4 + 20 * r ^ 3 + 45 * r ^ 2 + 40 * r + 16) * N
  linarith
lemma quart {x h y0 Y1 Y2 Y3 Y4 y2 : ℝ} (hx : |x| ≤ h) (e : y2 = Y2 - h*(|Y3| + h*max 0 Y4))
    (H : h*(|Y1| - h*min y2 0) < y0 ∨ (0 < y2 ∧ |Y1| * |Y1| < 4*y2*y0)) : 0 ≤ y0 + Y1*x + Y2*x^2 + Y3*x^3 - Y4*x^4 := by
  have x2 : x^2 ≤ h^2 := sq_le_sq' (abs_le.1 hx).1 (abs_le.1 hx).2
  have k (Y : ℝ) : -(|Y| * h) ≤ Y*x := (abs_le.1 (by rw [abs_mul]; gcongr)).1
  have a : Y4*x^2 ≤ max 0 Y4*h^2 := mul_le_mul (le_max_right _ _) x2 (sq_nonneg _) (le_max_left _ _)
  have b : y2*x^2 ≤ (Y2+Y3*x-Y4*x^2)*x^2 := mul_le_mul_of_nonneg_right (by linarith [k Y3]) (sq_nonneg _)
  rcases H with H | ⟨p, H⟩
  --> H : h * (|Y1| - h * min y2 0) < y0
  · have c := mul_le_mul_of_nonpos_left x2 (min_le_right y2 0)
    --> c : min y2 0 * h ^ 2 ≤ min y2 0 * x ^ 2
    have d := mul_le_mul_of_nonneg_right (min_le_left y2 0) (sq_nonneg x)
    --> d : min y2 0 * x ^ 2 ≤ y2 * x ^ 2
    linarith [k Y1]
  --> p : 0 < y2;  H : |Y1| * |Y1| < 4 * y2 * y0
  · rw [abs_mul_abs_self] at H
    --> H : Y1 * Y1 < 4 * y2 * y0
    have : 0 ≤ y0 + Y1*x + y2*x^2 := nonneg_of_mul_nonneg_right (by linarith [sq_nonneg (Y1+2*y2*x)]) p
    linarith
lemma ite1 {p : Prop} [Decidable p] (h : (if p then 1 else 0 : ℕ) = 1) : p := by by_contra c; simp [c] at h
section ival
variable {q0 be s1 c g0 g1 g2 g3 g4 sg e1 e2 sv v d0 d2 u d D : ℝ} (hb : 0 ≤ be) (hs : 0 ≤ s1) (hg : 0 < sg)
  (h1 : 0 ≤ e1) (h2 : 0 ≤ e2) (h3 : 0 ≤ sv) (h4 : 0 ≤ v) (D0 : 0 ≤ D) (hd : d^2 = q0 - be*u) (hD : D^2 ≤ d0 - d2*u) (sd : sg ≤ d)
include hb hs hg h1 h2 h3 h4 D0 hd hD sd
lemma ival_ok {t h : ℝ} (hx : |u - t| ≤ h) (hq : be*t < q0) (H : ival t h q0 be s1 c g0 g1 g2 g3 g4 sg e1 e2 sv v d0 d2 = 1) :
    g0 + g1*u + g2*u^2 + g3*u^3 + g4*u^4 ≤ s1/d - c/d^3 - perr (1/max (d-sg) (sg+sg)) (1/max (d-sg) sg) e1 e2 sv (v*D) := by
  unfold ival at H
  extract_lets qc dl dd dc k a1 a3 u4 b3 b2 b1 c3 c2 d3 kk y0 y1 y2 at H
  --> qc dl dd dc k a1 a3 u4 b3 b2 b1 c3 c2 d3 kk y0 y1 y2 : ℝ
  --> H : (if h * (y1 - h * min y2 0) < y0 ∨ 0 < y2 ∧ y1 * y1 < 4 * y2 * y0 then 1 else 0) = 1
  have Q := quart (y2 := y2) hx rfl (ite1 H)
  --> Q : 0 ≤ y0 + (k * (0.5 * a1 - 1.5 * a3) - b1 - c2 * t) * (u - t) + (kk * (0.375 * a1 - 1.875 * a3) - c2 - d3 * t) * (u - t) ^ 2 + (kk * k * (0.3125 * a1 - 2.1875 * a3) - d3 - u4) * (u - t) ^ 3 - (2.5 * kk * kk * |a3| * max 1 (dc / dl) ^ 3 + g4) * (u - t) ^ 4
  clear H
  have dp : 0 < d := hg.trans_le sd
  have qp : 0 < qc := sub_pos.2 hq
  have cp : 0 < dc := Real.sqrt_pos.2 qp
  have cq : dc^2 = qc := Real.sq_sqrt qp.le
  have lp : 0 < dl := Real.sqrt_pos.2 (lt_max_of_lt_right (by positivity))
  have ld : dl ≤ d := Real.sqrt_le_iff.2 ⟨dp.le, max_le (by
    --> ⊢ qc - be * h ≤ d ^ 2
    have := mul_le_mul_of_nonneg_left (abs_le.1 hx).2 hb; simp only [qc]; linarith only [this, hd]) (by rw [sq]; /-> ⊢ sg * sg ≤ d * d -/ gcongr)⟩
  have DD : D ≤ √(d0 - d2*t + |d2| * h) := Real.le_sqrt_of_sq_le (by
    --> ⊢ D ^ 2 ≤ d0 - d2 * t + |d2| * h
    have : |d2*(u-t)| ≤ |d2| * h := by rw [abs_mul]; /-> ⊢ |d2| * |u - t| ≤ |d2| * h -/ gcongr
    linarith only [hD, (abs_le.1 this).1])
  have P : perr (1/max (d-sg) (sg+sg)) (1/max (d-sg) sg) e1 e2 sv (v*D) ≤ perr (1/max dd (sg+sg)) (1/max dd sg) e1 e2 sv (v*√(d0 - d2*t + |d2| * h)) := by
    have : dd ≤ d - sg := sub_le_sub_right ld _
    unfold perr; gcongr
  have rp : 0 < d/dc := by positivity
  have nu : 1 - (d/dc)^2 = k*(u-t) := by
    rw [div_pow, hd, cq]; simp only [k]; field_simp; simp only [qc]; /-> ⊢ q0 - be * t - (q0 - be * u) = be * (u - t) -/ ring
  have A := mul_le_mul_of_nonneg_left (tay1 rp) (by positivity : 0 ≤ a1)
  --> A : a1 * (1 + (1 - (d / dc) ^ 2) / 2 + 3 / 8 * (1 - (d / dc) ^ 2) ^ 2 + 5 / 16 * (1 - (d / dc) ^ 2) ^ 3) ≤ a1 * (1 / (d / dc))
  have B := mul_le_mul_of_nonneg_left (tay3 (M := max 1 (dc/dl)) rp (le_max_left _ _) (le_max_of_le_right (by rw [one_div_div]; gcongr))) (abs_nonneg a3)
  --> B : |a3| * |1 / (d / dc) ^ 3 - (1 + 3 / 2 * (1 - (d / dc) ^ 2) + 15 / 8 * (1 - (d / dc) ^ 2) ^ 2 + 35 / 16 * (1 - (d / dc) ^ 2) ^ 3)| ≤ |a3| * (5 / 2 * (1 - (d / dc) ^ 2) ^ 4 * max 1 (dc / dl) ^ 3)
  rw [← abs_mul] at B
  --> B : |a3 * (1 / (d / dc) ^ 3 - …)| ≤ …
  replace B := (abs_le.1 B).2
  --> B : a3 * (1 / (d / dc) ^ 3 - (1 + 3 / 2 * (1 - (d / dc) ^ 2) + 15 / 8 * (1 - (d / dc) ^ 2) ^ 2 + 35 / 16 * (1 - (d / dc) ^ 2) ^ 3)) ≤ |a3| * (5 / 2 * (1 - (d / dc) ^ 2) ^ 4 * max 1 (dc / dl) ^ 3)
  rw [nu] at A B
  --> A : a1 * (1 + k * (u - t) / 2 + 3 / 8 * (k * (u - t)) ^ 2 + 5 / 16 * (k * (u - t)) ^ 3) ≤ a1 * (1 / (d / dc))
  --> B : a3 * (1 / (d / dc) ^ 3 - (1 + 3 / 2 * (k * (u - t)) + 15 / 8 * (k * (u - t)) ^ 2 + 35 / 16 * (k * (u - t)) ^ 3)) ≤ |a3| * (5 / 2 * (k * (u - t)) ^ 4 * max 1 (dc / dl) ^ 3)
  have A' : s1/d = a1*(1/(d/dc)) := by simp only [a1]; /-> ⊢ s1 / d = s1 / dc * (1 / (d / dc)) -/ field_simp
  have B' : c/d^3 = a3*(1/(d/dc)^3) := by simp only [a3]; rw [← cq]; /-> ⊢ c / d ^ 3 = c / (dc * dc ^ 2) * (1 / (d / dc) ^ 3) -/ field_simp
  rw [A', B']
  --> ⊢ … ≤ a1 * (1 / (d / dc)) - a3 * (1 / (d / dc) ^ 3) - …
  simp only [y0, kk, d3, c2, c3, b1, b2, b3, u4] at Q
  linear_combination Q + A + B + P
lemma bis_ok (n : ℕ) : ∀ {t h : ℝ}, |u - t| ≤ h → bis n t h q0 be s1 c g0 g1 g2 g3 g4 sg e1 e2 sv v d0 d2 = 1 →
    g0 + g1*u + g2*u^2 + g3*u^3 + g4*u^4 ≤ s1/d - c/d^3 - perr (1/max (d-sg) (sg+sg)) (1/max (d-sg) sg) e1 e2 sv (v*D) := by
  induction n with
  --> ⊢ ∀ {t h : ℝ}, |u - t| ≤ h → bis 0 t h q0 be s1 c g0 g1 g2 g3 g4 sg e1 e2 sv v d0 d2 = 1 → …
  | zero => intro t h _ H; rw [bis] at H; /-> t h : ℝ;  a✝ : |u - t| ≤ h;  H : (if 0 = 0 then 0 else if be * t < q0 ∧ ival t h q0 be s1 c g0 g1 g2 g3 g4 sg e1 e2 sv v d0 d2 = 1 ∨ q0 - be * (t - h) < sg * sg ∨ bis (0 - 1) (t - 0.5 * h) (0.5 * h) q0 be s1 c g0 g1 g2 g3 g4 sg e1 e2 sv v d0 d2 = 1 ∧ bis (0 - 1) (t + 0.5 * h) (0.5 * h) q0 be s1 c g0 g1 g2 g3 g4 sg e1 e2 sv v d0 d2 = 1 then 1 else 0) = 1 -/ simp at H
  | succ n ih =>
    --> ih : ∀ {t h : ℝ}, |u - t| ≤ h → bis n t h q0 be s1 c g0 g1 g2 g3 g4 sg e1 e2 sv v d0 d2 = 1 → g0 + g1 * u + g2 * u ^ 2 + g3 * u ^ 3 + g4 * u ^ 4 ≤ s1 / d - c / d ^ 3 - perr (1 / max (d - sg) (sg + sg)) (1 / max (d - sg) sg) e1 e2 sv (v * D)
    --> ⊢ ∀ {t h : ℝ}, |u - t| ≤ h → bis (n + 1) t h q0 be s1 c g0 g1 g2 g3 g4 sg e1 e2 sv v d0 d2 = 1 → …
    intro t h hx H; rw [bis, if_neg (by simp)] at H
    --> t h : ℝ;  hx : |u - t| ≤ h
    --> H : (if be * t < q0 ∧ ival t h q0 be s1 c g0 g1 g2 g3 g4 sg e1 e2 sv v d0 d2 = 1 ∨ q0 - be * (t - h) < sg * sg ∨ bis (n + 1 - 1) (t - 0.5 * h) (0.5 * h) q0 be s1 c g0 g1 g2 g3 g4 sg e1 e2 sv v d0 d2 = 1 ∧ bis (n + 1 - 1) (t + 0.5 * h) (0.5 * h) q0 be s1 c g0 g1 g2 g3 g4 sg e1 e2 sv v d0 d2 = 1 then 1 else 0) = 1
    obtain ⟨x1, x2⟩ := abs_le.1 hx
    --> x1 : -h ≤ u - t;  x2 : u - t ≤ h
    rcases ite1 H with H | H | H
    --> H : be * t < q0 ∧ ival t h q0 be s1 c g0 g1 g2 g3 g4 sg e1 e2 sv v d0 d2 = 1
    · exact ival_ok hb hs hg h1 h2 h3 h4 D0 hd hD sd hx H.1 H.2
    --> H : q0 - be * (t - h) < sg * sg
    · exfalso; /-> ⊢ False -/ linarith only [H, hd, mul_le_mul_of_nonneg_left x1 hb, mul_self_le_mul_self hg.le sd]
    --> H : bis (n + 1 - 1) (t - 0.5 * h) (0.5 * h) q0 be s1 c g0 g1 g2 g3 g4 sg e1 e2 sv v d0 d2 = 1 ∧ bis (n + 1 - 1) (t + 0.5 * h) (0.5 * h) q0 be s1 c g0 g1 g2 g3 g4 sg e1 e2 sv v d0 d2 = 1
    · rcases le_total u t with l | l
      --> l : u ≤ t
      · exact ih (abs_le.2 ⟨by linarith only [x1], by linarith only [l]⟩) H.1
      --> l : t ≤ u
      · exact ih (abs_le.2 ⟨by linarith only [l], by linarith only [x2]⟩) H.2
end ival
open Real in
lemma pchk_ok {ra rb dz S Aa Ab dB sa sb vw vx ep m k0 k1 k2 k3 k4 θ d D : ℝ} (H : pchk ra rb dz S Aa Ab dB sa sb vw vx ep m k0 k1 k2 k3 k4 = 1)
    (a0 : 0 ≤ ra) (b0 : 0 ≤ rb) (s0 : 0 < sa) (s1 : 0 < sb) (S0 : 0 ≤ S) (e0 : 0 ≤ ep) (d0 : 0 ≤ d) (D0 : 0 ≤ D)
    (hd : d^2 = ra*ra+rb*rb+dz*dz - 2*ra*rb*cos θ) (hD : D^2 = (ra*Aa)*(ra*Aa)+(rb*Ab)*(rb*Ab)+dB*dB - 2*(ra*Aa)*(rb*Ab)*cos θ) :
    NQ d (sa+sb) ((sa*sa+sb*sb)/3) S vw vx ep m D (S/d - (ra*Aa*ra+rb*Ab*rb+dB*dz-(ra*Aa*rb+rb*Ab*ra)*cos θ)/d^3)
      (k0 + k1*cos θ + k2*cos (2*θ) + k3*cos (3*θ) + k4*cos (4*θ)) := by
  obtain ⟨A, B, C⟩ := ite1 H
  --> A : 9.001 * (sa + sb) * (sa + sb) < ra * ra + rb * rb + dz * dz - 2 * ra * rb ∨ 2 * (sa + sb) * (k0 + |k1| + |k2| + |k3| + |k4|) < m
  --> B : 0.5 * (Aa + Ab) < S
  have be : 0 ≤ 2*ra*rb := by positivity
  have sg : 0 < sa+sb := by positivity
  refine ⟨fun h => ?_, fun h => ?_⟩
  --> h : d ≤ 3 * (sa + sb)
  --> ⊢ 2 * (sa + sb) * (k0 + k1 * cos θ + k2 * cos (2 * θ) + k3 * cos (3 * θ) + k4 * cos (4 * θ)) ≤ m
  · rcases A with A | A
    --> A : 9.001 * (sa + sb) * (sa + sb) < ra * ra + rb * rb + dz * dz - 2 * ra * rb
    · exfalso; linarith only [A, hd, mul_le_mul_of_nonneg_left (cos_le_one θ) be, mul_self_le_mul_self d0 h, mul_pos sg sg]
    --> A : 2 * (sa + sb) * (k0 + |k1| + |k2| + |k3| + |k4|) < m
    · have k (k t : ℝ) : k*cos t ≤ |k| := (le_abs_self _).trans (by rw [abs_mul]; /-> k t : ℝ  ⊢ |k| * |cos t| ≤ |k| -/ exact mul_le_of_le_one_right (abs_nonneg _) (abs_cos_le_one _))
      refine le_trans ?_ A.le; /-> ⊢ … ≤ 2 * (sa + sb) * (k0 + |k1| + |k2| + |k3| + |k4|) -/ gcongr 2*_*(_+?_+?_+?_+?_) <;> apply k
  --> h : sa + sb ≤ d
  --> ⊢ … + k4 * cos (4 * θ) ≤ S / d - (ra * Aa * ra + rb * Ab * rb + dB * dz - (ra * Aa * rb + rb * Ab * ra) * cos θ) / d ^ 3 - perr (1 / max (d - (sa + sb)) (sa + sb + (sa + sb))) (1 / max (d - (sa + sb)) (sa + sb)) (√((sa * sa + sb * sb) / 3 * vw) + ep) (√((sa * sa + sb * sb) / 3 * vx)) (S * ((sa * sa + sb * sb) / 3)) ((sa * sa + sb * sb) / 3 * D)
  · have Q := bis_ok (u := cos θ) be (sub_pos.2 B).le sg (by positivity) (by positivity) (by positivity) (by positivity) D0 hd
      (by linarith only [hD, sq_nonneg (ra*Aa), sq_nonneg (rb*Ab), sq_nonneg dB]) h 30 (by simpa using abs_cos_le_one θ) C
    have dp := sg.trans_le h
    --> dp : 0 < d
    refine le_of_eq_of_le ?_ (Q.trans_eq ?_)
    --> ⊢ … = k0 - k2 + k4 + (k1 - 3 * k3) * cos θ + (2 * k2 - 8 * k4) * cos θ ^ 2 + 4 * k3 * cos θ ^ 3 + 8 * k4 * cos θ ^ 4
    · rw [show 4*θ = 2*(2*θ) by ring, cos_two_mul (2*θ), cos_two_mul, cos_three_mul]; /-> ⊢ k0 + k1 * cos θ + k2 * (2 * cos θ ^ 2 - 1) + k3 * (4 * cos θ ^ 3 - 3 * cos θ) + k4 * (2 * (2 * cos θ ^ 2 - 1) ^ 2 - 1) = … -/ ring
    --> ⊢ (S - 0.5 * (Aa + Ab)) / d - (… - 0.5 * (Aa + Ab) * (ra * ra + rb * rb + dz * dz)) / d ^ 3 - … = S / d - (ra * Aa * ra + rb * Ab * rb + dB * dz - (ra * Aa * rb + rb * Ab * ra) * cos θ) / d ^ 3 - perr (1 / max (d - (sa + sb)) (sa + sb + (sa + sb))) (1 / max (d - (sa + sb)) (sa + sb)) (√((sa * sa + sb * sb) / 3 * vw) + ep) (√((sa * sa + sb * sb) / 3 * vx)) (S * ((sa * sa + sb * sb) / 3)) ((sa * sa + sb * sb) / 3 * D)
    · congr 1; field_simp; /-> ⊢ (S - 0.5 * (Aa + Ab)) * d ^ 2 - (Aa * ra ^ 2 + Ab * rb ^ 2 + dB * dz - 0.5 * (Aa + Ab) * (ra ^ 2 + rb ^ 2 + dz ^ 2)) = S * d ^ 2 - (Aa * ra ^ 2 + Ab * rb ^ 2 + dB * dz - (Aa + Ab) * ra * rb * cos θ) -/ linear_combination (-0.5*(Aa+Ab))*hd
lemma inn3 (x y : Space) : inner ℝ x y = x 0*y 0 + x 1*y 1 + x 2*y 2 := by
  simp [PiLp.inner_apply, Fin.sum_univ_three, mul_comm]
lemma rot_inner (θ θ' r r' z z' : ℝ) : inner ℝ (rot θ r z) (rot θ' r' z') = r*r'*Real.cos (θ-θ') + z*z' := by
  rw [inn3, Real.cos_sub]; simp [rot]; /-> ⊢ r * Real.cos θ * (r' * Real.cos θ') + r * Real.sin θ * (r' * Real.sin θ') = r * r' * (Real.cos θ * Real.cos θ' + Real.sin θ * Real.sin θ') -/ ring
lemma rot_smul (t θ r z : ℝ) : t • rot θ r z = rot θ (t*r) (t*z) := by
  ext k; /-> k : Fin 3  ⊢ (t • rot θ r z).ofLp k = (rot θ (t * r) (t * z)).ofLp k -/ fin_cases k <;> simp [rot, mul_assoc]
lemma rot_add (θ r z r' z' : ℝ) : rot θ r z + rot θ r' z' = rot θ (r+r') (z+z') := by
  ext k; /-> k : Fin 3  ⊢ (rot θ r z + rot θ r' z').ofLp k = (rot θ (r + r') (z + z')).ofLp k -/ fin_cases k <;> simp [rot, add_mul]
lemma rot_sub (θ r z r' z' : ℝ) : rot θ r z - rot θ r' z' = rot θ (r-r') (z-z') := by
  ext k; fin_cases k <;> simp [rot, sub_mul]
lemma rot_sq (θ r z : ℝ) : ‖rot θ r z‖^2 = r^2+z^2 := by rw [← real_inner_self_eq_norm_sq, rot_inner]; simp [sq]
lemma rot_norm (θ r z : ℝ) : ‖rot θ r z‖ = √(r^2+z^2) := by rw [← rot_sq θ, Real.sqrt_sq (norm_nonneg _)]
lemma rot_in2 (θ θ' a b a' b' r z r' z' : ℝ) : inner ℝ (rot θ a b - rot θ' a' b') (rot θ r z - rot θ' r' z') =
    a*r+a'*r'+(b-b')*(z-z')-(a*r'+a'*r)*Real.cos (θ-θ') := by
  simp only [inner_sub_left, inner_sub_right, rot_inner, sub_self, Real.cos_zero]; rw [← neg_sub θ θ', Real.cos_neg]; /-> ⊢ a * r * 1 + b * z - (a' * r * Real.cos (θ - θ') + b' * z) - (a * r' * Real.cos (θ - θ') + b * z' - (a' * r' * 1 + b' * z')) = … -/ ring
def node (θ : ℝ) (a : ℕ) : Nd := ⟨rot θ (nd a 0) (nd a 1), rot θ (nd a 0 * nd a 3) (nd a 4), nd a 2, nd a 10, nd a 6, nd a 7, nd a 8, nd a 9⟩
def KD (e : ℕ) (θ : ℝ) (a b : ℕ) : ℝ := ∑ m ∈ range 5, (Real.cos (m*θ) * (fs a * (√2^e * fs b) * kd m e a b) + loss a b m (fs a * (√2^e * fs b) * kd m e a b))
lemma loss0 (a b k) : loss a b 0 k = 0 := by simp [loss, rbe]
structure FP : Prop where
  n1 : ∀ a < vN, 0 ≤ nd a 0 ∧ 0 < nd a 2 ∧ 0 < nd a 6 ∧ 0 < nd a 10 ∧ 0 < nd a 9 ∧ nd a 5 < 500
  n2 : ∀ a < vN, √((nd a 0 * nd a 3)^2 + nd a 4^2) < 20000000 ∧ nd a 9 < 5000000
  n3 : ∀ a < fN, (0.84*ZB+0.025) * √(nd a 0^2 + nd a 1^2) < nf a ∧ nd a 5^2 < 0.5 * nd a 2
  n4 : ∀ a < fN, ∀ m < 5, ∀ k < fr m - 6*fq m, ft a (fo m + k) = 32768
  r1 : ∀ a < vN, ∀ m < 5, 0 ≤ ru a m ∧ m * ru a m ≤ 0.5 ∧ 0 ≤ rs a m ∧ 0 ≤ rm a m ∧ ru a m^2 ≤ rm a m * rs a m
  r2 : ∀ a < fN, ∀ m < 5, ru a m = 0 ∧ rs a m = 0 ∧ rm a m = 0
  fx : Fx.FX
  q0 : ∀ a < vN/8+1, ∀ b < min (8*a+8) vN, ∀ i < 8, both 0 (8*a+i) b = 1
  q1 : ∀ a < vN/8+1, ∀ b < fN, ∀ e < 5, ∀ i < 8, both (e+1) (8*a+i) b = 1
lemma FP.p0 (F : FP) : ∀ a < vN, ∀ b < a+1, both 0 a b = 1 := fun a ha b hb => by
  --> ⊢ both 0 a b = 1
  have := F.q0 (a/8) (by omega) b (by omega) (a%8) (by omega); /-> this : both 0 (8 * (a / 8) + a % 8) b = 1 -/ rwa [Nat.div_add_mod] at this
lemma FP.p1 (F : FP) : ∀ a < vN, ∀ b < fN, ∀ e < 5, both (e+1) a b = 1 := fun a ha b hb e he => by
  --> ⊢ both (e + 1) a b = 1
  have := F.q1 (a/8) (by omega) b hb e he (a%8) (by omega); /-> this : both (e + 1) (8 * (a / 8) + a % 8) b = 1 -/ rwa [Nat.div_add_mod] at this
lemma FP.pair_ok (F : FP) {e a b} (ha : a < vN) (hb : b < vN) (H : both e a b = 1) (θ θ' : ℝ) (hf : e ≠ 0 → b < fN := by simp) :
    NP (node θ a) ((node θ' b).sc (2^e)) (nd a 5 + 2^e * nd b 5 + KD e (θ-θ') a b) := by
  obtain ⟨a0, a1, a2, -, a3, -⟩ := F.n1 a ha
  --> a0 : 0 ≤ nd a 0;  a1 : 0 < nd a 2;  a2 : 0 < nd a 6;  a3 : 0 < nd a 9
  obtain ⟨b0, b1, b2, -, b3, -⟩ := F.n1 b hb
  --> b0 : 0 ≤ nd b 0;  b1 : 0 < nd b 2;  b2 : 0 < nd b 6;  b3 : 0 < nd b 9
  have tp : (0:ℝ) < 2^e := by positivity
  unfold both at H
  --> H : (if vN ≤ a ∨ fast e a b = 1 ∨ pair e a b = 1 then 1 else 0) = 1
  replace H := (Fx.it1 H).1.resolve_left (by omega)
  --> H : fast e a b = 1 ∨ pair e a b = 1
  rcases H with H | H
  --> H : fast e a b = 1
  · generalize ht : (2:ℝ)^e = t
    --> t : ℝ;  ht : 2 ^ e = t
    --> ⊢ NP (node θ a) (Nd.sc t (node θ' b)) (nd a 5 + t * nd b 5 + KD e (θ - θ') a b)
    simp only [NP, node, Nd.sc, rot_smul, PW, dk, rot_in2]
    convert F.fx.ok (θ := θ-θ') ha hb H ht (fun a h m k => (F.r1 a h m k).2.2.1) (fun m k => (em (e = 0)).imp (fun z => by rw [← ht, z, pow_zero]) fun z => (F.r2 b (hf z) m k).2.1) a2 b2 a3 b3
      (norm_nonneg (rot θ (nd a 0) (nd a 1) - rot θ' (t*nd b 0) (t*nd b 1)))
      (norm_nonneg (rot θ (nd a 0*nd a 3) (nd a 4) - rot θ' (t^3*(nd b 0*nd b 3)) (t^3*nd b 4)))
      (by rw [← real_inner_self_eq_norm_sq, rot_in2]; ring) (by rw [← real_inner_self_eq_norm_sq, rot_in2]; ring) using 1
    --> ⊢ nd a 5 + t * nd b 5 + KD e (θ - θ') a b = nd a 5 + t * nd b 5 + ∑ m ∈ range 5, (Real.cos (↑m * (θ - θ')) * (fs a * (√2 ^ e * fs b) * kd m e a b) + loss a b m (fs a * (√2 ^ e * fs b) * kd m e a b))
    simp [KD, sum_range_succ, loss0] <;> ring
  --> H : pair e a b = 1
  simp [pair, xn] at H
  generalize (2:ℝ)^e = t at *
  --> t : ℝ;  tp : 0 < t  ⊢ NP (node θ a) (Nd.sc t (node θ' b)) (nd a 5 + t * nd b 5 + KD e (θ - θ') a b)
  simp only [NP, node, Nd.sc, rot_smul, PW, dk, rot_in2]
  rw [show t^3*(nd b 0*nd b 3) = (t*nd b 0)*(t^2*nd b 3) by ring]
  convert pchk_ok (θ := θ-θ') H a0 (by positivity) a2 (by positivity) (by positivity) (by positivity)
    (norm_nonneg (rot θ (nd a 0) (nd a 1) - rot θ' (t*nd b 0) (t*nd b 1)))
    (norm_nonneg (rot θ (nd a 0*nd a 3) (nd a 4) - rot θ' ((t*nd b 0)*(t^2*nd b 3)) (t^3*nd b 4)))
    (by rw [← real_inner_self_eq_norm_sq, rot_in2]; ring) (by rw [← real_inner_self_eq_norm_sq, rot_in2]; ring) using 1
  simp [KD, sum_range_succ, loss0]; ring
lemma kd_eq (m e a b) : kd m e a b = ∑ k ∈ range (fr m - e*fq m), ((ft a (fo m+e*fq m+k) : ℝ) - 32768) * (ft b (fo m+k) - 32768) := by
  simp only [kd]; push_cast; rw [mul_sum, ← sum_sub_distrib]; /-> ⊢ ∑ x ∈ range (fr m - e * fq m), (↑(ft a (fo m + e * fq m + x)) * ↑(ft b (fo m + x)) + 1073741824 - 32768 * (↑(ft a (fo m + e * fq m + x)) + ↑(ft b (fo m + x)))) = … -/ exact sum_congr rfl fun _ _ => by ring
lemma KD_symm (θ θ' a b) : KD 0 (θ-θ') a b = KD 0 (θ'-θ) b a := sum_congr rfl fun m _ => by
  --> ⊢ Real.cos (↑m * (θ - θ')) * (fs a * (√2 ^ 0 * fs b) * kd m 0 a b) + loss a b m (fs a * (√2 ^ 0 * fs b) * kd m 0 a b) = Real.cos (↑m * (θ' - θ)) * (fs b * (√2 ^ 0 * fs a) * kd m 0 b a) + loss b a m (fs b * (√2 ^ 0 * fs a) * kd m 0 b a)
  have : kd m 0 a b = kd m 0 b a := by simp [kd_eq, mul_comm]
  rw [this, ← neg_sub θ θ', mul_neg, Real.cos_neg]; unfold loss; /-> ⊢ Real.cos (↑m * (θ - θ')) * (fs a * (√2 ^ 0 * fs b) * kd m 0 b a) + (rbe a m * rs b m + rbe b m * rs a m) * (fs a * (√2 ^ 0 * fs b) * kd m 0 b a) * (fs a * (√2 ^ 0 * fs b) * kd m 0 b a) = Real.cos (↑m * (θ - θ')) * … + (rbe b m * rs a m + rbe a m * rs b m) * … * (fs b * (√2 ^ 0 * fs a) * kd m 0 b a) -/ ring
lemma FP.np (F : FP) {e a b} (ha : a < vN) (hb : b < vN) (he : e < 6) (hf : e ≠ 0 → b < fN) (θ θ' : ℝ) :
    NP (node θ a) ((node θ' b).sc (2^e)) (nd a 5 + 2^e * nd b 5 + KD e (θ-θ') a b) := by
  rcases e with _ | e
  --> he : 0 < 6;  hf : 0 ≠ 0 → b < fN
  --> ⊢ NP (node θ a) (Nd.sc (2 ^ 0) (node θ' b)) (nd a 5 + 2 ^ 0 * nd b 5 + KD 0 (θ - θ') a b)
  · rcases le_total b a with h | h
    --> h : b ≤ a
    · exact F.pair_ok ha hb (F.p0 a ha b (by omega)) _ _
    --> h : a ≤ b
    · have := (F.pair_ok hb ha (F.p0 b hb a (by omega)) θ' θ).symm
      --> this : NP (Nd.sc (2 ^ 0) (node θ a)) (node θ' b) (nd b 5 + 2 ^ 0 * nd a 5 + KD 0 (θ' - θ) b a)
      rw [KD_symm]; /-> ⊢ NP (node θ a) (Nd.sc (2 ^ 0) (node θ' b)) (nd a 5 + 2 ^ 0 * nd b 5 + KD 0 (θ' - θ) b a) -/ simpa [Nd.sc, add_comm (nd a 5)] using this
  --> he : e + 1 < 6;  hf : e + 1 ≠ 0 → b < fN
  --> ⊢ NP (node θ a) (Nd.sc (2 ^ (e + 1)) (node θ' b)) (nd a 5 + 2 ^ (e + 1) * nd b 5 + KD (e + 1) (θ - θ') a b)
  · exact F.pair_ok ha hb (F.p1 a ha b (hf (by simp)) e (by omega)) _ _ hf
structure Rp (x X : Space) (w m : ℝ) (n : ℕ) (θ : ℝ) (l : Fin 3 → ℝ) (a : Fin 3 → ℕ) : Prop where
  rd : Rd (lc 1) l (fun i => node θ (a i)) x X w m
  av : ∀ i, a i < vN
  le : ‖x‖ ≤ 448
  far : n ≠ 0 → (∀ i, a i < fN) ∧ 111 ≤ ‖x‖ ∧ |w - ‖x‖^2| ≤ 3 ∧ ‖X‖ ≤ 0.16*‖x‖^3 + 3
def Cap (x X : Space) (L : ℝ) (x' X' : Space) (L' : ℝ) : Prop := inner ℝ (X - X') (x - x') ≤ (L + L' + lc 1 * ‖x - x'‖^2/4) * ‖x - x'‖^2
lemma far_pw {x x' X X' : Space} {w w' : ℝ} (hx : ‖x‖ ≤ 448) (hR : 7104 ≤ ‖x'‖) (hX : ‖X‖ ≤ 25000000) (hX' : ‖X'‖ ≤ 0.16001*‖x'‖^3)
    (hw : 0 ≤ w) (hw' : 0.9997*‖x'‖^2 ≤ w') : 0.78*‖x'‖ ≤ PW (w+w') (X-X') (x-x') := by
  have d1 := norm_sub_le x x'
  --> d1 : ‖x - x'‖ ≤ ‖x‖ + ‖x'‖
  have d2 := norm_sub_norm_le x' x
  --> d2 : ‖x'‖ - ‖x‖ ≤ ‖x' - x‖
  rw [norm_sub_rev] at d2
  --> d2 : ‖x'‖ - ‖x‖ ≤ ‖x - x'‖
  have R3 := pow_le_pow_left₀ (by norm_num) hR 3
  --> R3 : 7104 ^ 3 ≤ ‖x'‖ ^ 3
  have i : inner ℝ (X-X') (x-x') ≤ 0.1601*‖x'‖^3*‖x-x'‖ := (real_inner_le_norm _ _).trans
    (mul_le_mul_of_nonneg_right (by linarith [norm_sub_le X X']) (norm_nonneg _))
  unfold PW dk
  --> ⊢ 0.78 * ‖x'‖ ≤ (w + w') / ‖x - x'‖ - inner ℝ (X - X') (x - x') / ‖x - x'‖ ^ 3
  generalize ‖x-x'‖ = d at *; generalize ‖x'‖ = R at *
  --> d R : ℝ;  hR : 7104 ≤ R;  hX' : ‖X'‖ ≤ 0.16001 * R ^ 3;  hw' : 0.9997 * R ^ 2 ≤ w'
  --> R3 : 7104 ^ 3 ≤ R ^ 3;  d1 : d ≤ ‖x‖ + R;  d2 : R - ‖x‖ ≤ d
  --> i : inner ℝ (X - X') (x - x') ≤ 0.1601 * R ^ 3 * d
  --> ⊢ 0.78 * R ≤ (w + w') / d - inner ℝ (X - X') (x - x') / d ^ 3
  have dp : 0 < d := by linarith
  have Rp : 0 < R := by linarith
  rw [show (w+w')/d = (w+w')*d^2/d^3 by field_simp, ← sub_div, le_div_iff₀ (by positivity)]
  --> ⊢ 0.78 * R * d ^ 3 ≤ (w + w') * d ^ 2 - inner ℝ (X - X') (x - x')
  have a : 0 ≤ d - 0.936*R := by linarith
  have b : 0 ≤ 1.064*R - d := by linarith
  have c : 0.78*d^2 - 0.9997*R*d + 0.1601*R^2 ≤ 0 := by linarith [mul_nonneg a b, mul_nonneg Rp.le b, mul_pos Rp Rp]
  linarith [mul_le_mul_of_nonneg_left c (mul_pos Rp dp).le, mul_le_mul_of_nonneg_left hw' (sq_nonneg d), mul_nonneg hw (sq_nonneg d)]
lemma Rp.pair (F : FP) (c0 : 0 ≤ lc 1) {x X w m n θ l a x' X' w' m' e θ' l' a'} (h : Rp x X w m n θ l a) (h' : Rp x' X' w' m' (n+e) θ' l' a')
    {t : ℝ} (ht : t = 2^e) (hx : 0 < ‖x - t•x'‖) (cap : Cap x X (w-m) (t•x') (t^3•X') (t^2*w'-t^2*m')) :
    ∑ i, l i * nd (a i) 5 + t * ∑ j, l' j * nd (a' j) 5 + ∑ i, ∑ j, l i * l' j * KD e (θ-θ') (a i) (a' j) ≤ PW (w+t^2*w') (X-t^3•X') (x-t•x') := by
  have tp : 0 < t := by rw [ht]; /-> ⊢ 0 < 2 ^ e -/ positivity
  by_cases he : e < 6
  --> he : e < 6
  · refine le_of_eq_of_le ?_ (h.rd.pair (h'.rd.sc tp) c0 hx (cap.trans_eq (by ring)) (G := fun k => nd (a k.1) 5 + t * nd (a' k.2) 5 + KD e (θ-θ') (a k.1) (a' k.2))
      fun k => ht ▸ F.np (h.av _) (h'.av _) he (fun _ => (h'.far (by omega)).1 _) _ _)
    --> ⊢ … = ∑ k, l k.1 * l' k.2 * (nd (a k.1) 5 + t * nd (a' k.2) 5 + KD e (θ - θ') (a k.1) (a' k.2))
    have o := h.rd.pb.one; have o' := h'.rd.pb.one
    --> o : ∑ i, l i = 1;  o' : ∑ i, l' i = 1
    simp only [Fintype.sum_prod_type, Fin.sum_univ_three] at o o' ⊢
    --> o : l 0 + l 1 + l 2 = 1;  o' : l' 0 + l' 1 + l' 2 = 1  ⊢ (long)
    linear_combination (-(l 0*nd (a 0) 5+l 1*nd (a 1) 5+l 2*nd (a 2) 5))*o' - t*(l' 0*nd (a' 0) 5+l' 1*nd (a' 1) 5+l' 2*nd (a' 2) 5)*o
  --> he : ¬e < 6
  obtain ⟨f1, f2, f3, f4⟩ := h'.far (by omega)
  --> f1 : ∀ (i : Fin 3), a' i < fN;  f2 : 111 ≤ ‖x'‖;  f3 : |w' - ‖x'‖ ^ 2| ≤ 3
  --> f4 : ‖X'‖ ≤ 0.16 * ‖x'‖ ^ 3 + 3
  have z (i j) : KD e (θ-θ') (a i) (a' j) = 0 := sum_eq_zero fun m hm => by
    --> h : Rp x X w m✝ n θ l a;  cap : Cap x X (w - m✝) (t • x') (t ^ 3 • X') (t ^ 2 * w' - t ^ 2 * m')
    --> i j : Fin 3;  m : ℕ;  hm : m ∈ range 5
    --> ⊢ Real.cos (↑m * (θ - θ')) * (fs (a i) * (√2 ^ e * fs (a' j)) * kd m e (a i) (a' j)) + loss (a i) (a' j) m (fs (a i) * (√2 ^ e * fs (a' j)) * kd m e (a i) (a' j)) = 0
    rw [kd_eq, sum_eq_zero]; /-> ⊢ Real.cos (↑m * (θ - θ')) * (fs (a i) * (√2 ^ e * fs (a' j)) * 0) + loss (a i) (a' j) m (fs (a i) * (√2 ^ e * fs (a' j)) * 0) = 0 -/ simp [loss]
    --> ⊢ ∀ x ∈ range (fr m - e * fq m), (↑(ft (a i) (fo m + e * fq m + x)) - 32768) * (↑(ft (a' j) (fo m + x)) - 32768) = 0
    intro k hk
    --> k : ℕ;  hk : k ∈ range (fr m - e * fq m)
    --> ⊢ (↑(ft (a i) (fo m + e * fq m + k)) - 32768) * (↑(ft (a' j) (fo m + k)) - 32768) = 0
    have := Nat.mul_le_mul_right (fq m) (not_lt.1 he)
    --> this : 6 * fq m ≤ e * fq m
    rw [F.n4 _ (f1 j) m (mem_range.1 hm) k (by have := mem_range.1 hk; omega)]; /-> ⊢ (↑(ft (a i) (fo m + e * fq m + k)) - 32768) * (↑32768 - 32768) = 0 -/ simp
  have t64 : 64 ≤ t := ht ▸ le_trans (by norm_num) (pow_le_pow_right₀ one_le_two (not_lt.1 he))
  have nx : ‖t•x'‖ = t*‖x'‖ := norm_smul_of_nonneg tp.le _
  have R : 7104 ≤ t*‖x'‖ := by linarith [mul_le_mul t64 f2 (by norm_num) tp.le]
  have r2 := pow_le_pow_left₀ (by norm_num) f2 2
  --> r2 : 111 ^ 2 ≤ ‖x'‖ ^ 2
  have r3 := pow_le_pow_left₀ (by norm_num) f2 3
  --> r3 : 111 ^ 3 ≤ ‖x'‖ ^ 3
  obtain ⟨w1, w2⟩ := abs_le.1 f3
  --> w1 : -3 ≤ w' - ‖x'‖ ^ 2;  w2 : w' - ‖x'‖ ^ 2 ≤ 3
  have H : ∑ i, l i * nd (a i) 5 ≤ 500 := h.rd.pb.le fun i => (F.n1 _ (h.av i)).2.2.2.2.2.le
  have H' : ∑ j, l' j * nd (a' j) 5 ≤ 0.708*‖x'‖ := by
    refine le_of_sq_le_sq (((h'.rd.pb.sq _).trans (h'.rd.pb.mono fun j => (F.n3 _ (f1 j)).2.le)).trans ?_) (by positivity)
    --> ⊢ ∑ i, l' i * (0.5 * nd (a' i) 2) ≤ (0.708 * ‖x'‖) ^ 2
    have := h'.rd.ww
    --> this : ∑ i, l' i * (node θ' (a' i)).w ≤ w'
    simp only [Fin.sum_univ_three, node] at this ⊢; /-> this : l' 0 * nd (a' 0) 2 + l' 1 * nd (a' 1) 2 + l' 2 * nd (a' 2) 2 ≤ w'  ⊢ l' 0 * (0.5 * nd (a' 0) 2) + l' 1 * (0.5 * nd (a' 1) 2) + l' 2 * (0.5 * nd (a' 2) 2) ≤ (0.708 * ‖x'‖) ^ 2 -/ linarith
  refine le_trans ?_ (far_pw h.le (nx ▸ R) ?_ ?_ ((h.rd.pb.ge h.rd.w0).trans h.rd.ww) ?_)
  --> ⊢ … ≤ 0.78 * ‖t • x'‖
  · simp only [z, mul_zero, sum_const_zero, nx]; /-> ⊢ ∑ i, l i * nd (a i) 5 + t * ∑ j, l' j * nd (a' j) 5 + 0 ≤ 0.78 * (t * ‖x'‖) -/ linarith [mul_le_mul_of_nonneg_left H' tp.le]
  --> ⊢ ‖X‖ ≤ 25000000
  · have a1 := (norm_sub_norm_le _ _).trans ((h.rd.ep 0).trans (F.n2 _ (h.av 0)).2.le)
    --> a1 : ‖X‖ - ‖∑ i, l i • (node θ (a i)).X‖ ≤ 5000000
    have a2 := (h.rd.pb.norm fun i => (node θ (a i)).X).trans (h.rd.pb.le fun i => (rot_norm _ _ _).trans_le (F.n2 _ (h.av i)).1.le)
    --> a2 : ‖∑ i, l i • (node θ (a i)).X‖ ≤ 20000000
    linarith
  --> ⊢ ‖t ^ 3 • X'‖ ≤ 0.16001 * ‖t • x'‖ ^ 3
  · rw [nx, norm_smul_of_nonneg (by positivity)]
    --> ⊢ t ^ 3 * ‖X'‖ ≤ 0.16001 * (t * ‖x'‖) ^ 3
    linarith [mul_le_mul_of_nonneg_left (by linarith : ‖X'‖ ≤ 0.16001*‖x'‖^3) (pow_pos tp 3).le]
  --> ⊢ 0.9997 * ‖t • x'‖ ^ 2 ≤ t ^ 2 * w'
  · rw [nx]; /-> ⊢ 0.9997 * (t * ‖x'‖) ^ 2 ≤ t ^ 2 * w' -/ linarith [mul_le_mul_of_nonneg_left (by linarith : 0.9997*‖x'‖^2 ≤ w') (pow_pos tp 2).le]
def ph (m n a k : ℕ) : ℝ := if n*fq m ≤ k ∧ k < n*fq m + fr m then √2^n * fs a * (ft a (fo m + (k - n*fq m)) - 32768) else 0
lemma ph_sum {N n e : ℕ} (h : n + e ≤ N) (m a b) : ∑ k ∈ range (N*fq m+fr m), ph m n a k * ph m (n+e) b k = 2^n * (fs a * (√2^e * fs b) * kd m e a b) := by
  have le := Nat.mul_le_mul_right (fq m) h
  --> le : (n + e) * fq m ≤ N * fq m
  have s2 : (2:ℝ)^n = √2^n*√2^n := by rw [← mul_pow]; /-> ⊢ 2 ^ n = (√2 * √2) ^ n -/ simp
  simp only [ph, kd_eq, add_mul] at le ⊢
  --> le : n * fq m + e * fq m ≤ N * fq m  ⊢ (long)
  generalize n*fq m = A at *; generalize e*fq m = B at *; generalize N*fq m = C at *
  --> A B C : ℕ;  le : A + B ≤ C
  --> ⊢ (∑ k ∈ range (C + fr m), (if A ≤ k ∧ k < A + fr m then √2 ^ n * fs a * (↑(ft a (fo m + (k - A))) - 32768) else 0) * if A + B ≤ k ∧ k < A + B + fr m then √2 ^ (n + e) * fs b * (↑(ft b (fo m + (k - (A + B)))) - 32768) else 0) = 2 ^ n * (fs a * (√2 ^ e * fs b) * ∑ k ∈ range (fr m - B), (↑(ft a (fo m + B + k)) - 32768) * (↑(ft b (fo m + k)) - 32768))
  rw [← sum_subset (s₁ := Ico (A+B) (A+B+(fr m-B))) (fun k => by simp; omega), sum_Ico_eq_sum_range, Nat.add_sub_cancel_left, mul_sum, mul_sum]
  --> ⊢ (∑ k ∈ range (fr m - B), (if A ≤ A + B + k ∧ A + B + k < A + fr m then √2 ^ n * fs a * (↑(ft a (fo m + (A + B + k - A))) - 32768) else 0) * if A + B ≤ A + B + k ∧ A + B + k < A + B + fr m then √2 ^ (n + e) * fs b * (↑(ft b (fo m + (A + B + k - (A + B)))) - 32768) else 0) = ∑ i ∈ range (fr m - B), 2 ^ n * (fs a * (√2 ^ e * fs b) * ((↑(ft a (fo m + B + i)) - 32768) * (↑(ft b (fo m + i)) - 32768)))
  · refine sum_congr rfl fun k hk => ?_
    --> k : ℕ;  hk : k ∈ range (fr m - B)
    --> ⊢ (… * …) = 2 ^ n * (fs a * (√2 ^ e * fs b) * ((↑(ft a (fo m + B + k)) - 32768) * (↑(ft b (fo m + k)) - 32768)))
    have := mem_range.1 hk
    --> this : k < fr m - B
    rw [if_pos (by omega), if_pos (by omega), Nat.add_sub_cancel_left, show fo m+(A+B+k-A) = fo m+B+k by omega, s2]; /-> ⊢ √2 ^ n * fs a * (↑(ft a (fo m + B + k)) - 32768) * (√2 ^ (n + e) * fs b * (↑(ft b (fo m + k)) - 32768)) = √2 ^ n * √2 ^ n * … -/ ring
  --> ⊢ ∀ x ∈ range (C + fr m), x ∉ Ico (A + B) (A + B + (fr m - B)) → ((if A ≤ x ∧ x < A + fr m then √2 ^ n * fs a * (↑(ft a (fo m + (x - A))) - 32768) else 0) * if A + B ≤ x ∧ x < A + B + fr m then √2 ^ (n + e) * fs b * (↑(ft b (fo m + (x - (A + B)))) - 32768) else 0) = 0
  · intro k _ hk; rw [mem_Ico] at hk; /-> k : ℕ;  a✝ : k ∈ range (C + fr m);  hk : ¬(A + B ≤ k ∧ k < A + B + (fr m - B))  ⊢ ((if A ≤ k ∧ k < A + fr m then √2 ^ n * fs a * (↑(ft a (fo m + (k - A))) - 32768) else 0) * if A + B ≤ k ∧ k < A + B + fr m then √2 ^ (n + e) * fs b * (↑(ft b (fo m + (k - (A + B)))) - 32768) else 0) = 0 -/ split_ifs <;> first | omega | simp
def kk (N m n a n' b : ℕ) : ℝ := ∑ k ∈ range (N*fq m+fr m), ph m n a k * ph m n' b k
def KK (N : ℕ) (θ : ℝ) (n a n' b : ℕ) : ℝ := ∑ m ∈ range 5, (Real.cos (m*θ) * kk N m n a n' b + loss a b m (kk N m n a n' b))
lemma KK_symm (N θ θ' n a n' b) : KK N (θ-θ') n a n' b = KK N (θ'-θ) n' b n a := sum_congr rfl fun m _ => by
  --> ⊢ Real.cos (↑m * (θ - θ')) * kk N m n a n' b + loss a b m (kk N m n a n' b) = Real.cos (↑m * (θ' - θ)) * kk N m n' b n a + loss b a m (kk N m n' b n a)
  have : kk N m n a n' b = kk N m n' b n a := sum_congr rfl fun _ _ => mul_comm _ _
  rw [this, ← neg_sub θ θ', mul_neg, Real.cos_neg]; unfold loss; /-> ⊢ Real.cos (↑m * (θ - θ')) * kk N m n' b n a + (rbe a m * rs b m + rbe b m * rs a m) * kk N m n' b n a * kk N m n' b n a = Real.cos (↑m * (θ - θ')) * kk N m n' b n a + (rbe b m * rs a m + rbe a m * rs b m) * kk N m n' b n a * kk N m n' b n a -/ ring
lemma FP.KK_eq (F : FP) {N n e a : ℕ} (h : n + e ≤ N) (f : n ≠ 0 → a < fN) (θ b) : KK N θ n a (n+e) b = 2^n * KD e θ a b := by
  rw [KD, mul_sum]; refine sum_congr rfl fun m hm => ?_
  --> m : ℕ;  hm : m ∈ range 5
  --> ⊢ Real.cos (↑m * θ) * kk N m n a (n + e) b + loss a b m (kk N m n a (n + e) b) = 2 ^ n * (Real.cos (↑m * θ) * (fs a * (√2 ^ e * fs b) * kd m e a b) + loss a b m (fs a * (√2 ^ e * fs b) * kd m e a b))
  rw [kk, ph_sum h]
  --> ⊢ Real.cos (↑m * θ) * (2 ^ n * …) + loss a b m (2 ^ n * …) = 2 ^ n * (Real.cos (↑m * θ) * (fs a * (√2 ^ e * fs b) * kd m e a b) + loss a b m (fs a * (√2 ^ e * fs b) * kd m e a b))
  by_cases z : n = 0
  --> z : n = 0
  · simp [z]
  --> z : ¬n = 0
  · simp [loss, rbe, F.r2 a (f z) m (mem_range.1 hm)]; /-> ⊢ … = 2 ^ n * (Real.cos (↑m * θ) * …) -/ ring
lemma FP.tn (F : FP) {v : An 10 → ℝ} {p : Fin 10 → An 10 → ℝ} (hv : ∀ i, Per i v (p i)) {N} {n a : Fin 10 → ℕ} (hN : ∀ i, n i ≤ N)
    (ha : ∀ i, a i < vN) (f : ∀ i, n i ≠ 0 → a i < fN) : TN fun θ => ∑ i, (nmu (a i) * p i θ^2 + 2^n i * (9 * nd (a i) 5 - nf (a i)) * v θ^2
      + (∑ j ∈ univ.erase i, KK N (θ i-θ j) (n i) (a i) (n j) (a j)) * (v θ^2/2)) := by
  refine (TN.sum (range 5) fun m hm => rotor hv m (N*fq m+fr m) (fun i => ph m (n i) (a i)) (fun i j => kk N m (n i) (a i) (n j) (a j)) (fun _ _ => rfl)
    (fun i => ru (a i) m) (fun i => rs (a i) m) (fun i => rm (a i) m) (fun i => rbe (a i) m) (fun _ => rfl) fun i => F.r1 _ (ha i) m (mem_range.1 hm)).mono fun θ => le_of_eq ?_
  --> θ : An 10  ⊢ (long)
  rw [sum_comm]; refine sum_congr rfl fun i _ => ?_
  --> i : Fin 10;  x✝ : i ∈ univ  ⊢ (long)
  rw [sum_add_distrib, sum_add_distrib, ← sum_mul, ← sum_mul, ← sum_mul, sum_comm, nf, sub_sub_cancel, mul_sum]
  refine congrArg₂ _ (congrArg₂ _ rfl (congrArg₂ _ (sum_congr rfl fun m hm => ?_) rfl)) rfl
  --> m : ℕ;  hm : m ∈ range 5
  --> ⊢ (1 - 1.5 * (↑m * ru (a i) m) + (↑m * ru (a i) m) ^ 2) * kk N m (n i) (a i) (n i) (a i) / 2 + rbe (a i) m * rs (a i) m * kk N m (n i) (a i) (n i) (a i) ^ 2 = 2 ^ n i * slf (a i) m (fs (a i) ^ 2 * kd m 0 (a i) (a i))
  rw [show kk N m (n i) (a i) (n i) (a i) = _ from ph_sum (e := 0) (hN i) ..]
  --> ⊢ … * (2 ^ n i * (fs (a i) * (√2 ^ 0 * fs (a i)) * kd m 0 (a i) (a i))) / 2 + rbe (a i) m * rs (a i) m * (2 ^ n i * (fs (a i) * (√2 ^ 0 * fs (a i)) * kd m 0 (a i) (a i))) ^ 2 = …
  by_cases z : n i = 0
  --> z : n i = 0
  · simp only [z, slf]; /-> ⊢ … * (2 ^ 0 * …) / 2 + rbe (a i) m * rs (a i) m * (2 ^ 0 * …) ^ 2 = 2 ^ 0 * ((1 - 1.5 * (↑m * ru (a i) m) + (↑m * ru (a i) m) ^ 2) * (fs (a i) ^ 2 * kd m 0 (a i) (a i)) / 2 + rbe (a i) m * rs (a i) m * (fs (a i) ^ 2 * kd m 0 (a i) (a i)) ^ 2) -/ ring
  --> z : ¬n i = 0
  · simp [slf, F.r2 _ (f i z) m (mem_range.1 hm)]; /-> ⊢ 2 ^ n i * (fs (a i) * fs (a i) * kd m 0 (a i) (a i)) / 2 = 2 ^ n i * (fs (a i) ^ 2 * kd m 0 (a i) (a i) / 2) -/ ring
def Gp (x X : Space) (w m : ℝ) (n : ℕ) (θ : ℝ) (l : Fin 3 → ℝ) (a : Fin 3 → ℕ) : Prop :=
  ∃ y Y v u, x = (2^n:ℝ)•y ∧ X = (2^n:ℝ)^3•Y ∧ w = (2^n)^2*v ∧ m = (2^n)^2*u ∧ Rp y Y v u n θ l a
lemma Gp.pair (F : FP) (c0 : 0 ≤ lc 1) {x X w m n θ l a x' X' w' m' n' θ' l' a' N} (h : Gp x X w m n θ l a) (h' : Gp x' X' w' m' n' θ' l' a')
    (hn : n ≤ n') (hN : n' ≤ N) (hx : 0 < ‖x - x'‖) (cap : Cap x X (w-m) x' X' (w'-m')) :
    2^n * ∑ i, l i * nd (a i) 5 + 2^n' * ∑ j, l' j * nd (a' j) 5 + ∑ i, ∑ j, l i * l' j * KK N (θ-θ') n (a i) n' (a' j) ≤ PW (w+w') (X-X') (x-x') := by
  obtain ⟨e, rfl⟩ := Nat.exists_eq_add_of_le hn
  --> e : ℕ;  h' : Gp x' X' w' m' (n + e) θ' l' a';  hn : n ≤ n + e;  hN : n + e ≤ N
  --> ⊢ 2 ^ n * ∑ i, l i * nd (a i) 5 + 2 ^ (n + e) * ∑ j, l' j * nd (a' j) 5 + ∑ i, ∑ j, l i * l' j * KK N (θ - θ') n (a i) (n + e) (a' j) ≤ PW (w + w') (X - X') (x - x')
  obtain ⟨y, Y, v, u, rfl, rfl, rfl, rfl, h⟩ := h
  --> y Y : Space;  v u : ℝ;  hx : 0 < ‖2 ^ n • y - x'‖;  h : Rp y Y v u n θ l a
  --> cap : Cap (2 ^ n • y) ((2 ^ n) ^ 3 • Y) ((2 ^ n) ^ 2 * v - (2 ^ n) ^ 2 * u) x' X' (w' - m')
  --> ⊢ … ≤ PW ((2 ^ n) ^ 2 * v + w') ((2 ^ n) ^ 3 • Y - X') (2 ^ n • y - x')
  obtain ⟨y', Y', v', u', rfl, rfl, rfl, rfl, h'⟩ := h'
  --> y' Y' : Space;  v' u' : ℝ;  hx : 0 < ‖2 ^ n • y - 2 ^ (n + e) • y'‖
  --> h' : Rp y' Y' v' u' (n + e) θ' l' a'
  --> cap : Cap (2 ^ n • y) ((2 ^ n) ^ 3 • Y) ((2 ^ n) ^ 2 * v - (2 ^ n) ^ 2 * u) (2 ^ (n + e) • y') ((2 ^ (n + e)) ^ 3 • Y') ((2 ^ (n + e)) ^ 2 * v' - (2 ^ (n + e)) ^ 2 * u')
  --> ⊢ … ≤ PW ((2 ^ n) ^ 2 * v + (2 ^ (n + e)) ^ 2 * v') ((2 ^ n) ^ 3 • Y - (2 ^ (n + e)) ^ 3 • Y') (2 ^ n • y - 2 ^ (n + e) • y')
  have Q := h.pair F c0 h' rfl
  --> Q : 0 < ‖y - 2 ^ e • y'‖ → Cap y Y (v - u) (2 ^ e • y') ((2 ^ e) ^ 3 • Y') ((2 ^ e) ^ 2 * v' - (2 ^ e) ^ 2 * u') → ∑ i, l i * nd (a i) 5 + 2 ^ e * ∑ j, l' j * nd (a' j) 5 + ∑ i, ∑ j, l i * l' j * KD e (θ - θ') (a i) (a' j) ≤ PW (v + (2 ^ e) ^ 2 * v') (Y - (2 ^ e) ^ 3 • Y') (y - 2 ^ e • y')
  have tp : (0:ℝ) < 2^n := by positivity
  rw [show ∑ i, ∑ j, l i * l' j * KK N (θ-θ') n (a i) (n+e) (a' j) = 2^n * ∑ i, ∑ j, l i * l' j * KD e (θ-θ') (a i) (a' j) by
    simp only [fun i => F.KK_eq hN fun z => (h.far z).1 i, mul_sum, mul_left_comm ((2:ℝ)^n)]]
  --> ⊢ … + 2 ^ n * ∑ i, ∑ j, l i * l' j * KD e (θ - θ') (a i) (a' j) ≤ …
  rw [pow_add] at *
  --> hx : 0 < ‖2 ^ n • y - (2 ^ n * 2 ^ e) • y'‖
  --> cap : Cap (2 ^ n • y) ((2 ^ n) ^ 3 • Y) ((2 ^ n) ^ 2 * v - (2 ^ n) ^ 2 * u) ((2 ^ n * 2 ^ e) • y') ((2 ^ n * 2 ^ e) ^ 3 • Y') ((2 ^ n * 2 ^ e) ^ 2 * v' - (2 ^ n * 2 ^ e) ^ 2 * u')
  --> ⊢ 2 ^ n * ∑ i, l i * nd (a i) 5 + 2 ^ n * 2 ^ e * ∑ j, l' j * nd (a' j) 5 + … ≤ PW ((2 ^ n) ^ 2 * v + (2 ^ n * 2 ^ e) ^ 2 * v') ((2 ^ n) ^ 3 • Y - (2 ^ n * 2 ^ e) ^ 3 • Y') (2 ^ n • y - (2 ^ n * 2 ^ e) • y')
  clear h h'
  generalize (2:ℝ)^n = s at *; generalize (2:ℝ)^e = t at *
  --> s : ℝ;  tp : 0 < s;  t : ℝ
  --> Q : 0 < ‖y - t • y'‖ → Cap y Y (v - u) (t • y') (t ^ 3 • Y') (t ^ 2 * v' - t ^ 2 * u') → ∑ i, l i * nd (a i) 5 + t * ∑ j, l' j * nd (a' j) 5 + … ≤ PW (v + t ^ 2 * v') (Y - t ^ 3 • Y') (y - t • y')
  --> hx : 0 < ‖s • y - (s * t) • y'‖
  --> cap : Cap (s • y) (s ^ 3 • Y) (s ^ 2 * v - s ^ 2 * u) ((s * t) • y') ((s * t) ^ 3 • Y') ((s * t) ^ 2 * v' - (s * t) ^ 2 * u')
  --> ⊢ s * ∑ i, l i * nd (a i) 5 + s * t * ∑ j, l' j * nd (a' j) 5 + s * … ≤ PW (s ^ 2 * v + (s * t) ^ 2 * v') (s ^ 3 • Y - (s * t) ^ 3 • Y') (s • y - (s * t) • y')
  simp only [Cap, PW, dk, mul_pow s t, mul_smul s, mul_smul (s^3), ← smul_sub, norm_smul_of_nonneg tp.le, real_inner_smul_left, real_inner_smul_right] at hx cap Q ⊢
  --> Q : 0 < ‖y - t • y'‖ → inner ℝ (Y - t ^ 3 • Y') (y - t • y') ≤ (v - u + (t ^ 2 * v' - t ^ 2 * u') + lc 1 * ‖y - t • y'‖ ^ 2 / 4) * ‖y - t • y'‖ ^ 2 → … ≤ (v + t ^ 2 * v') / ‖y - t • y'‖ - inner ℝ (Y - t ^ 3 • Y') (y - t • y') / ‖y - t • y'‖ ^ 3
  --> hx : 0 < s * ‖y - t • y'‖
  --> cap : s * (s ^ 3 * inner ℝ (Y - t ^ 3 • Y') (y - t • y')) ≤ (s ^ 2 * v - s ^ 2 * u + (s ^ 2 * t ^ 2 * v' - s ^ 2 * t ^ 2 * u') + lc 1 * (s * ‖y - t • y'‖) ^ 2 / 4) * (s * ‖y - t • y'‖) ^ 2
  --> ⊢ … ≤ (s ^ 2 * v + s ^ 2 * t ^ 2 * v') / (s * ‖y - t • y'‖) - s * (s ^ 3 * inner ℝ (Y - t ^ 3 • Y') (y - t • y')) / (s * ‖y - t • y'‖) ^ 3
  have d := pos_of_mul_pos_right hx tp.le
  --> d : 0 < ‖y - t • y'‖
  have Q := mul_le_mul_of_nonneg_left (Q d (le_of_mul_le_mul_left (by linear_combination cap) (pow_pos tp 4))) tp.le
  --> Q : s * (… + …) ≤ s * ((v + t ^ 2 * v') / ‖y - t • y'‖ - …)
  exact le_of_eq_of_le (by ring) (Q.trans_eq (by field_simp))
theorem FP.many (F : FP) (c0 : 0 ≤ lc 1) {v : An 10 → ℝ} {p : Fin 10 → An 10 → ℝ} (hv : ∀ i, Per i v (p i)) (x : An 10 → Cfg 10) (X : Space → Space) (w m : Space → ℝ)
    {n : Fin 10 → ℕ} {l : Fin 10 → Fin 3 → ℝ} {a : Fin 10 → Fin 3 → ℕ} (g : ∀ θ i, Gp (x θ i) (X (x θ i)) (w (x θ i)) (m (x θ i)) (n i) (θ i) (l i) (a i))
    (cap : ∀ x y, Cap x (X x) (w x - m x) y (X y) (w y - m y)) : ∃ D, TN D ∧ ∀ θ, (∀ i j, j ≠ i → 0 < ‖x θ i - x θ j‖) →
    D θ ≤ ∑ i, ((∑ k, l i k * nmu (a i k)) * p i θ^2 - (2^n i * ∑ k, l i k * nf (a i k)) * v θ^2)
      + (∑ i, ∑ j, PW (w (x θ i) + w (x θ j)) (X (x θ i) - X (x θ j)) (x θ i - x θ j))/2 * v θ^2 := by
  obtain ⟨N, hN⟩ : ∃ N, ∀ i, n i ≤ N := Finite.exists_le n
  have R i : Pb (l i) ∧ (∀ k, a i k < vN) ∧ ∀ k, n i ≠ 0 → a i k < fN := by
    obtain ⟨_, _, _, _, -, -, -, -, h⟩ := g 0 i
    --> w✝³ w✝² : Space;  w✝¹ w✝ : ℝ;  h : Rp w✝³ w✝² w✝¹ w✝ (n i) (0 i) (l i) (a i)
    exact ⟨h.rd.pb, h.av, fun k z => (h.far z).1 k⟩
  refine ⟨_, TN.avg (fun i => (R i).1.nn) (fun i => (R i).1.one) (fun i k θ => nmu (a i k) * p i θ^2 + 2^n i * (9 * nd (a i k) 5 - nf (a i k)) * v θ^2)
    (fun i j k k' θ => KK N (θ i-θ j) (n i) (a i k) (n j) (a j k')) (fun θ => v θ^2/2)
    fun κ => F.tn hv hN (fun i => (R i).2.1 (κ i)) fun i => (R i).2.2 _, fun θ hx => ?_⟩
  --> θ : An 10;  hx : ∀ (i j : Fin 10), j ≠ i → 0 < ‖x θ i - x θ j‖
  --> ⊢ ∑ i, (∑ k, l i k * (nmu (a i k) * p i θ ^ 2 + 2 ^ n i * (9 * nd (a i k) 5 - nf (a i k)) * v θ ^ 2) + (∑ j ∈ univ.erase i, ∑ k, ∑ k', l i k * l j k' * KK N (θ i - θ j) (n i) (a i k) (n j) (a j k')) * (v θ ^ 2 / 2)) ≤ …
  replace g := g θ
  --> g : ∀ (i : Fin 10), Gp (x θ i) (X (x θ i)) (w (x θ i)) (m (x θ i)) (n i) (θ i) (l i) (a i)
  generalize x θ = y at *
  --> y : Cfg 10;  hx : ∀ (i j : Fin 10), j ≠ i → 0 < ‖y i - y j‖
  --> g : ∀ (i : Fin 10), Gp (y i) (X (y i)) (w (y i)) (m (y i)) (n i) (θ i) (l i) (a i)
  --> ⊢ … ≤ … + (∑ i, ∑ j, PW (w (y i) + w (y j)) (X (y i) - X (y j)) (y i - y j)) / 2 * v θ ^ 2
  let H i := 2^n i * ∑ k, l i k * nd (a i k) 5
  let K i j := ∑ k, ∑ k', l i k * l j k' * KK N (θ i-θ j) (n i) (a i k) (n j) (a j k')
  let P i j := PW (w (y i) + w (y j)) (X (y i) - X (y j)) (y i - y j)
  have A (i j) (e : j ≠ i) : H i + H j + K i j ≤ P i j := by
    rcases le_total (n i) (n j) with h | h
    --> h : n i ≤ n j
    · exact (g i).pair F c0 (g j) h (hN j) (hx i j e) (cap _ _)
    --> h : n j ≤ n i
    · rw [show P i j = P j i from PW_symm .., add_comm (H i), show K i j = K j i from sum_comm.trans (sum_congr rfl fun _ _ => sum_congr rfl fun _ _ => by rw [KK_symm]; /-> x✝³ : Fin 3;  x✝² : x✝³ ∈ univ;  x✝¹ : Fin 3;  x✝ : x✝¹ ∈ univ  ⊢ l i x✝¹ * l j x✝³ * KK N (θ j - θ i) (n j) (a j x✝³) (n i) (a i x✝¹) = l j x✝³ * l i x✝¹ * KK N (θ j - θ i) (n j) (a j x✝³) (n i) (a i x✝¹) -/ ring)]
      --> ⊢ H j + H i + K j i ≤ P j i
      exact (g j).pair F c0 (g i) h (hN i) (hx j i e.symm) (cap _ _)
  have B i : ∑ j ∈ univ.erase i, K i j ≤ ∑ j, P i j - 8*H i - ∑ j, H j := by
    have a := sum_le_sum fun j hj => A i j (ne_of_mem_erase (s := univ) hj)
    --> R : ∀ (i : Fin 10), Pb (l i) ∧ (∀ (k : Fin 3), a✝ i k < vN) ∧ ∀ (k : Fin 3), n i ≠ 0 → a✝ i k < fN
    --> g : ∀ (i : Fin 10), Gp (y i) (X (y i)) (w (y i)) (m (y i)) (n i) (θ i) (l i) (a✝ i)
    --> a : ∑ i_1 ∈ univ.erase i, (H i + H i_1 + K i i_1) ≤ ∑ i_1 ∈ univ.erase i, P i i_1
    have b : P i i = 0 := by simp [P, PW, dk]
    clear_value H K P
    simp [sum_add_distrib] at a ⊢; /-> a : 9 * H i + (∑ x, H x - H i) + (∑ x, K i x - K i i) ≤ ∑ i_1, P i i_1 - P i i  ⊢ ∑ j, K i j ≤ ∑ j, P i j - 8 * H i - ∑ j, H j + K i i -/ linarith only [a, b]
  have C i : ∑ k, l i k * (nmu (a i k) * p i θ^2 + 2^n i * (9 * nd (a i k) 5 - nf (a i k)) * v θ^2) =
      ((∑ k, l i k * nmu (a i k)) * p i θ^2 - (2^n i * ∑ k, l i k * nf (a i k)) * v θ^2) + H i * (9*v θ^2) := by
    simp only [H, Fin.sum_univ_three]; ring
  have E := sum_le_sum (s := univ) fun i _ => B i
  --> E : ∑ i, ∑ j ∈ univ.erase i, K i j ≤ ∑ i, (∑ j, P i j - 8 * H i - ∑ j, H j)
  rw [sum_sub_distrib, sum_sub_distrib, ← mul_sum, sum_const, card_fin, nsmul_eq_mul] at E
  --> E : ∑ i, ∑ j ∈ univ.erase i, K i j ≤ ∑ x, ∑ j, P x j - 8 * ∑ i, H i - ↑10 * ∑ j, H j
  simp only [C]; rw [sum_add_distrib, sum_add_distrib, ← sum_mul, ← sum_mul]
  --> ⊢ ∑ x, ((∑ k, l x k * nmu (a x k)) * p x θ ^ 2 - (2 ^ n x * ∑ k, l x k * nf (a x k)) * v θ ^ 2) + (∑ i, H i) * (9 * v θ ^ 2) + (∑ i, ∑ j ∈ univ.erase i, …) * (v θ ^ 2 / 2) ≤ …
  simp only [K, P] at E; push_cast at E
  --> E : ∑ x, ∑ x_1 ∈ univ.erase x, ∑ k, ∑ k', l x k * l x_1 k' * KK N (θ x - θ x_1) (n x) (a x k) (n x_1) (a x_1 k') ≤ ∑ x, ∑ x_1, PW (w (y x) + w (y x_1)) (X (y x) - X (y x_1)) (y x - y x_1) - 8 * ∑ i, H i - 10 * ∑ i, H i
  linear_combination v θ^2/2 * E
end QB
end
noncomputable section
open MeasureTheory Finset Filter Topology Numerics
namespace QB

structure Bc where
  (a b c : ℝ)
  (ha : 0 ≤ a) (hb : 0 ≤ b) (hc : 0 ≤ c) (h1 : a+b+c = 1)
def Bc.av (l : Bc) (T : ℕ → ℝ) : ℝ := l.a*T 0 + l.b*T 1 + l.c*T 2
structure TM (l : Bc) (T : ℕ → ℝ) (v : ℝ) : Prop where
  h : |v - l.av T| ≤ T 3
lemma Bc.le (l : Bc) {T : ℕ → ℝ} {m : ℝ} (a : T 0 ≤ m) (b : T 1 ≤ m) (c : T 2 ≤ m) : l.av T ≤ m := by
  have := l.ha; have := l.hb; have := l.hc
  --> this✝¹ : 0 ≤ l.a;  this✝ : 0 ≤ l.b;  this : 0 ≤ l.c
  unfold Bc.av; /-> ⊢ l.a * T 0 + l.b * T 1 + l.c * T 2 ≤ m -/ linear_combination l.a*a + l.b*b + l.c*c + m*l.h1
lemma Bc.ge (l : Bc) {T : ℕ → ℝ} {m : ℝ} (a : m ≤ T 0) (b : m ≤ T 1) (c : m ≤ T 2) : m ≤ l.av T := by
  have := l.ha; have := l.hb; have := l.hc
  --> this✝¹ : 0 ≤ l.a;  this✝ : 0 ≤ l.b;  this : 0 ≤ l.c
  unfold Bc.av; /-> ⊢ m ≤ l.a * T 0 + l.b * T 1 + l.c * T 2 -/ linear_combination l.a*a + l.b*b + l.c*c - m*l.h1
lemma tmag3 (a b c : ℝ) : |a| ≤ tmag a b c 0 ∧ |b| ≤ tmag a b c 0 ∧ |c| ≤ tmag a b c 0 := by simp [tmag]
lemma tlo3 {a b c : ℝ} (h : 0 < tlo a b c 0) : 0 < a ∧ 0 < b ∧ 0 < c := by simpa [tlo] using h
lemma Bc.mag (l : Bc) (T : ℕ → ℝ) : |l.av T| ≤ tmag (T 0) (T 1) (T 2) 0 := by
  obtain ⟨a, b, c⟩ := tmag3 (T 0) (T 1) (T 2)
  --> a : |T 0| ≤ tmag (T 0) (T 1) (T 2) 0;  b : |T 1| ≤ tmag (T 0) (T 1) (T 2) 0
  --> c : |T 2| ≤ tmag (T 0) (T 1) (T 2) 0
  rw [abs_le] at *
  --> a : -tmag (T 0) (T 1) (T 2) 0 ≤ T 0 ∧ T 0 ≤ tmag (T 0) (T 1) (T 2) 0
  --> b : -tmag (T 0) (T 1) (T 2) 0 ≤ T 1 ∧ T 1 ≤ tmag (T 0) (T 1) (T 2) 0
  --> c : -tmag (T 0) (T 1) (T 2) 0 ≤ T 2 ∧ T 2 ≤ tmag (T 0) (T 1) (T 2) 0
  --> ⊢ -tmag (T 0) (T 1) (T 2) 0 ≤ l.av T ∧ l.av T ≤ tmag (T 0) (T 1) (T 2) 0
  exact ⟨l.ge a.1 b.1 c.1, l.le a.2 b.2 c.2⟩
lemma amul {x y a b : ℝ} (h : |x| ≤ a) (g : |y| ≤ b) : |x*y| ≤ a*b := by
  rw [abs_mul]; exact mul_le_mul h g (abs_nonneg _) ((abs_nonneg _).trans h)
lemma aadd {x y a b : ℝ} (h : |x| ≤ a) (g : |y| ≤ b) : |x+y| ≤ a+b := (abs_add_le _ _).trans (add_le_add h g)
lemma aeq {x y a b : ℝ} (h : |x| ≤ a) (e : y = x) (f : a ≤ b) : |y| ≤ b := e ▸ h.trans f
lemma asum {n : ℕ} {x a : ℕ → ℝ} (h : ∀ j < n, |x j| ≤ a j) : |∑ j ∈ range n, x j| ≤ ∑ j ∈ range n, a j :=
  (abs_sum_le_sum_abs _ _).trans (sum_le_sum fun j hj => h j (mem_range.1 hj))
lemma erem_ok {u t : ℝ} (h : |u| ≤ t) : |Real.exp u - (1+u+u^2/2)| ≤ erem t := by
  have t0 := (abs_nonneg _).trans h
  --> t0 : 0 ≤ t
  unfold erem; split_ifs with h1
  --> h1 : t < 1  ⊢ |Real.exp u - (1 + u + u ^ 2 / 2)| ≤ t ^ 3 * (2 / 9)
  · have := Real.exp_bound (h.trans h1.le) (n := 3) (by norm_num)
    --> this : |Real.exp u - ∑ m ∈ range 3, u ^ m / ↑m.factorial| ≤ |u| ^ 3 * (↑(Nat.succ 3) / (↑(Nat.factorial 3) * ↑3))
    norm_num [sum_range_succ, Nat.factorial] at this
    --> this : |Real.exp u - (1 + u + u ^ 2 / 2)| ≤ |u| ^ 3 * (2 / 9)
    exact this.trans (by gcongr)
  --> h1 : ¬t < 1  ⊢ |Real.exp u - (1 + u + u ^ 2 / 2)| ≤ t ^ 3 * Real.exp t
  · have := Complex.norm_exp_sub_sum_le_norm_mul_exp u 3
    --> this : ‖Complex.exp ↑u - ∑ m ∈ range 3, ↑u ^ m / ↑m.factorial‖ ≤ ‖↑u‖ ^ 3 * Real.exp ‖↑u‖
    have e : Complex.exp u - ∑ m ∈ range 3, (u:ℂ)^m / m.factorial = ((Real.exp u - (1+u+u^2/2) : ℝ) : ℂ) := by
      norm_num [sum_range_succ, Nat.factorial]
    rw [e, Complex.norm_real, Complex.norm_real, Real.norm_eq_abs, Real.norm_eq_abs] at this
    --> this : |Real.exp u - (1 + u + u ^ 2 / 2)| ≤ |u| ^ 3 * Real.exp |u|
    exact this.trans (by gcongr)
lemma isq_ok {d b m : ℝ} (m0 : 0 < m) (hd : m ≤ d) (hb : m ≤ b) :
    |1/d + d^2/(2*b^3) - 3/(2*b)| ≤ (d^2-b^2)^2/(2*m^5) := by
  have d0 := m0.trans_le hd; have b0 := m0.trans_le hb
  --> d0 : 0 < d;  b0 : 0 < b
  have : 1/d + d^2/(2*b^3) - 3/(2*b) = (d^2-b^2)^2*(d+2*b)/(2*b^3*d*(d+b)^2) := by field_simp; /-> ⊢ (2 * b ^ 3 + d ^ 3 - d * b ^ 2 * 3) * (d + b) ^ 2 = (d ^ 2 - b ^ 2) ^ 2 * (d + 2 * b) -/ ring
  rw [this, abs_of_nonneg (by positivity)]
  --> ⊢ (d ^ 2 - b ^ 2) ^ 2 * (d + 2 * b) / (2 * b ^ 3 * d * (d + b) ^ 2) ≤ (d ^ 2 - b ^ 2) ^ 2 / (2 * m ^ 5)
  calc _ ≤ (d^2-b^2)^2*(2*d+2*b)/(2*b^3*d*(d+b)^2) := by gcongr; /-> ⊢ d ≤ 2 * d -/ linarith
    _ = (d^2-b^2)^2/(b^3*d*(d+b)) := by field_simp
    _ ≤ (d^2-b^2)^2/(m^3*m*(m+m)) := by gcongr
    _ = _ := by ring
lemma pd3_ok {a b c d e f : ℝ} (h : 0 < pd3 a b c d e f) (p q v : ℝ) :
    0 ≤ a*p^2 + 2*b*p*q + 2*c*p*v + d*q^2 + 2*e*q*v + f*v^2 := by
  simp only [pd3, lt_min_iff] at h
  obtain ⟨h1, h2, h3⟩ := h
  refine nonneg_of_mul_nonneg_right ?_ (mul_pos h1 h2)
  linear_combination mul_nonneg h2.le (sq_nonneg (a*p+b*q+c*v)) + sq_nonneg ((a*d-b*b)*q + (a*e-b*c)*v) + mul_nonneg h3.le (sq_nonneg v)
lemma dle_ok {l a b c x a' b' c' x' : ℝ} (h : 0 < dle l a b c x) (ha : a' ≤ a) (hb : b' ≤ b) (hc : c' ≤ c) (hx : |x'| ≤ x) (p q t : ℝ) :
    a'*p^2 + 2*x'*p*q + b'*q^2 + c'*t^2 ≤ l*(p^2+q^2+t^2) := by
  simp only [dle, lt_min_iff] at h
  --> h : 0 < l - a ∧ 0 < l - c ∧ 0 < (l - a) * (l - b) - x ^ 2
  obtain ⟨h1, h2, h3⟩ := h
  --> h1 : 0 < l - a;  h2 : 0 < l - c;  h3 : 0 < (l - a) * (l - b) - x ^ 2
  have h4 : x'^2 ≤ x^2 := sq_le_sq' (abs_le.1 hx).1 (abs_le.1 hx).2
  have : 0 ≤ (l-a)*p^2 - 2*x'*p*q + (l-b)*q^2 := by
    refine nonneg_of_mul_nonneg_right ?_ h1
    --> ⊢ 0 ≤ (l - a) * ((l - a) * p ^ 2 - 2 * x' * p * q + (l - b) * q ^ 2)
    linear_combination sq_nonneg ((l-a)*p - x'*q) + q^2*h3.le + q^2*h4
  linear_combination this + p^2*ha + q^2*hb + t^2*hc + t^2*h2.le

section
variable {l : Bc} {A B : ℕ → ℝ} {x y : ℝ}
lemma TM.eq (h : TM l A x) (e : x = y) : TM l A y := e ▸ h
lemma TM.add (h : TM l A x) (g : TM l B y) : TM l (fun k => A k + B k) (x+y) :=
  ⟨aeq (aadd h.h g.h) (by simp only [Bc.av]; ring) le_rfl⟩
lemma Bc.iv (l : Bc) {c e : ℝ} (h : |x - c| ≤ e) : TM l (fun k => if k < 3 then c else e) x :=
  ⟨aeq h (by simp [Bc.av]; linear_combination c*l.h1) (by simp)⟩
lemma Bc.ct (l : Bc) (c : ℝ) : TM l (fun k => cs k c) c := l.iv (by simp)
lemma TM.sc (h : TM l A x) (c : ℝ) : TM l (fun k => sm k c * A k) (c*x) :=
  ⟨aeq (amul (le_refl |c|) h.h) (by simp [Bc.av, sm]; ring) (by simp [sm])⟩
lemma TM.sum {n : ℕ} {A : ℕ → ℕ → ℝ} {x : ℕ → ℝ} (h : ∀ a < n, TM l (A a) (x a)) :
    TM l (fun k => ∑ a ∈ range n, A a k) (∑ a ∈ range n, x a) :=
  ⟨aeq (asum fun a ha => (h a ha).h) (by simp only [Bc.av, sum_sub_distrib, sum_add_distrib, mul_sum]) le_rfl⟩
lemma TM.lo (h : TM l A x) : tlo (A 0) (A 1) (A 2) (A 3) ≤ x := by
  have := l.ge (T := A) (m := min (A 0) (min (A 1) (A 2))) (by simp) (by simp) (by simp)
  --> this : min (A 0) (min (A 1) (A 2)) ≤ l.av A
  unfold tlo; /-> ⊢ min (A 0) (min (A 1) (A 2)) - A 3 ≤ x -/ linarith [(abs_le.1 h.h).1]
lemma TM.hi (h : TM l A x) : x ≤ thi (A 0) (A 1) (A 2) (A 3) := by
  have := l.le (T := A) (m := max (A 0) (max (A 1) (A 2))) (by simp) (by simp) (by simp)
  --> this : l.av A ≤ max (A 0) (max (A 1) (A 2))
  unfold thi; /-> ⊢ x ≤ max (A 0) (max (A 1) (A 2)) + A 3 -/ linarith [(abs_le.1 h.h).2]
lemma TM.mag (h : TM l A x) : |x| ≤ tmag (A 0) (A 1) (A 2) (A 3) :=
  aeq (aadd (l.mag A) h.h) (by ring) (by simp [tmag])
lemma TM.mul (h : TM l A x) (g : TM l B y) :
    TM l (fun k => tmul k (A k) (B k) (A 0) (A 1) (A 2) (A 3) (B 0) (B 1) (B 2) (B 3)) (x*y) := by
  obtain ⟨a, b, c⟩ := tmag3 ((A 0-A 1)*(B 0-B 1)) ((A 0-A 2)*(B 0-B 2)) ((A 1-A 2)*(B 1-B 2))
  --> a : |(A 0 - A 1) * (B 0 - B 1)| ≤ tmag ((A 0 - A 1) * (B 0 - B 1)) ((A 0 - A 2) * (B 0 - B 2)) ((A 1 - A 2) * (B 1 - B 2)) 0
  --> b : |(A 0 - A 2) * (B 0 - B 2)| ≤ tmag ((A 0 - A 1) * (B 0 - B 1)) ((A 0 - A 2) * (B 0 - B 2)) ((A 1 - A 2) * (B 1 - B 2)) 0
  --> c : |(A 1 - A 2) * (B 1 - B 2)| ≤ tmag ((A 0 - A 1) * (B 0 - B 1)) ((A 0 - A 2) * (B 0 - B 2)) ((A 1 - A 2) * (B 1 - B 2)) 0
  have k {u v : ℝ} (a : 0 ≤ u) (b : 0 ≤ v) : |-(u*v)| ≤ u*v := by rw [abs_neg, abs_of_nonneg (mul_nonneg a b)]
  have e : l.c = 1-l.a-l.b := by linarith [l.h1]
  refine ⟨aeq (aadd (aadd (amul h.h g.mag) (amul g.h (l.mag A))) (aadd (aadd (amul (k l.ha l.hb) a) (amul (k l.ha l.hc) b)) (amul (k l.hb l.hc) c))) ?_ ?_⟩
  --> ⊢ (x * y - l.av fun k => …) = (x - l.av A) * y + (y - l.av B) * l.av A + (-(l.a * l.b) * ((A 0 - A 1) * (B 0 - B 1)) + -(l.a * l.c) * ((A 0 - A 2) * (B 0 - B 2)) + -(l.b * l.c) * ((A 1 - A 2) * (B 1 - B 2)))
  · simp [Bc.av, tmul, e]; /-> ⊢ x * y - (l.a * (A 0 * B 0) + l.b * (A 1 * B 1) + (1 - l.a - l.b) * (A 2 * B 2)) = (x - (l.a * A 0 + l.b * A 1 + (1 - l.a - l.b) * A 2)) * y + (y - (l.a * B 0 + l.b * B 1 + (1 - l.a - l.b) * B 2)) * (l.a * A 0 + l.b * A 1 + (1 - l.a - l.b) * A 2) + (-(l.a * l.b * ((A 0 - A 1) * (B 0 - B 1))) + -(l.a * (1 - l.a - l.b) * ((A 0 - A 2) * (B 0 - B 2))) + -(l.b * (1 - l.a - l.b) * ((A 1 - A 2) * (B 1 - B 2)))) -/ ring
  · simp only [tmul, lt_irrefl, if_false]
    have : l.a*l.b + l.a*l.c + l.b*l.c ≤ 1/3 := by rw [e]; /-> ⊢ l.a * l.b + l.a * (1 - l.a - l.b) + l.b * (1 - l.a - l.b) ≤ 1 / 3 -/ linarith [sq_nonneg (l.a-l.b), sq_nonneg (l.a+l.b-2/3)]
    linarith [mul_le_mul_of_nonneg_left this ((abs_nonneg _).trans a)]
lemma TM.isq (h : TM l A x) {a b : ℝ} (a0 : 0 < a) (ha : a ≤ x) (hb : x ≤ b) : TM l (fun k => tisq k (A k) a b) (1/√x) := by
  have k := isq_ok (Real.sqrt_pos.2 a0) (Real.sqrt_le_sqrt ha) (Real.sqrt_le_sqrt (show a ≤ (a+b)/2 by linarith))
  --> k : |1 / √x + √x ^ 2 / (2 * √((a + b) / 2) ^ 3) - 3 / (2 * √((a + b) / 2))| ≤ (√x ^ 2 - √((a + b) / 2) ^ 2) ^ 2 / (2 * √a ^ 5)
  rw [Real.sq_sqrt (by linarith), Real.sq_sqrt (by linarith)] at k
  --> k : |1 / √x + x / (2 * √((a + b) / 2) ^ 3) - 3 / (2 * √((a + b) / 2))| ≤ (x - (a + b) / 2) ^ 2 / (2 * √a ^ 5)
  have : (x-(a+b)/2)^2/(2*√a^5) ≤ (b-a)^2/(8*√a^5) := by
    calc _ ≤ ((b-a)^2/4)/(2*√a^5) := by gcongr; /-> ⊢ (x - (a + b) / 2) ^ 2 ≤ (b - a) ^ 2 / 4 -/ nlinarith
      _ = _ := by ring
  exact ((l.iv (k.trans this)).add (h.sc (-1/(2*√((a+b)/2)^3)))).eq (by ring)
lemma TM.gauss (h : TM l A x) (g : TM l B y) (n : ℕ) (c a b : ℕ → ℝ) {tm zm m00 m10 m01 m20 m02 m11 rr v : ℝ} (ht : |x| ≤ tm) (hz : |y| ≤ zm)
    (h00 : m00 = ∑ j ∈ range n, c j) (h10 : m10 = ∑ j ∈ range n, c j * -a j) (h01 : m01 = ∑ j ∈ range n, c j * b j)
    (h20 : m20 = ∑ j ∈ range n, c j * a j^2) (h02 : m02 = ∑ j ∈ range n, c j * b j^2) (h11 : m11 = ∑ j ∈ range n, c j * -a j * b j)
    (hr : rr = ∑ j ∈ range n, |c j| * erem (|a j| * tm + |b j| * zm)) (hv : v = ∑ j ∈ range n, c j * Real.exp (-a j * x + b j * y)) :
    TM l (fun k => (if k < 3 then m00 else (|m20| * tm^2 + |m02| * zm^2)/2 + |m11| * tm * zm + rr) + sm k m10 * A k + sm k m01 * B k) v := by
  refine (((l.iv (x := v - m10*x - m01*y) ?_).add (h.sc m10)).add (g.sc m01)).eq (by ring)
  --> ⊢ |v - m10 * x - m01 * y - m00| ≤ (|m20| * tm ^ 2 + |m02| * zm ^ 2) / 2 + |m11| * tm * zm + rr
  have k := asum (n := n) fun j _ => amul (le_refl |c j|) (erem_ok (aadd (amul (abs_neg (a j)).le ht) (amul (le_refl |b j|) hz)))
  --> k : |∑ j ∈ range n, c j * (Real.exp (-a j * x + b j * y) - (1 + (-a j * x + b j * y) + (-a j * x + b j * y) ^ 2 / 2))| ≤ ∑ j ∈ range n, |c j| * erem (|a j| * tm + |b j| * zm)
  refine aeq (aadd (aadd (amul (show |(1/2:ℝ)| ≤ 1/2 by norm_num) (aadd (amul (le_refl |m20|) (amul ht ht)) (amul (le_refl |m02|) (amul hz hz))))
    (amul (le_refl |m11|) (amul ht hz))) k) ?_ (by rw [hr]; /-> ⊢ 1 / 2 * (|m20| * (tm * tm) + |m02| * (zm * zm)) + |m11| * (tm * zm) + ∑ j ∈ range n, |c j| * erem (|a j| * tm + |b j| * zm) ≤ … + ∑ j ∈ range n, |c j| * erem (|a j| * tm + |b j| * zm) -/ linarith)
  --> ⊢ v - m10 * x - m01 * y - m00 = 1 / 2 * (m20 * (x * x) + m02 * (y * y)) + m11 * (x * y) + ∑ j ∈ range n, c j * (Real.exp (-a j * x + b j * y) - (1 + (-a j * x + b j * y) + (-a j * x + b j * y) ^ 2 / 2))
  simp only [hv, h00, h10, h01, h20, h02, h11, sum_mul, mul_sum, ← sum_add_distrib, ← sum_sub_distrib]
  --> ⊢ ∑ x_1 ∈ range n, (c x_1 * Real.exp (-a x_1 * x + b x_1 * y) - c x_1 * -a x_1 * x - c x_1 * b x_1 * y - c x_1) = ∑ x_1 ∈ range n, (1 / 2 * (c x_1 * a x_1 ^ 2 * (x * x) + c x_1 * b x_1 ^ 2 * (y * y)) + c x_1 * -a x_1 * b x_1 * (x * y) + c x_1 * (Real.exp (-a x_1 * x + b x_1 * y) - (1 + (-a x_1 * x + b x_1 * y) + (-a x_1 * x + b x_1 * y) ^ 2 / 2)))
  exact sum_congr rfl fun j _ => by ring
lemma TM.low (h : TM l A x) (s m : ℝ) (a : -m ≤ s) (b : s ≤ m) : l.av A * s - A 3 * m ≤ x*s := by
  linarith [(abs_le.1 (amul h.h (abs_le.2 ⟨a, b⟩))).1]
lemma TM.lmi {M1 M2 X V1 V2 S : ℕ → ℝ} {m1 m2 v1 v2 s t : ℝ} (h1 : TM l M1 m1) (h2 : TM l M2 m2) (h3 : TM l X x)
    (h4 : TM l V1 v1) (h5 : TM l V2 v2) (h6 : TM l S s) (t0 : 0 < t) (ok : ℕ → ℝ) (h : 0 < tlo (ok 0) (ok 1) (ok 2) 0)
    (e : ∀ i, ok i = pd3 (M1 i - M1 3 - X 3 - t*V1 3) (-X i) (V1 i) (M2 i - M2 3 - X 3 - t*V2 3) (V2 i) (S i - S 3 - (V1 3+V2 3)/t)) (p q v : ℝ) :
    0 ≤ m1*p^2 - 2*x*p*q + m2*q^2 + 2*v*(v1*p+v2*q) + s*v^2 := by
  simp only [e] at h
  --> h : 0 < tlo (pd3 (M1 0 - M1 3 - X 3 - t * V1 3) (-X 0) (V1 0) (M2 0 - M2 3 - X 3 - t * V2 3) (V2 0) (S 0 - S 3 - (V1 3 + V2 3) / t)) (pd3 (M1 1 - M1 3 - X 3 - t * V1 3) (-X 1) (V1 1) (M2 1 - M2 3 - X 3 - t * V2 3) (V2 1) (S 1 - S 3 - (V1 3 + V2 3) / t)) (pd3 (M1 2 - M1 3 - X 3 - t * V1 3) (-X 2) (V1 2) (M2 2 - M2 3 - X 3 - t * V2 3) (V2 2) (S 2 - S 3 - (V1 3 + V2 3) / t)) 0
  obtain ⟨a, b, c⟩ := tlo3 h
  --> a : 0 < pd3 (M1 0 - M1 3 - X 3 - t * V1 3) (-X 0) (V1 0) (M2 0 - M2 3 - X 3 - t * V2 3) (V2 0) (S 0 - S 3 - (V1 3 + V2 3) / t)
  --> b : 0 < pd3 (M1 1 - M1 3 - X 3 - t * V1 3) (-X 1) (V1 1) (M2 1 - M2 3 - X 3 - t * V2 3) (V2 1) (S 1 - S 3 - (V1 3 + V2 3) / t)
  --> c : 0 < pd3 (M1 2 - M1 3 - X 3 - t * V1 3) (-X 2) (V1 2) (M2 2 - M2 3 - X 3 - t * V2 3) (V2 2) (S 2 - S 3 - (V1 3 + V2 3) / t)
  have k (p : ℝ) : 0 ≤ t*p^2 + v^2/t + 2*p*v := by
    rw [show t*p^2 + v^2/t + 2*p*v = (t*p+v)^2/t by field_simp; ring]; /-> ⊢ 0 ≤ (t * p + v) ^ 2 / t -/ positivity
  have g1 := h1.low (p^2) (p^2) (neg_le_self (sq_nonneg _)) le_rfl
  --> g1 : l.av M1 * p ^ 2 - M1 3 * p ^ 2 ≤ m1 * p ^ 2
  have g2 := h2.low (q^2) (q^2) (neg_le_self (sq_nonneg _)) le_rfl
  --> g2 : l.av M2 * q ^ 2 - M2 3 * q ^ 2 ≤ m2 * q ^ 2
  have g6 := h6.low (v^2) (v^2) (neg_le_self (sq_nonneg _)) le_rfl
  --> g6 : l.av S * v ^ 2 - S 3 * v ^ 2 ≤ s * v ^ 2
  have g3 := h3.low (-2*p*q) (p^2+q^2) (by linarith only [sq_nonneg (p-q)]) (by linarith only [sq_nonneg (p+q)])
  --> g3 : l.av X * (-2 * p * q) - X 3 * (p ^ 2 + q ^ 2) ≤ x * (-2 * p * q)
  have g4 := h4.low (2*p*v) (t*p^2+v^2/t) (by linarith only [k p]) (by linarith only [k (-p)])
  --> g4 : l.av V1 * (2 * p * v) - V1 3 * (t * p ^ 2 + v ^ 2 / t) ≤ v1 * (2 * p * v)
  have g5 := h5.low (2*q*v) (t*q^2+v^2/t) (by linarith only [k q]) (by linarith only [k (-q)])
  --> g5 : l.av V2 * (2 * q * v) - V2 3 * (t * q ^ 2 + v ^ 2 / t) ≤ v2 * (2 * q * v)
  have e : l.c = 1-l.a-l.b := by linarith only [l.h1]
  have g := add_nonneg (add_nonneg (mul_nonneg l.ha (pd3_ok a p q v)) (mul_nonneg l.hb (pd3_ok b p q v))) (mul_nonneg l.hc (pd3_ok c p q v))
  simp only [Bc.av, e] at g g1 g2 g3 g4 g5 g6
  --> g1 : (l.a * M1 0 + l.b * M1 1 + (1 - l.a - l.b) * M1 2) * p ^ 2 - M1 3 * p ^ 2 ≤ m1 * p ^ 2
  --> g2 : (l.a * M2 0 + l.b * M2 1 + (1 - l.a - l.b) * M2 2) * q ^ 2 - M2 3 * q ^ 2 ≤ m2 * q ^ 2
  --> g3 : (l.a * X 0 + l.b * X 1 + (1 - l.a - l.b) * X 2) * (-2 * p * q) - X 3 * (p ^ 2 + q ^ 2) ≤ x * (-2 * p * q)
  --> g4 : (l.a * V1 0 + l.b * V1 1 + (1 - l.a - l.b) * V1 2) * (2 * p * v) - V1 3 * (t * p ^ 2 + v ^ 2 / t) ≤ v1 * (2 * p * v)
  --> g5 : (l.a * V2 0 + l.b * V2 1 + (1 - l.a - l.b) * V2 2) * (2 * q * v) - V2 3 * (t * q ^ 2 + v ^ 2 / t) ≤ v2 * (2 * q * v)
  --> g6 : (l.a * S 0 + l.b * S 1 + (1 - l.a - l.b) * S 2) * v ^ 2 - S 3 * v ^ 2 ≤ s * v ^ 2
  linear_combination g+g1+g2+g3+g4+g5+g6
lemma rot_le {θ a b e : ℝ} (e0 : 0 ≤ e) (h : a^2+b^2 ≤ e^2) : ‖rot θ a b‖ ≤ e := by
  rw [rot_norm]; /-> ⊢ √(a ^ 2 + b ^ 2) ≤ e -/ exact Real.sqrt_le_iff.2 ⟨e0, h⟩
lemma rot_le2 {θ a b e f : ℝ} (h : |a| ≤ e) (g : |b| ≤ f) : ‖rot θ a b‖ ≤ e+f :=
  (rot_le (e := |a|+|b|) (by positivity) (by nlinarith [sq_abs a, sq_abs b, abs_nonneg a, abs_nonneg b])).trans (add_le_add h g)
lemma TM.circ (h : TM l A x) (g : TM l B y) {e : ℝ} (e0 : 0 < e - A 3 - B 3) (ok : ℕ → ℝ) (k : 0 < tlo (ok 0) (ok 1) (ok 2) 0)
    (he : ∀ i, ok i = (e - A 3 - B 3)^2 - A i^2 - B i^2) (θ : ℝ) : ‖rot θ x y‖ ≤ e := by
  obtain ⟨a, b, c⟩ := tlo3 k
  --> a : 0 < ok 0;  b : 0 < ok 1;  c : 0 < ok 2
  have k i (h : 0 < ok i) : ‖rot θ (A i) (B i)‖ ≤ e - A 3 - B 3 := rot_le e0.le (by linarith [he i])
  have k1 := l.le (T := fun i => ‖rot θ (A i) (B i)‖) (k 0 a) (k 1 b) (k 2 c)
  --> k1 : (l.av fun i => ‖rot θ (A i) (B i)‖) ≤ e - A 3 - B 3
  have k2 := rot_le2 (θ := θ) h.h g.h
  --> k2 : ‖rot θ (x - l.av A) (y - l.av B)‖ ≤ A 3 + B 3
  have : rot θ x y = l.a • rot θ (A 0) (B 0) + l.b • rot θ (A 1) (B 1) + l.c • rot θ (A 2) (B 2) + rot θ (x - l.av A) (y - l.av B) := by
    simp [rot_smul, rot_add, Bc.av]
  rw [this]; refine norm_add₄_le.trans ?_
  --> ⊢ ‖l.a • rot θ (A 0) (B 0)‖ + ‖l.b • rot θ (A 1) (B 1)‖ + ‖l.c • rot θ (A 2) (B 2)‖ + ‖rot θ (x - l.av A) (y - l.av B)‖ ≤ e
  rw [norm_smul_of_nonneg l.ha, norm_smul_of_nonneg l.hb, norm_smul_of_nonneg l.hc]
  --> ⊢ l.a * ‖rot θ (A 0) (B 0)‖ + l.b * ‖rot θ (A 1) (B 1)‖ + l.c * ‖rot θ (A 2) (B 2)‖ + ‖rot θ (x - l.av A) (y - l.av B)‖ ≤ e
  unfold Bc.av at k1; /-> k1 : l.a * (fun i => ‖rot θ (A i) (B i)‖) 0 + l.b * (fun i => ‖rot θ (A i) (B i)‖) 1 + l.c * (fun i => ‖rot θ (A i) (B i)‖) 2 ≤ e - A 3 - B 3 -/ linarith
end

def GS (f : ℕ) (σ z : ℝ) (k : ℕ → ℝ) : ℝ := ∑ j ∈ range gN, co f j * (k j * Gs j σ z)
def f0 (f : ℕ) (σ z : ℝ) : ℝ := (σ+z^2)*(p0 f + p1 f*z) + GS f σ z fun _ => 1
def f1 (f : ℕ) (σ z : ℝ) : ℝ := p0 f + p1 f*z + GS f σ z fun j => -ga j
def f2 (f : ℕ) (σ z : ℝ) : ℝ := 2*z*(p0 f + p1 f*z) + p1 f*(σ+z^2) + GS f σ z fun j => -2*ga j*(z-gz j)
def x11 (ρ ζ : ℝ) : ℝ := f0 1 (ρ^2) ζ + ρ*(2*(ρ*f1 1 (ρ^2) ζ))
def x12 (ρ ζ : ℝ) : ℝ := 0.5*(ρ*f2 1 (ρ^2) ζ + 2*(ρ*f1 2 (ρ^2) ζ))
def wv (ρ ζ : ℝ) : ℝ := f0 0 (ρ^2) ζ + f0 1 (ρ^2) ζ + x11 ρ ζ + f2 2 (ρ^2) ζ
def rn (a : ℕ) (ρ ζ : ℝ) : ℝ := √(ρ^2 + (ζ - zn a)^2)
def wn (a : ℕ) (ρ ζ : ℝ) : ℝ := wv ρ ζ - (ρ^2*f0 1 (ρ^2) ζ + f0 2 (ρ^2) ζ*(ζ-zn a))/rn a ρ ζ^2
def yv1 (ρ ζ : ℝ) : ℝ := ρ*f0 3 (ρ^2) ζ + 0.25*(2*(ρ*f1 0 (ρ^2) ζ)) + ∑ a ∈ range 4, cu a * (ρ/rn a ρ ζ)
def yv2 (ρ ζ : ℝ) : ℝ := f0 4 (ρ^2) ζ + 0.25*f2 0 (ρ^2) ζ + ∑ a ∈ range 4, cu a * ((ζ-zn a)/rn a ρ ζ)
def dvy (ρ ζ : ℝ) : ℝ := 2*f0 3 (ρ^2) ζ + ρ*(2*(ρ*f1 3 (ρ^2) ζ)) + f2 4 (ρ^2) ζ
def QX (ρ ζ p q t : ℝ) : ℝ := x11 ρ ζ*p^2 + 2*x12 ρ ζ*p*q + f2 2 (ρ^2) ζ*q^2 + f0 1 (ρ^2) ζ*t^2
def Lam (σ z : ℝ) : ℝ := lam σ (z+0.2) (max 0 (|z+0.2|-1.25))
def LM (Z ρ ζ f μ : ℝ) : Prop := ∀ p q t v, μ*(ρ*t)^2 - f*v^2 ≤ wv ρ ζ/2*(p^2+q^2+t^2) - QX ρ ζ p q t + 2*v*(yv1 ρ ζ*p + yv2 ρ ζ*q)
  + (dvy ρ ζ + ∑ a ∈ range 4, (2*cu a - Z*qn a*wn a ρ ζ)/rn a ρ ζ)*v^2
structure LF (c : ℕ) (ρ ζ : ℝ) : Prop where
  w : itp c 0 ρ ζ + ce c 3 ≤ wv ρ ζ
  x : ∀ θ, ‖rot θ (ρ*f0 1 (ρ^2) ζ - itp c 1 ρ ζ) (f0 2 (ρ^2) ζ - itp c 2 ρ ζ)‖ ≤ ce c 4 - ce c 3
  cap : ∀ p q t, QX ρ ζ p q t ≤ Lam (ρ^2) ζ * (p^2+q^2+t^2)
  ball : ∀ a < 4, rn a ρ ζ ≤ 0.000001 → wv ρ ζ ≤ wa a ∧ ∀ p q t, -QX ρ ζ p q t ≤ na a * (p^2+q^2+t^2)
  lm : (∀ a < 4, 0 < rn a ρ ζ ∧ (rn a ρ ζ ≤ 0.000001 → wn a ρ ζ ≤ wa a + na a)) → ∀ Z, 0 ≤ Z → Z ≤ ZB → LM Z ρ ζ (itp c 3 ρ ζ) (itp c 4 ρ ζ)
lemma qn_pos (a : ℕ) : 0 < qn a := by unfold qn; split_ifs <;> norm_num
def Tri (r z s ρ ζ : ℝ) : Prop := ∃ u t, ρ = r+1.75*s*u ∧ ζ = z+s*t ∧ 0 ≤ u ∧ u+t ≤ 1 ∧ u-t ≤ 1
lemma Tri.bc {r z s ρ ζ : ℝ} (h : Tri r z s ρ ζ) : ∃ l : Bc, TM l (fun k => vr k r s) ρ ∧ TM l (fun k => vz k z s) ζ ∧
    ∀ c f, TM l (fun k => if k < 3 then -itp c f (vr k r s) (vz k z s) else 0) (-itp c f ρ ζ) := by
  obtain ⟨u, t, rfl, rfl, a, b, c⟩ := h
  --> u t : ℝ;  a : 0 ≤ u;  b : u + t ≤ 1;  c : u - t ≤ 1
  --> ⊢ ∃ l, TM l (fun k => vr k r s) (r + 1.75 * s * u) ∧ TM l (fun k => vz k z s) (z + s * t) ∧ ∀ (c f : ℕ), TM l … (-itp c f (r + 1.75 * s * u) (z + s * t))
  refine ⟨⟨(1-u-t)/2, (1-u+t)/2, u, by linarith, by linarith, a, by ring⟩, ⟨?_⟩, ⟨?_⟩, fun c f => ⟨?_⟩⟩
  --> ⊢ |r + 1.75 * s * u - { a := (1 - u - t) / 2, b := (1 - u + t) / 2, c := u, ha := ⋯, hb := ⋯, hc := a, h1 := ⋯ }.av fun k => vr k r s| ≤ vr 3 r s
  · simp [Bc.av, vr]; /-> ⊢ r + 1.75 * s * u - ((1 - u - t) / 2 * r + (1 - u + t) / 2 * r + u * (r + 1.75 * s)) = 0 -/ ring
  --> ⊢ |z + s * t - { a := (1 - u - t) / 2, b := (1 - u + t) / 2, c := u, ha := ⋯, hb := ⋯, hc := a, h1 := ⋯ }.av fun k => vz k z s| ≤ vz 3 z s
  · simp [Bc.av, vz]; /-> ⊢ z + s * t - ((1 - u - t) / 2 * (z - s) + (1 - u + t) / 2 * (z + s) + u * z) = 0 -/ ring
  --> c f : ℕ
  --> ⊢ |-… - { a := (1 - u - t) / 2, b := (1 - u + t) / 2, c := u, ha := ⋯, hb := ⋯, hc := a, h1 := ⋯ }.av fun k => if k < 3 then -itp c f (vr k r s) (vz k z s) else 0| ≤ if 3 < 3 then -itp c f (vr 3 r s) (vz 3 z s) else 0
  · simp [Bc.av, vr, vz, itp, bary, sum_range_succ]; ring
lemma Tri.kids {r z s ρ ζ : ℝ} (h : Tri r z s ρ ζ) :
    Tri r (z-s/2) (s/2) ρ ζ ∨ Tri r (z+s/2) (s/2) ρ ζ ∨ Tri (r+0.875*s) z (s/2) ρ ζ ∨ Tri (r+0.875*s) z (-s/2) ρ ζ := by
  obtain ⟨u, t, rfl, rfl, a, b, c⟩ := h
  --> u t : ℝ;  a : 0 ≤ u;  b : u + t ≤ 1;  c : u - t ≤ 1
  --> ⊢ Tri r (z - s / 2) (s / 2) (r + 1.75 * s * u) (z + s * t) ∨ Tri r (z + s / 2) (s / 2) (r + 1.75 * s * u) (z + s * t) ∨ Tri (r + 0.875 * s) z (s / 2) (r + 1.75 * s * u) (z + s * t) ∨ Tri (r + 0.875 * s) z (-s / 2) (r + 1.75 * s * u) (z + s * t)
  by_cases h1 : u+t ≤ 0
  --> h1 : u + t ≤ 0
  · left; /-> ⊢ Tri r (z - s / 2) (s / 2) (r + 1.75 * s * u) (z + s * t) -/ refine ⟨2*u, 2*t+1, ?_, ?_, ?_, ?_, ?_⟩ <;> linarith
  --> h1 : ¬u + t ≤ 0
  right; by_cases h2 : u ≤ t
  --> h2 : u ≤ t
  --> ⊢ Tri r (z + s / 2) (s / 2) (r + 1.75 * s * u) (z + s * t) ∨ Tri (r + 0.875 * s) z (s / 2) (r + 1.75 * s * u) (z + s * t) ∨ Tri (r + 0.875 * s) z (-s / 2) (r + 1.75 * s * u) (z + s * t)
  · left; /-> ⊢ Tri r (z + s / 2) (s / 2) (r + 1.75 * s * u) (z + s * t) -/ refine ⟨2*u, 2*t-1, ?_, ?_, ?_, ?_, ?_⟩ <;> linarith
  --> h2 : ¬u ≤ t
  --> ⊢ Tri r (z + s / 2) (s / 2) (r + 1.75 * s * u) (z + s * t) ∨ Tri (r + 0.875 * s) z (s / 2) (r + 1.75 * s * u) (z + s * t) ∨ Tri (r + 0.875 * s) z (-s / 2) (r + 1.75 * s * u) (z + s * t)
  right; by_cases h3 : 1/2 ≤ u
  --> h3 : 1 / 2 ≤ u
  --> ⊢ Tri (r + 0.875 * s) z (s / 2) (r + 1.75 * s * u) (z + s * t) ∨ Tri (r + 0.875 * s) z (-s / 2) (r + 1.75 * s * u) (z + s * t)
  · left; /-> ⊢ Tri (r + 0.875 * s) z (s / 2) (r + 1.75 * s * u) (z + s * t) -/ refine ⟨2*u-1, 2*t, ?_, ?_, ?_, ?_, ?_⟩ <;> linarith
  --> h3 : ¬1 / 2 ≤ u
  --> ⊢ Tri (r + 0.875 * s) z (s / 2) (r + 1.75 * s * u) (z + s * t) ∨ Tri (r + 0.875 * s) z (-s / 2) (r + 1.75 * s * u) (z + s * t)
  right; /-> ⊢ Tri (r + 0.875 * s) z (-s / 2) (r + 1.75 * s * u) (z + s * t) -/ refine ⟨1-2*u, -2*t, ?_, ?_, ?_, ?_, ?_⟩ <;> linarith
lemma lam_le (c0 : 0 ≤ lc 1) {s σ a b ζ : ℝ} (hs : s ≤ σ) (ha : a ≤ ζ) (hb : ζ ≤ b) :
    lam s (max (b+0.2) (-0.2-a)) (max 0 (max (a-1.05) (-1.45-b))) ≤ Lam σ ζ := by
  have h1 : (ζ+0.2)^2 ≤ max (b+0.2) (-0.2-a)^2 :=
    sq_le_sq' (by linarith [le_max_right (b+0.2) (-0.2-a)]) (by linarith [le_max_left (b+0.2) (-0.2-a)])
  have h2 : max (a-1.05) (-1.45-b) ≤ |ζ+0.2|-1.25 := max_le (by linarith [le_abs_self (ζ+0.2)]) (by linarith [neg_le_abs (ζ+0.2)])
  have h3 := pow_le_pow_left₀ (le_max_left _ _) (max_le_max_left 0 h2) 2
  --> h3 : max 0 (max (a - 1.05) (-1.45 - b)) ^ 2 ≤ max 0 (|ζ + 0.2| - 1.25) ^ 2
  unfold Lam lam; /-> ⊢ lc 0 + lc 1 * (s + 3.125 - max (b + 0.2) (-0.2 - a) ^ 2 + 2 * max 0 (max (a - 1.05) (-1.45 - b)) ^ 2) ≤ lc 0 + lc 1 * (σ + 3.125 - (ζ + 0.2) ^ 2 + 2 * max 0 (|ζ + 0.2| - 1.25) ^ 2) -/ linear_combination lc 1 * (hs + h1 + 2*h3)

theorem leaf_ok (c0 : 0 ≤ lc 1) (cc : ∀ a < 4, 0 < wa a + na a ∧ ZB * qn a * (wa a + na a) < 2 * cu a)
    {c : ℕ} {r z s ρ ζ : ℝ} (H : leaf c r z s = 1) (h : Tri r z s ρ ζ) : LF c ρ ζ := by
  obtain ⟨l, hR, hZ, hI⟩ := h.bc
  --> l : Bc;  hR : TM l (fun k => vr k r s) ρ;  hZ : TM l (fun k => vz k z s) ζ
  --> hI : ∀ (c f : ℕ), TM l (fun k => if k < 3 then -itp c f (vr k r s) (vz k z s) else 0) (-itp c f ρ ζ)
  unfold leaf at H
  extract_lets -merge s0 R Z SG DZ TA tm zm be g0 gq rq Mo P Q L PS FS F0 F1 F2 U X11 X12 W IT DW DU DB ep xok ZA R2 rl rh IR N1 N2 XR WN CN UA nok V1 V2 SC M1 M2 M3 t mok at H
  --> s0 : ℝ;  R Z SG DZ TA : ℕ → ℝ;  tm zm : ℝ;  be g0 : ℕ → ℝ;  gq rq : ℕ → ℕ → ℝ;  Mo : ℕ → ℕ → ℕ → ℝ
  --> P : ℕ → ℕ → ℕ → ℕ → ℝ;  Q : ℕ → ℝ;  L PS FS F0 F1 F2 : ℕ → ℕ → ℝ;  U X11 X12 W : ℕ → ℝ
  --> IT : ℕ → ℕ → ℝ;  DW DU DB : ℕ → ℝ;  ep : ℝ;  xok : ℕ → ℝ;  ZA R2 : ℕ → ℕ → ℝ;  rl rh : ℕ → ℝ
  --> IR N1 N2 XR WN CN UA : ℕ → ℕ → ℝ;  nok : ℕ → ℕ;  V1 V2 SC M1 M2 M3 : ℕ → ℝ;  t : ℝ;  mok : ℕ → ℝ
  obtain ⟨H1, H2, H3, H4, H5, H6, H7, H8⟩ := ite1 H
  --> H1 : ce c 3 < tlo (DW 0) (DW 1) (DW 2) (DW 3);  H2 : 0 < ep;  H3 : 0 < tlo (xok 0) (xok 1) (xok 2) 0
  --> H4 : 0 < dle (lam (tlo (SG 0) (SG 1) (SG 2) (SG 3)) (max (thi (Z 0) (Z 1) (Z 2) (Z 3) + 0.2) (-0.2 - tlo (Z 0) (Z 1) (Z 2) (Z 3))) (max 0 (max (tlo (Z 0) (Z 1) (Z 2) (Z 3) - 1.05) (-1.45 - thi (Z 0) (Z 1) (Z 2) (Z 3))))) (thi (X11 0) (X11 1) (X11 2) (X11 3)) (thi (F2 2 0) (F2 2 1) (F2 2 2) (F2 2 3)) (thi (F0 1 0) (F0 1 1) (F0 1 2) (F0 1 3)) (tmag (X12 0) (X12 1) (X12 2) (X12 3))
  --> H5 : ∑ a ∈ range 4, nok a = 0;  H6 : 0 < t;  H7 : 0 < tlo (M3 0) (M3 1) (M3 2) (M3 3)
  --> H8 : 0 < tlo (mok 0) (mok 1) (mok 2) 0
  clear H
  replace hR : TM l R ρ := hR
  replace hZ : TM l Z ζ := hZ
  replace hI f : TM l (IT f) (-itp c f ρ ζ) := hI c f
  have hSG : TM l SG (ρ^2) := (hR.mul hR).eq (by ring)
  have hDZ : TM l DZ (ζ-z) := (hZ.add (l.ct (-z))).eq (by ring)
  have hTA : TM l TA (ρ^2+(ζ-z)^2-s0) := ((hSG.add (hDZ.mul hDZ)).add (l.ct (-s0))).eq (by ring)
  have hP f p q (hpq : p+q < 2) : TM l (P f p q) (GS f (ρ^2) ζ fun j => (-ga j)^p * be j^q) := by
    refine hTA.gauss hDZ gN (fun j => cf f p j * gq q j) ga be (tm := tm) (zm := zm) hTA.mag hDZ.mag ?_ ?_ ?_ ?_ ?_ ?_ ?_ ?_
    --> ⊢ Mo f p q = ∑ j ∈ range gN, cf f p j * gq q j
    iterate 6 exact (if_pos (by clear * - hpq; omega)).trans (sum_congr rfl fun j _ => by simp only [gq, cf] <;> ring)
    --> ⊢ ∑ j ∈ range gN, |cf f p j| * rq q j = ∑ j ∈ range gN, |cf f p j * gq q j| * erem (|ga j| * tm + |be j| * zm)
    · exact sum_congr rfl fun j _ => by simp only [rq, abs_mul, mul_assoc]
    --> ⊢ … = ∑ j ∈ range gN, cf f p j * gq q j * Real.exp (-ga j * (ρ ^ 2 + (ζ - z) ^ 2 - s0) + be j * (ζ - z))
    · refine sum_congr rfl fun j _ => ?_
      --> j : ℕ;  x✝ : j ∈ range gN  ⊢ co f j * ((fun j => (-ga j) ^ p * be j ^ q) j * Gs j (ρ ^ 2) ζ) = …
      have : Gs j (ρ^2) ζ = g0 j * Real.exp (-ga j * (ρ^2+(ζ-z)^2-s0) + be j * (ζ-z)) := by
        simp only [g0, Gs, be, ← Real.exp_add]; congr 1; /-> ⊢ -ga j * (ρ ^ 2 + (ζ - gz j) ^ 2) = -ga j * (s0 + (z - gz j) ^ 2) + (-ga j * (ρ ^ 2 + (ζ - z) ^ 2 - s0) + -2 * ga j * (z - gz j) * (ζ - z)) -/ ring
      simp only [this, gq, cf]; /-> ⊢ co f j * ((-ga j) ^ p * be j ^ q * (g0 j * …)) = co f j * (-ga j) ^ p * (g0 j * be j ^ q) * Real.exp (-ga j * (ρ ^ 2 + (ζ - z) ^ 2 - s0) + be j * (ζ - z)) -/ ring
  have hQ : TM l Q (ρ^2+ζ^2) := (hSG.add (hZ.mul hZ)).eq (by ring)
  have hL f : TM l (L f) (p0 f + p1 f*ζ) := (l.ct (p0 f)).add (hZ.sc (p1 f))
  have hPS f : TM l (PS f) (GS f (ρ^2) ζ fun j => -ga j) := (hP f 1 0 (by norm_num)).eq (by simp)
  have hFS f : TM l (FS f) (f1 f (ρ^2) ζ) := (hL f).add (hPS f)
  have hF0 f : TM l (F0 f) (f0 f (ρ^2) ζ) := ((hQ.mul (hL f)).add (hP f 0 0 (by norm_num))).eq (by simp [f0])
  have hF1 f : TM l (F1 f) _ := (hR.mul (hFS f)).sc 2
  --> hF1 : ∀ (f : ℕ), TM l (F1 f) (2 * (ρ * f1 f (ρ ^ 2) ζ))
  have hF2 f : TM l (F2 f) (f2 f (ρ^2) ζ) := by
    refine (((((hZ.mul (hL f)).add (hDZ.mul (hPS f))).sc 2).add (hQ.sc (p1 f))).add (hP f 0 1 (by norm_num))).eq ?_
    --> ⊢ (2 * (ζ * (p0 f + p1 f * ζ) + (ζ - z) * GS f (ρ ^ 2) ζ fun j => -ga j) + p1 f * (ρ ^ 2 + ζ ^ 2) + GS f (ρ ^ 2) ζ fun j => (-ga j) ^ 0 * be j ^ 1) = f2 f (ρ ^ 2) ζ
    have : (GS f (ρ^2) ζ fun j => -2*ga j*(ζ-gz j)) = 2*(ζ-z)*(GS f (ρ^2) ζ fun j => -ga j) + GS f (ρ^2) ζ fun j => (-ga j)^0 * be j^1 := by
      simp only [GS, be, mul_sum, ← sum_add_distrib]; /-> ⊢ ∑ x ∈ range gN, co f x * (-2 * ga x * (ζ - gz x) * Gs x (ρ ^ 2) ζ) = ∑ x ∈ range gN, (2 * (ζ - z) * (co f x * (-ga x * Gs x (ρ ^ 2) ζ)) + co f x * ((-ga x) ^ 0 * (-2 * ga x * (z - gz x)) ^ 1 * Gs x (ρ ^ 2) ζ)) -/ exact sum_congr rfl fun j _ => by ring
    rw [f2, this]; /-> ⊢ … = 2 * ζ * (p0 f + p1 f * ζ) + p1 f * (ρ ^ 2 + ζ ^ 2) + ((2 * (ζ - z) * GS f (ρ ^ 2) ζ fun j => -ga j) + GS f (ρ ^ 2) ζ fun j => (-ga j) ^ 0 * be j ^ 1) -/ ring
  have hU : TM l U _ := hR.mul (hF0 1)
  --> hU : TM l U (ρ * f0 1 (ρ ^ 2) ζ)
  have hX11 : TM l X11 (x11 ρ ζ) := (hF0 1).add (hR.mul (hF1 1))
  have hX12 : TM l X12 (x12 ρ ζ) := ((hR.mul (hF2 1)).add (hF1 2)).sc 0.5
  have hW : TM l W (wv ρ ζ) := (((hF0 0).add (hF0 1)).add hX11).add (hF2 2)
  have hDW : TM l DW _ := hW.add (hI 0)
  --> hDW : TM l DW (wv ρ ζ + -itp c 0 ρ ζ)
  have hDU : TM l DU _ := (hU.add (hI 1)).eq (sub_eq_add_neg _ _).symm
  --> hDU : TM l DU (ρ * f0 1 (ρ ^ 2) ζ - itp c 1 ρ ζ)
  have hDB : TM l DB _ := ((hF0 2).add (hI 2)).eq (sub_eq_add_neg _ _).symm
  --> hDB : TM l DB (f0 2 (ρ ^ 2) ζ - itp c 2 ρ ζ)
  have hZA a : TM l (ZA a) (ζ-zn a) := (hZ.add (l.ct (-zn a))).eq (by ring)
  have hR2 a : TM l (R2 a) (ρ^2+(ζ-zn a)^2) := (hSG.add ((hZA a).mul (hZA a))).eq (by ring)
  have hrl a : rl a ≤ ρ^2+(ζ-zn a)^2 := (hR2 a).lo
  have hrh a : ρ^2+(ζ-zn a)^2 ≤ rh a := (hR2 a).hi
  have hIR a (h : 0 < rl a) : TM l (IR a) (1/rn a ρ ζ) := by
    rw [show IR a = _ from funext fun k => if_pos h]; /-> ⊢ TM l (fun k => tisq k (R2 a k) (rl a) (rh a)) (1 / rn a ρ ζ) -/ exact (hR2 a).isq h (hrl a) (hrh a)
  have ite0 {p : Prop} [Decidable p] (h : (if p then 0 else 1 : ℕ) = 0) : p := by simpa using h
  have K a (ha : a < 4) := ite0 (sum_eq_zero_iff.1 H5 a (mem_range.2 ha))
  --> K : ∀ a < 4, (rh a < 1e-12 ∨ 0 < rl a ∧ 0 < tlo (WN a 0) (WN a 1) (WN a 2) (WN a 3)) ∧ (1e-12 < rl a ∨ thi (W 0) (W 1) (W 2) (W 3) < wa a ∧ 0 < dle (na a) (-tlo (X11 0) (X11 1) (X11 2) (X11 3)) (-tlo (F2 2 0) (F2 2 1) (F2 2 2) (F2 2 3)) (-tlo (F0 1 0) (F0 1 1) (F0 1 2) (F0 1 3)) (tmag (X12 0) (X12 1) (X12 2) (X12 3)))
  have un {u v : ℝ} (h : u^2 ≤ v) : |u/√v - 0| ≤ 1 := by
    rw [sub_zero, abs_div]; /-> ⊢ |u| / |√v| ≤ 1 -/ exact div_le_one_of_le₀ ((Real.abs_le_sqrt h).trans (le_abs_self _)) (abs_nonneg _)
  have hN1 a (ha : a < 4) : TM l (N1 a) (ρ/rn a ρ ζ) := by
    by_cases h : rh a < 0.000000000001
    --> h : rh a < 1e-12
    · rw [show N1 a = _ from funext fun k => if_pos h]; push_cast; /-> ⊢ TM l (fun k => if k < 3 then 0 else 1) (ρ / rn a ρ ζ) -/ exact l.iv (un (le_add_of_nonneg_right (sq_nonneg _)))
    --> h : ¬rh a < 1e-12
    · rw [show N1 a = _ from funext fun k => if_neg h]; /-> ⊢ TM l (fun k => tmul k (R k) (IR a k) (R 0) (R 1) (R 2) (R 3) (IR a 0) (IR a 1) (IR a 2) (IR a 3)) (ρ / rn a ρ ζ) -/ exact (hR.mul (hIR a ((K a ha).1.resolve_left h).1)).eq (by ring)
  have hN2 a (ha : a < 4) : TM l (N2 a) ((ζ-zn a)/rn a ρ ζ) := by
    by_cases h : rh a < 0.000000000001
    --> h : rh a < 1e-12
    · rw [show N2 a = _ from funext fun k => if_pos h]; push_cast; /-> ⊢ TM l (fun k => if k < 3 then 0 else 1) ((ζ - zn a) / rn a ρ ζ) -/ exact l.iv (un (le_add_of_nonneg_left (sq_nonneg _)))
    --> h : ¬rh a < 1e-12
    · rw [show N2 a = _ from funext fun k => if_neg h]; /-> ⊢ TM l (fun k => tmul k (ZA a k) (IR a k) (ZA a 0) (ZA a 1) (ZA a 2) (ZA a 3) (IR a 0) (IR a 1) (IR a 2) (IR a 3)) ((ζ - zn a) / rn a ρ ζ) -/ exact ((hZA a).mul (hIR a ((K a ha).1.resolve_left h).1)).eq (by ring)
  have hUA a (ha : a < 4) : ∃ u, TM l (UA a) u ∧ (0 < rn a ρ ζ ∧ (rn a ρ ζ ≤ 0.000001 → wn a ρ ζ ≤ wa a + na a) →
      ∀ Y, 0 ≤ Y → Y ≤ ZB → u ≤ (2*cu a - Y*qn a*wn a ρ ζ)/rn a ρ ζ) := by
    have q0 := qn_pos a
    --> q0 : 0 < qn a
    by_cases h : rh a < 0.000000000001
    --> h : rh a < 1e-12
    · rw [show UA a = _ from funext fun k => if_pos h]
      --> ⊢ ∃ u, TM l (fun k => cs k (1000000 * (2 * cu a - ZB * qn a * (wa a + na a)))) u ∧ …
      refine ⟨_, l.ct _, fun g Y y0 y1 => ?_⟩
      --> g : 0 < rn a ρ ζ ∧ (rn a ρ ζ ≤ 1e-6 → wn a ρ ζ ≤ wa a + na a);  Y : ℝ;  y0 : 0 ≤ Y;  y1 : Y ≤ ZB
      --> ⊢ 1000000 * (2 * cu a - ZB * qn a * (wa a + na a)) ≤ (2 * cu a - Y * qn a * wn a ρ ζ) / rn a ρ ζ
      have r1 : rn a ρ ζ ≤ 0.000001 := Real.sqrt_le_iff.2 ⟨by norm_num, ((hrh a).trans h.le).trans (by norm_num)⟩
      obtain ⟨c1, c2⟩ := cc a ha
      --> c1 : 0 < wa a + na a;  c2 : ZB * qn a * (wa a + na a) < 2 * cu a
      rw [le_div_iff₀ g.1]
      --> ⊢ 1000000 * (2 * cu a - ZB * qn a * (wa a + na a)) * rn a ρ ζ ≤ 2 * cu a - Y * qn a * wn a ρ ζ
      linarith only [mul_le_mul_of_nonneg_left r1 (sub_pos.2 c2).le, mul_le_mul_of_nonneg_left (g.2 r1) (mul_nonneg y0 q0.le), mul_le_mul_of_nonneg_left y1 (mul_pos q0 c1).le]
    --> h : ¬rh a < 1e-12
    · rw [show UA a = _ from funext fun k => if_neg h]
      --> ⊢ ∃ u, TM l (fun k => tmul k (CN a k) (IR a k) (CN a 0) (CN a 1) (CN a 2) (CN a 3) (IR a 0) (IR a 1) (IR a 2) (IR a 3)) u ∧ …
      obtain ⟨k1, k2⟩ := (K a ha).1.resolve_left h
      --> k1 : 0 < rl a;  k2 : 0 < tlo (WN a 0) (WN a 1) (WN a 2) (WN a 3)
      have hXR : TM l (XR a) _ := (hU.mul (hN1 a ha)).add ((hF0 2).mul (hN2 a ha))
      --> hXR : TM l (XR a) (ρ * f0 1 (ρ ^ 2) ζ * (ρ / rn a ρ ζ) + f0 2 (ρ ^ 2) ζ * ((ζ - zn a) / rn a ρ ζ))
      have hWN : TM l (WN a) (wn a ρ ζ) := (hW.add ((hXR.mul (hIR a k1)).sc (-1))).eq (by unfold wn; /-> ⊢ wv ρ ζ + -1 * ((ρ * f0 1 (ρ ^ 2) ζ * (ρ / rn a ρ ζ) + f0 2 (ρ ^ 2) ζ * ((ζ - zn a) / rn a ρ ζ)) * (1 / rn a ρ ζ)) = wv ρ ζ - (ρ ^ 2 * f0 1 (ρ ^ 2) ζ + f0 2 (ρ ^ 2) ζ * (ζ - zn a)) / rn a ρ ζ ^ 2 -/ ring)
      have hCN : TM l (CN a) _ := (l.ct (2*cu a)).add (hWN.sc (-(ZB*qn a)))
      --> hCN : TM l (CN a) (2 * cu a + -(ZB * qn a) * wn a ρ ζ)
      refine ⟨_, hCN.mul (hIR a k1), fun g Y y0 y1 => ?_⟩
      --> g : 0 < rn a ρ ζ ∧ (rn a ρ ζ ≤ 1e-6 → wn a ρ ζ ≤ wa a + na a);  Y : ℝ;  y0 : 0 ≤ Y;  y1 : Y ≤ ZB
      --> ⊢ (2 * cu a + -(ZB * qn a) * wn a ρ ζ) * (1 / rn a ρ ζ) ≤ (2 * cu a - Y * qn a * wn a ρ ζ) / rn a ρ ζ
      rw [mul_one_div]; refine div_le_div_of_nonneg_right ?_ g.1.le
      --> ⊢ 2 * cu a + -(ZB * qn a) * wn a ρ ζ ≤ 2 * cu a - Y * qn a * wn a ρ ζ
      linarith only [mul_le_mul_of_nonneg_left y1 (mul_pos q0 (k2.trans_le hWN.lo)).le]
  choose! u hUA hu using hUA
  --> u : ℕ → ℝ;  hUA : ∀ a < 4, TM l (UA a) (u a)
  --> hu : ∀ a < 4, 0 < rn a ρ ζ ∧ (rn a ρ ζ ≤ 1e-6 → wn a ρ ζ ≤ wa a + na a) → ∀ (Y : ℝ), 0 ≤ Y → Y ≤ ZB → u a ≤ (2 * cu a - Y * qn a * wn a ρ ζ) / rn a ρ ζ
  have hV1 : TM l V1 (yv1 ρ ζ) := ((hR.mul (hF0 3)).add ((hF1 0).sc 0.25)).add (TM.sum fun a ha => (hN1 a ha).sc (cu a))
  have hV2 : TM l V2 (yv2 ρ ζ) := ((hF0 4).add ((hF2 0).sc 0.25)).add (TM.sum fun a ha => (hN2 a ha).sc (cu a))
  have hSC : TM l SC (dvy ρ ζ + _ + _) := (((((hF0 3).sc 2).add (hR.mul (hF1 3))).add (hF2 4)).add (TM.sum hUA)).add ((hI 3).sc (-1))
  --> hSC : TM l SC (dvy ρ ζ + ∑ a ∈ range 4, u a + -1 * -itp c 3 ρ ζ)
  have hM1 : TM l M1 _ := (hW.sc 0.5).add (hX11.sc (-1))
  --> hM1 : TM l M1 (0.5 * wv ρ ζ + -1 * x11 ρ ζ)
  have hM2 : TM l M2 _ := (hW.sc 0.5).add ((hF2 2).sc (-1))
  --> hM2 : TM l M2 (0.5 * wv ρ ζ + -1 * f2 2 (ρ ^ 2) ζ)
  have hM3 : TM l M3 _ := ((hW.sc 0.5).add ((hF0 1).sc (-1))).add (hSG.mul (hI 4))
  --> hM3 : TM l M3 (0.5 * wv ρ ζ + -1 * f0 1 (ρ ^ 2) ζ + ρ ^ 2 * -itp c 4 ρ ζ)
  refine ⟨by linarith only [H1.trans_le hDW.lo], hDU.circ hDB H2 xok H3 fun i => rfl, fun p q t => ?_, fun a ha h => ?_, fun g Y y0 y1 p q t v => ?_⟩
  --> H6 : 0 < t✝;  p q : ℝ  ⊢ QX ρ ζ p q t ≤ Lam (ρ ^ 2) ζ * (p ^ 2 + q ^ 2 + t ^ 2)
  · exact (dle_ok H4 hX11.hi (hF2 2).hi (hF0 1).hi hX12.mag p q t).trans
      (mul_le_mul_of_nonneg_right (lam_le c0 hSG.lo hZ.lo hZ.hi) (by clear * -; /-> ⊢ 0 ≤ p ^ 2 + q ^ 2 + t ^ 2 -/ positivity))
  --> a : ℕ;  ha : a < 4;  h : rn a ρ ζ ≤ 1e-6
  --> ⊢ wv ρ ζ ≤ wa a ∧ ∀ (p q t : ℝ), -QX ρ ζ p q t ≤ na a * (p ^ 2 + q ^ 2 + t ^ 2)
  · obtain ⟨k1, k2⟩ := (K a ha).2.resolve_left (not_lt.2 (((hrl a).trans (Real.sqrt_le_iff.1 h).2).trans (by norm_num)))
    --> k1 : thi (W 0) (W 1) (W 2) (W 3) < wa a
    --> k2 : 0 < dle (na a) (-tlo (X11 0) (X11 1) (X11 2) (X11 3)) (-tlo (F2 2 0) (F2 2 1) (F2 2 2) (F2 2 3)) (-tlo (F0 1 0) (F0 1 1) (F0 1 2) (F0 1 3)) (tmag (X12 0) (X12 1) (X12 2) (X12 3))
    refine ⟨hW.hi.trans k1.le, fun p q t => ?_⟩
    --> H6 : 0 < t✝;  p q : ℝ
    unfold QX
    --> ⊢ -(x11 ρ ζ * p ^ 2 + 2 * x12 ρ ζ * p * q + f2 2 (ρ ^ 2) ζ * q ^ 2 + f0 1 (ρ ^ 2) ζ * t ^ 2) ≤ na a * (p ^ 2 + q ^ 2 + t ^ 2)
    linarith only [dle_ok k2 (neg_le_neg hX11.lo) (neg_le_neg (hF2 2).lo) (neg_le_neg (hF0 1).lo) ((abs_neg _).trans_le hX12.mag) p q t]
  --> H6 : 0 < t✝;  g : ∀ a < 4, 0 < rn a ρ ζ ∧ (rn a ρ ζ ≤ 1e-6 → wn a ρ ζ ≤ wa a + na a);  Y : ℝ
  --> y0 : 0 ≤ Y;  y1 : Y ≤ ZB;  p q v : ℝ
  --> ⊢ itp c 4 ρ ζ * (ρ * t) ^ 2 - itp c 3 ρ ζ * v ^ 2 ≤ wv ρ ζ / 2 * (p ^ 2 + q ^ 2 + t ^ 2) - QX ρ ζ p q t + 2 * v * (yv1 ρ ζ * p + yv2 ρ ζ * q) + (dvy ρ ζ + ∑ a ∈ range 4, (2 * cu a - Y * qn a * wn a ρ ζ) / rn a ρ ζ) * v ^ 2
  · have k1 := hM1.lmi hM2 hX12 hV1 hV2 hSC H6 mok H8 (fun i => rfl) p q v
    --> k1 : 0 ≤ (0.5 * wv ρ ζ + -1 * x11 ρ ζ) * p ^ 2 - 2 * x12 ρ ζ * p * q + (0.5 * wv ρ ζ + -1 * f2 2 (ρ ^ 2) ζ) * q ^ 2 + 2 * v * (yv1 ρ ζ * p + yv2 ρ ζ * q) + (dvy ρ ζ + ∑ a ∈ range 4, u a + -1 * -itp c 3 ρ ζ) * v ^ 2
    have k2 := mul_nonneg (H7.le.trans hM3.lo) (sq_nonneg t)
    --> k2 : 0 ≤ (0.5 * wv ρ ζ + -1 * f0 1 (ρ ^ 2) ζ + ρ ^ 2 * -itp c 4 ρ ζ) * t ^ 2
    have k3 := mul_le_mul_of_nonneg_right (sum_le_sum fun a ha => hu a (mem_range.1 ha) (g a (mem_range.1 ha)) Y y0 y1) (sq_nonneg v)
    --> k3 : (∑ i ∈ range 4, u i) * v ^ 2 ≤ (∑ i ∈ range 4, (2 * cu i - Y * qn i * wn i ρ ζ) / rn i ρ ζ) * v ^ 2
    unfold QX; /-> ⊢ … ≤ … - (x11 ρ ζ * p ^ 2 + 2 * x12 ρ ζ * p * q + f2 2 (ρ ^ 2) ζ * q ^ 2 + f0 1 (ρ ^ 2) ζ * t ^ 2) + 2 * v * (yv1 ρ ζ * p + yv2 ρ ζ * q) + … -/ linarith only [k1, k2, k3]

theorem sub_ok (c0 : 0 ≤ lc 1) (cc : ∀ a < 4, 0 < wa a + na a ∧ ZB * qn a * (wa a + na a) < 2 * cu a) {c : ℕ} {ρ ζ : ℝ} (d : ℕ) :
    ∀ {r z s}, Numerics.sub d c r z s = 1 → Tri r z s ρ ζ → LF c ρ ζ := by
  induction d with
  --> ⊢ ∀ {r z s : ℝ}, sub 0 c r z s = 1 → Tri r z s ρ ζ → LF c ρ ζ
  | zero => intro r z s H; rw [Numerics.sub, if_pos rfl] at H; /-> r z s : ℝ;  H : 0 = 1 -/ cases H
  | succ d ih =>
    --> ih : ∀ {r z s : ℝ}, sub d c r z s = 1 → Tri r z s ρ ζ → LF c ρ ζ
    --> ⊢ ∀ {r z s : ℝ}, sub (d + 1) c r z s = 1 → Tri r z s ρ ζ → LF c ρ ζ
    intro r z s H h
    --> r z s : ℝ;  H : sub (d + 1) c r z s = 1;  h : Tri r z s ρ ζ
    rw [Numerics.sub, if_neg (by simp)] at H
    --> H : (if d + 1 < sdp c ∧ leaf c r z s = 1 ∨ sub (d + 1 - 1) c r (z - s / 2) (s / 2) = 1 ∧ sub (d + 1 - 1) c r (z + s / 2) (s / 2) = 1 ∧ sub (d + 1 - 1) c (r + 0.875 * s) z (s / 2) = 1 ∧ sub (d + 1 - 1) c (r + 0.875 * s) z (-s / 2) = 1 then 1 else 0) = 1
    obtain H | ⟨a, b, c, d⟩ := ite1 H
    --> H : d + 1 < sdp c ∧ leaf c r z s = 1
    · exact leaf_ok c0 cc H.2 h
    --> ih : ∀ {r z s : ℝ}, sub d✝ c✝ r z s = 1 → Tri r z s ρ ζ → LF c✝ ρ ζ
    --> H : (if d✝ + 1 < sdp c✝ ∧ leaf c✝ r z s = 1 ∨ sub (d✝ + 1 - 1) c✝ r (z - s / 2) (s / 2) = 1 ∧ sub (d✝ + 1 - 1) c✝ r (z + s / 2) (s / 2) = 1 ∧ sub (d✝ + 1 - 1) c✝ (r + 0.875 * s) z (s / 2) = 1 ∧ sub (d✝ + 1 - 1) c✝ (r + 0.875 * s) z (-s / 2) = 1 then 1 else 0) = 1
    --> a : sub (d✝ + 1 - 1) c✝ r (z - s / 2) (s / 2) = 1;  b : sub (d✝ + 1 - 1) c✝ r (z + s / 2) (s / 2) = 1
    --> c : sub (d✝ + 1 - 1) c✝ (r + 0.875 * s) z (s / 2) = 1
    --> d : sub (d✝ + 1 - 1) c✝ (r + 0.875 * s) z (-s / 2) = 1  ⊢ LF c✝ ρ ζ
    · obtain h | h | h | h := h.kids
      --> h : Tri r (z - s / 2) (s / 2) ρ ζ
      exacts [ih a h, ih b h, ih c h, ih d h]
theorem cover_ok {ρ ζ : ℝ} (d : ℕ) :
    ∀ {t r z s}, cover d t r z s = 1 → Tri r z s ρ ζ → ∃ c < cN, Tri (ce c 0) (ce c 1) (ce c 2) ρ ζ := by
  induction d with
  --> ⊢ ∀ {t : ℕ} {r z s : ℝ}, cover 0 t r z s = 1 → Tri r z s ρ ζ → ∃ c < cN, Tri (ce c 0) (ce c 1) (ce c 2) ρ ζ
  | zero => intro t r z s H; rw [cover, if_pos rfl] at H; /-> t : ℕ;  r z s : ℝ;  H : 0 = 1 -/ cases H
  | succ d ih =>
    --> ih : ∀ {t : ℕ} {r z s : ℝ}, cover d t r z s = 1 → Tri r z s ρ ζ → ∃ c < cN, Tri (ce c 0) (ce c 1) (ce c 2) ρ ζ
    --> ⊢ ∀ {t : ℕ} {r z s : ℝ}, cover (d + 1) t r z s = 1 → …
    intro t r z s H h
    --> t : ℕ;  r z s : ℝ;  H : cover (d + 1) t r z s = 1;  h : Tri r z s ρ ζ
    rw [cover, if_neg (by simp)] at H
    --> H : (if tl t < cN ∧ ce (tl t) 0 = r ∧ ce (tl t) 1 = z ∧ ce (tl t) 2 = s ∨ cover (d + 1 - 1) (tk t) r (z - s / 2) (s / 2) = 1 ∧ cover (d + 1 - 1) (tk t + 1) r (z + s / 2) (s / 2) = 1 ∧ cover (d + 1 - 1) (tk t + 2) (r + 0.875 * s) z (s / 2) = 1 ∧ cover (d + 1 - 1) (tk t + 3) (r + 0.875 * s) z (-s / 2) = 1 then 1 else 0) = 1
    obtain ⟨a, rfl, rfl, rfl⟩ | ⟨a, b, c, d⟩ := ite1 H
    --> a : tl t < cN;  h : Tri (ce (tl t) 0) (ce (tl t) 1) (ce (tl t) 2) ρ ζ
    · exact ⟨_, a, h⟩
    --> ih : ∀ {t : ℕ} {r z s : ℝ}, cover d✝ t r z s = 1 → Tri r z s ρ ζ → ∃ c < cN, Tri (ce c 0) (ce c 1) (ce c 2) ρ ζ
    --> H : (if … ∨ cover (d✝ + 1 - 1) (tk t) r (z - s / 2) (s / 2) = 1 ∧ cover (d✝ + 1 - 1) (tk t + 1) r (z + s / 2) (s / 2) = 1 ∧ cover (d✝ + 1 - 1) (tk t + 2) (r + 0.875 * s) z (s / 2) = 1 ∧ cover (d✝ + 1 - 1) (tk t + 3) (r + 0.875 * s) z (-s / 2) = 1 then 1 else 0) = 1
    --> a : cover (d✝ + 1 - 1) (tk t) r (z - s / 2) (s / 2) = 1
    --> b : cover (d✝ + 1 - 1) (tk t + 1) r (z + s / 2) (s / 2) = 1
    --> c : cover (d✝ + 1 - 1) (tk t + 2) (r + 0.875 * s) z (s / 2) = 1
    --> d : cover (d✝ + 1 - 1) (tk t + 3) (r + 0.875 * s) z (-s / 2) = 1
    · obtain h | h | h | h := h.kids
      --> h : Tri r (z - s / 2) (s / 2) ρ ζ
      exacts [ih a h, ih b h, ih c h, ih d h]

end QB
end
noncomputable section
open MeasureTheory Finset Filter Topology Numerics
namespace QB

def zph (c : ℕ) (z : ℝ) : ℝ := if 3 ≤ ce c 3 then |z|+2.7 else |z - if 0 < ce c 1 then 2.3 else -2.7|
structure FQ : Prop where
  fp : FP
  g1 : 0 < |edet| ∧ 4 ≤ gN ∧ 0 < ZB ∧ ZB < 7 ∧ 0 ≤ lc 0 ∧ 0.52 ≤ lc 1
  g2 : (∀ a < 4, 0 < wa a + na a ∧ ZB * qn a * (wa a + na a) < 2 * cu a) ∧ ∑ a ∈ range 4, cu a < 20
  g3 : ∀ j < gN, 0.001 < ga j ∧ |gz j| < 100
  g4 : ∀ f < 5, ∑ j ∈ range gN, |co f j| * (0.01+4*ga j) * (12321 * Real.exp (-ga j * (0.875*12321 - 7*gz j^2))) < 1
  cv : cover 30 0 0 0 256 = 1
  c1 : ∀ c < cN, ∀ i < 3, ix c i < vN ∧ nd (ix c i) 0 = vr i (ce c 0) (ce c 2) ∧ nd (ix c i) 1 = vz i (ce c 1) (ce c 2) ∧ 0 ≤ ce c 3 ∧ 0 < |ce c 2| ∧
    (3 ≤ ce c 3 ∧ ix c i < fN ∨ ce c 3 < 3 ∧ 1.75 * |nd (ix c i) 1| + nd (ix c i) 0 ≤ 224)
  c2 : ∀ c < cN, ∀ i < 3, ∀ j < 3, nd (ix c i) 6 = nd (ix c j) 6 ∧ (nd (ix c i) 0 - nd (ix c j) 0)^2 + (nd (ix c i) 1 - nd (ix c j) 1)^2 ≤ nd (ix c i) 6^2 ∧
    (nd (ix c i) 2 - ce c 5)^2 ≤ nd (ix c j) 7 ∧ (nd (ix c i) 0 * nd (ix c i) 3 - ce c 6)^2 + (nd (ix c i) 4 - ce c 7)^2 ≤ nd (ix c j) 8 ∧ ce c 4 ≤ nd (ix c j) 9
  c3 : ∀ c < cN, ∀ i < 3, nd (ix c i) 10 < nd (ix c i) 2 - (lc 0 + lc 1 * (nd (ix c i) 0^2 + 4*nd (ix c i) 6^2 + zph c (nd (ix c i) 1)^2))/2
  sb : ∀ c < cN, Numerics.sub 30 c (ce c 0) (ce c 1) (ce c 2) = 1
lemma FQ.l0 (F : FQ) : 0 ≤ lc 0 := F.g1.2.2.2.2.1
lemma FQ.l1 (F : FQ) : 0 ≤ lc 1 := by linarith [F.g1.2.2.2.2.2]
lemma FQ.cu0 (F : FQ) {a} (h : a < 4) : 0 ≤ cu a := by
  linarith [(F.g2.1 a h).2, mul_pos (mul_pos F.g1.2.2.1 (qn_pos a)) (F.g2.1 a h).1]

lemma FQ.tail (F : FQ) {ρ ζ r : ℝ} (hr : 111 ≤ r) (e : ρ^2+ζ^2 = r^2) {f} (hf : f < 5) (c : ℝ) (k : ℕ → ℝ)
    (hk : ∀ j, 0 < ga j → |gz j| ≤ 100 → |c * k j| ≤ (0.01+4*ga j)*r) : |r * (c * GS f (ρ^2) ζ k)| ≤ 1 := by
  rw [GS, mul_sum, mul_sum]
  --> ⊢ |∑ i ∈ range gN, r * (c * (co f i * (k i * Gs i (ρ ^ 2) ζ)))| ≤ 1
  refine (asum fun j hj => ?_).trans (F.g4 f hf).le
  --> j : ℕ;  hj : j < gN
  --> ⊢ |r * (c * (co f j * (k j * Gs j (ρ ^ 2) ζ)))| ≤ |co f j| * (1e-2 + 4 * ga j) * (12321 * Real.exp (-ga j * (0.875 * 12321 - 7 * gz j ^ 2)))
  obtain ⟨a, b⟩ := F.g3 j hj
  --> a : 1e-3 < ga j;  b : |gz j| < 100
  have a0 : 0 < ga j := by linarith
  have r2 : 0 ≤ r^2-12321 := by nlinarith
  have h1 : r^2 ≤ 12321 * Real.exp (0.875*ga j*(r^2-12321)) := by
    linarith [Real.add_one_le_exp (0.875*ga j*(r^2-12321)), mul_le_mul_of_nonneg_right a.le r2]
  have h2 : r^2 * Gs j (ρ^2) ζ ≤ 12321 * Real.exp (-ga j * (0.875*12321 - 7*gz j^2)) := by
    refine (mul_le_mul_of_nonneg_right h1 (Real.exp_nonneg _)).trans ?_
    --> ⊢ 12321 * Real.exp (0.875 * ga j * (r ^ 2 - 12321)) * Real.exp (-ga j * (ρ ^ 2 + (ζ - gz j) ^ 2)) ≤ …
    rw [mul_assoc, ← Real.exp_add, ← e]; gcongr
    --> ⊢ 0.875 * ga j * (ρ ^ 2 + ζ ^ 2 - 12321) + -ga j * (ρ ^ 2 + (ζ - gz j) ^ 2) ≤ -ga j * (0.875 * 12321 - 7 * gz j ^ 2)
    linarith [mul_nonneg a0.le (add_nonneg (sq_nonneg ρ) (sq_nonneg (ζ-8*gz j)))]
  refine aeq (amul (amul (le_refl |co f j|) (hk j a0 b.le)) (amul (abs_of_nonneg (a := r) (by linarith)).le (abs_of_nonneg (a := Gs j (ρ^2) ζ) (Real.exp_nonneg _)).le)) (by ring) ?_
  --> ⊢ |co f j| * ((1e-2 + 4 * ga j) * r) * (r * Gs j (ρ ^ 2) ζ) ≤ …
  linear_combination (|co f j| * (0.01+4*ga j)) * h2
lemma ab2 {ρ ζ r : ℝ} (r0 : 0 ≤ r) (e : ρ^2+ζ^2 = r^2) : |ρ| ≤ r ∧ |ζ| ≤ r :=
  ⟨abs_le_of_sq_le_sq (by linarith [sq_nonneg ζ]) r0, abs_le_of_sq_le_sq (by linarith [sq_nonneg ρ]) r0⟩
def Sml (ρ a : ℝ) : Prop := |a| ≤ 0.01 ∧ |ρ*a| ≤ 1
lemma FQ.asy (F : FQ) {ρ ζ r : ℝ} (hr : 111 ≤ r) (e : ρ^2+ζ^2 = r^2) (f) (hf : f < 5 := by norm_num) : ∃ a b c,
    (f0 f (ρ^2) ζ = (ρ^2+ζ^2)*(p0 f+p1 f*ζ) + a ∧ 2*(ρ*f1 f (ρ^2) ζ) = 2*ρ*(p0 f+p1 f*ζ) + b ∧
    f2 f (ρ^2) ζ = 2*ζ*(p0 f+p1 f*ζ) + p1 f*(ρ^2+ζ^2) + c) ∧ Sml ρ a ∧ Sml ρ b ∧ Sml ρ c := by
  have r0 : 0 ≤ r := by linarith
  obtain ⟨h1, h2⟩ := ab2 r0 e
  --> h1 : |ρ| ≤ r;  h2 : |ζ| ≤ r
  have s {a} (h : |r*a| ≤ 1) : Sml ρ a := by
    rw [abs_mul, abs_of_nonneg r0] at h
    --> h : r * |a| ≤ 1
    exact ⟨by nlinarith [abs_nonneg a], (amul h1 le_rfl).trans h⟩
  refine ⟨_, _, _, ?_, s (F.tail hr e hf 1 (fun _ => 1) fun j a b => ?_), s (F.tail hr e hf (2*ρ) (fun j => -ga j) fun j a b => ?_),
    s (F.tail hr e hf 1 (fun j => -2*ga j*(ζ-gz j)) fun j a b => ?_)⟩
  --> ⊢ (f0 f (ρ ^ 2) ζ = (ρ ^ 2 + ζ ^ 2) * (p0 f + p1 f * ζ) + 1 * GS f (ρ ^ 2) ζ fun x => 1) ∧ (2 * (ρ * f1 f (ρ ^ 2) ζ) = 2 * ρ * (p0 f + p1 f * ζ) + 2 * ρ * GS f (ρ ^ 2) ζ fun j => -ga j) ∧ f2 f (ρ ^ 2) ζ = … + 1 * GS f (ρ ^ 2) ζ fun j => -2 * ga j * (ζ - gz j)
  · unfold f0 f1 f2; /-> ⊢ (((ρ ^ 2 + ζ ^ 2) * (p0 f + p1 f * ζ) + GS f (ρ ^ 2) ζ fun x => 1) = …) ∧ (2 * (ρ * (p0 f + p1 f * ζ + GS f (ρ ^ 2) ζ fun j => -ga j)) = …) ∧ (… + …) = 2 * ζ * (p0 f + p1 f * ζ) + p1 f * (ρ ^ 2 + ζ ^ 2) + 1 * GS f (ρ ^ 2) ζ fun j => -2 * ga j * (ζ - gz j) -/ exact ⟨by rw [one_mul], by ring, by rw [one_mul]⟩
  --> j : ℕ;  a : 0 < ga j;  b : |gz j| ≤ 100  ⊢ |1 * 1| ≤ (1e-2 + 4 * ga j) * r
  · norm_num; /-> ⊢ 1 ≤ (1 / 100 + 4 * ga j) * r -/ nlinarith
  --> j : ℕ;  a : 0 < ga j;  b : |gz j| ≤ 100  ⊢ |2 * ρ * -ga j| ≤ (1e-2 + 4 * ga j) * r
  · exact aeq (amul (aadd h1 h1) ((abs_neg _).trans (abs_of_pos a)).le) (by ring) (by nlinarith)
  --> j : ℕ;  a : 0 < ga j;  b : |gz j| ≤ 100  ⊢ |1 * (-2 * ga j * (ζ - gz j))| ≤ (1e-2 + 4 * ga j) * r
  · exact aeq (amul (aadd ((abs_neg _).trans_le h2) b) (abs_of_pos (add_pos a a)).le) (by ring) (by nlinarith)
lemma FQ.farw (F : FQ) {ρ ζ r : ℝ} (hr : 111 ≤ r) (e : ρ^2+ζ^2 = r^2) : |wv ρ ζ - r^2| ≤ 1.04 := by
  obtain ⟨a0, b0, c0, e0, A0, -⟩ := F.asy hr e 0
  --> a0 b0 c0 : ℝ
  --> e0 : f0 0 (ρ ^ 2) ζ = (ρ ^ 2 + ζ ^ 2) * (p0 0 + p1 0 * ζ) + a0 ∧ 2 * (ρ * f1 0 (ρ ^ 2) ζ) = 2 * ρ * (p0 0 + p1 0 * ζ) + b0 ∧ f2 0 (ρ ^ 2) ζ = 2 * ζ * (p0 0 + p1 0 * ζ) + p1 0 * (ρ ^ 2 + ζ ^ 2) + c0
  --> A0 : Sml ρ a0
  obtain ⟨a1, b1, c1, e1, A1, B1, -⟩ := F.asy hr e 1
  --> a1 b1 c1 : ℝ
  --> e1 : f0 1 (ρ ^ 2) ζ = (ρ ^ 2 + ζ ^ 2) * (p0 1 + p1 1 * ζ) + a1 ∧ 2 * (ρ * f1 1 (ρ ^ 2) ζ) = 2 * ρ * (p0 1 + p1 1 * ζ) + b1 ∧ f2 1 (ρ ^ 2) ζ = 2 * ζ * (p0 1 + p1 1 * ζ) + p1 1 * (ρ ^ 2 + ζ ^ 2) + c1
  --> A1 : Sml ρ a1;  B1 : Sml ρ b1
  obtain ⟨a2, b2, c2, e2, -, -, C2⟩ := F.asy hr e 2
  --> a2 b2 c2 : ℝ
  --> e2 : f0 2 (ρ ^ 2) ζ = (ρ ^ 2 + ζ ^ 2) * (p0 2 + p1 2 * ζ) + a2 ∧ 2 * (ρ * f1 2 (ρ ^ 2) ζ) = 2 * ρ * (p0 2 + p1 2 * ζ) + b2 ∧ f2 2 (ρ ^ 2) ζ = 2 * ζ * (p0 2 + p1 2 * ζ) + p1 2 * (ρ ^ 2 + ζ ^ 2) + c2
  --> C2 : Sml ρ c2
  refine aeq (aadd (aadd (aadd A0.1 A1.1) (aadd A1.1 B1.2)) C2.1) ?_ (by norm_num)
  --> ⊢ wv ρ ζ - r ^ 2 = a0 + a1 + (a1 + ρ * b1) + c2
  simp only [wv, x11, e0, e1, e2, ← e]; norm_num [p0, p1]; /-> ⊢ (ρ ^ 2 + ζ ^ 2) * (1 / 5) + a0 + ((ρ ^ 2 + ζ ^ 2) * (4 / 25) + a1) + ((ρ ^ 2 + ζ ^ 2) * (4 / 25) + a1 + ρ * (2 * ρ * (4 / 25) + b1)) + (2 * ζ * (4 / 25 * ζ) + 4 / 25 * (ρ ^ 2 + ζ ^ 2) + c2) - (ρ ^ 2 + ζ ^ 2) = a0 + a1 + (a1 + ρ * b1) + c2 -/ ring
lemma FQ.farx (F : FQ) {ρ ζ r : ℝ} (hr : 111 ≤ r) (e : ρ^2+ζ^2 = r^2) :
    |ρ*f0 1 (ρ^2) ζ - 0.16*r^2*ρ| ≤ 1 ∧ |f0 2 (ρ^2) ζ - 0.16*r^2*ζ| ≤ 0.01 := by
  obtain ⟨a1, b1, c1, e1, A1, -⟩ := F.asy hr e 1
  --> a1 b1 c1 : ℝ
  --> e1 : f0 1 (ρ ^ 2) ζ = (ρ ^ 2 + ζ ^ 2) * (p0 1 + p1 1 * ζ) + a1 ∧ 2 * (ρ * f1 1 (ρ ^ 2) ζ) = 2 * ρ * (p0 1 + p1 1 * ζ) + b1 ∧ f2 1 (ρ ^ 2) ζ = 2 * ζ * (p0 1 + p1 1 * ζ) + p1 1 * (ρ ^ 2 + ζ ^ 2) + c1
  --> A1 : Sml ρ a1
  obtain ⟨a2, b2, c2, e2, A2, -⟩ := F.asy hr e 2
  --> a2 b2 c2 : ℝ
  --> e2 : f0 2 (ρ ^ 2) ζ = (ρ ^ 2 + ζ ^ 2) * (p0 2 + p1 2 * ζ) + a2 ∧ 2 * (ρ * f1 2 (ρ ^ 2) ζ) = 2 * ρ * (p0 2 + p1 2 * ζ) + b2 ∧ f2 2 (ρ ^ 2) ζ = 2 * ζ * (p0 2 + p1 2 * ζ) + p1 2 * (ρ ^ 2 + ζ ^ 2) + c2
  --> A2 : Sml ρ a2
  refine ⟨aeq A1.2 ?_ le_rfl, aeq A2.1 ?_ le_rfl⟩ <;> (simp only [e1, e2, ← e]; norm_num [p0, p1]; ring)
lemma FQ.farq (F : FQ) {ρ ζ r : ℝ} (hr : 111 ≤ r) (e : ρ^2+ζ^2 = r^2) (p q t) : QX ρ ζ p q t ≤ (0.48*r^2+2)*(p^2+q^2+t^2) := by
  obtain ⟨a1, b1, c1, e1, A1, B1, C1⟩ := F.asy hr e 1
  --> a1 b1 c1 : ℝ
  --> e1 : f0 1 (ρ ^ 2) ζ = (ρ ^ 2 + ζ ^ 2) * (p0 1 + p1 1 * ζ) + a1 ∧ 2 * (ρ * f1 1 (ρ ^ 2) ζ) = 2 * ρ * (p0 1 + p1 1 * ζ) + b1 ∧ f2 1 (ρ ^ 2) ζ = 2 * ζ * (p0 1 + p1 1 * ζ) + p1 1 * (ρ ^ 2 + ζ ^ 2) + c1
  --> A1 : Sml ρ a1;  B1 : Sml ρ b1;  C1 : Sml ρ c1
  obtain ⟨a2, b2, c2, e2, A2, B2, C2⟩ := F.asy hr e 2
  --> a2 b2 c2 : ℝ
  --> e2 : f0 2 (ρ ^ 2) ζ = (ρ ^ 2 + ζ ^ 2) * (p0 2 + p1 2 * ζ) + a2 ∧ 2 * (ρ * f1 2 (ρ ^ 2) ζ) = 2 * ρ * (p0 2 + p1 2 * ζ) + b2 ∧ f2 2 (ρ ^ 2) ζ = 2 * ζ * (p0 2 + p1 2 * ζ) + p1 2 * (ρ ^ 2 + ζ ^ 2) + c2
  --> A2 : Sml ρ a2;  B2 : Sml ρ b2;  C2 : Sml ρ c2
  have h : |p*q| ≤ (p^2+q^2)/2 := abs_le.2 ⟨by linarith [sq_nonneg (p+q)], by linarith [sq_nonneg (p-q)]⟩
  simp only [QX, x11, x12, e1, e2, ← e]; norm_num [p0, p1]
  --> ⊢ ((ρ ^ 2 + ζ ^ 2) * (4 / 25) + a1 + ρ * (2 * ρ * (4 / 25) + b1)) * p ^ 2 + 2 * (1 / 2 * (ρ * (2 * ζ * (4 / 25) + c1) + (2 * ρ * (4 / 25 * ζ) + b2))) * p * q + (2 * ζ * (4 / 25 * ζ) + 4 / 25 * (ρ ^ 2 + ζ ^ 2) + c2) * q ^ 2 + ((ρ ^ 2 + ζ ^ 2) * (4 / 25) + a1) * t ^ 2 ≤ (12 / 25 * (ρ ^ 2 + ζ ^ 2) + 2) * (p ^ 2 + q ^ 2 + t ^ 2)
  linear_combination le_of_abs_le (amul (aadd C1.2 B2.1) h) + p^2 * le_of_abs_le (aadd A1.1 B1.2) + q^2 * le_of_abs_le C2.1 + t^2 * le_of_abs_le A1.1
    + 0.32*sq_nonneg (ρ*q-ζ*p) + 0.32*sq_nonneg (ρ*t) + 0.32*sq_nonneg (ζ*t) + 0.485*sq_nonneg p + 1.485*sq_nonneg q + 1.99*sq_nonneg t
lemma zn_le (a : ℕ) : |zn a| ≤ 6 := by unfold zn; /-> ⊢ |if a = 0 then 2.266 else if a = 1 then -2.683 else if a = 2 then -5.932 else 4.916| ≤ 6 -/ split_ifs <;> norm_num
lemma far1 {r d e s W N : ℝ} (hr : 222 ≤ r) (d0 : 0 ≤ d) (hd : d^2 = r^2-2*r*e+s) (s1 : e^2 ≤ s) (s2 : s ≤ 36) (hW : W ≤ r^2+1.04)
    (hN : 0.16*r^3*(r-e) - 1.01*d ≤ N) : (W - N/d^2)/d ≤ 0.84*r+0.68*e+0.214 := by
  obtain ⟨e1, e2⟩ := abs_le.1 (abs_le_of_sq_le_sq (a := e) (b := 6) (by linarith) (by norm_num))
  --> e1 : -6 ≤ e;  e2 : e ≤ 6
  have d1 : r-e ≤ d := le_of_abs_le (abs_le_of_sq_le_sq (by linarith) d0)
  have d2 : d ≤ r-e+0.082 := by nlinarith [sq_nonneg (d-r)]
  have d3 : 216 ≤ d := by linarith
  have d4 : (d-r)^2 ≤ 36 := by nlinarith
  have dp : 0 < d := by linarith
  have k1 : (W + 0.01)/d ≤ r+e+0.172 := by rw [div_le_iff₀ dp]; /-> ⊢ W + 1e-2 ≤ (r + e + 0.172) * d -/ linarith [mul_le_mul_of_nonneg_right d1 d0]
  have k2 : r-0.085 ≤ r*(r-e)/d := by rw [le_div_iff₀ dp]; /-> ⊢ (r - 85e-3) * d ≤ r * (r - e) -/ nlinarith
  have k3 : 0 ≤ (r/d-1)^2*(r/d+2)*(r-e) := mul_nonneg (by positivity) (by linarith)
  have k4 : (0.16*r^3*(r-e) - 0.01*d^2)/d^3 ≤ N/d^3 := by gcongr; /-> ⊢ 0.16 * r ^ 3 * (r - e) - 1e-2 * d ^ 2 ≤ N -/ nlinarith
  have k5 : (W - N/d^2)/d = (W+0.01)/d - N/d^3 - 0.01*d^2/d^3 := by field_simp; /-> ⊢ W * d ^ 2 - N = d ^ 2 * (W + 1e-2) - N - d ^ 2 * 1e-2 -/ ring
  rw [k5]; /-> ⊢ (W + 1e-2) / d - N / d ^ 3 - 1e-2 * d ^ 2 / d ^ 3 ≤ 0.84 * r + 0.68 * e + 0.214 -/ linear_combination k1+0.48*k2+0.16*k3+k4
lemma FQ.farlm (F : FQ) {ρ ζ r Z f : ℝ} (h2 : 222 ≤ r) (e : ρ^2+ζ^2 = r^2) (z0 : 0 ≤ Z) (z1 : Z ≤ ZB) (hf : (0.84*ZB+0.025)*r ≤ f) : LM Z ρ ζ f 0 := by
  have hr : 111 ≤ r := by linarith
  have r0 : 0 < r := by linarith
  have r2 : 49284 ≤ r^2 := by nlinarith
  have hw := abs_le.1 (F.farw hr e)
  --> hw : -1.04 ≤ wv ρ ζ - r ^ 2 ∧ wv ρ ζ - r ^ 2 ≤ 1.04
  have d0 a : 0 ≤ rn a ρ ζ := Real.sqrt_nonneg _
  have d2 a : rn a ρ ζ^2 = ρ^2+(ζ-zn a)^2 := Real.sq_sqrt (by positivity)
  have d1 a := ab2 (d0 a) (d2 a).symm
  --> d1 : ∀ (a : ℕ), |ρ| ≤ rn a ρ ζ ∧ |ζ - zn a| ≤ rn a ρ ζ
  have un {u v : ℝ} (h : |u| ≤ v) : |u/v| ≤ 1 := by
    rw [abs_div]; /-> ⊢ |u| / |v| ≤ 1 -/ exact div_le_one_of_le₀ (h.trans (le_abs_self _)) (abs_nonneg _)
  have u1 := un (ab2 r0.le e).2
  --> u1 : |ζ / r| ≤ 1
  have k a : wn a ρ ζ/rn a ρ ζ ≤ 0.84*r+0.68*(ζ/r*zn a)+0.214 := by
    have z : r*(ζ/r) = ζ := by field_simp
    refine far1 (s := zn a^2) h2 (d0 a) (by linear_combination d2 a + e + 2*zn a*z) (sq_le_sq.2 (by simpa using amul u1 (le_refl |zn a|)))
      (by linarith only [le_of_abs_le (amul (zn_le a) (zn_le a))]) (by linarith only [hw.2]) ?_
    --> ⊢ 0.16 * r ^ 3 * (r - ζ / r * zn a) - 1.01 * rn a ρ ζ ≤ ρ ^ 2 * f0 1 (ρ ^ 2) ζ + f0 2 (ρ ^ 2) ζ * (ζ - zn a)
    have := (abs_le.1 (aadd (amul (F.farx hr e).1 (d1 a).1) (amul (F.farx hr e).2 (d1 a).2))).1
    --> this : -(1 * rn a ρ ζ + 1e-2 * rn a ρ ζ) ≤ (ρ * f0 1 (ρ ^ 2) ζ - 0.16 * r ^ 2 * ρ) * ρ + (f0 2 (ρ ^ 2) ζ - 0.16 * r ^ 2 * ζ) * (ζ - zn a)
    linear_combination this - 0.16*r^2*e - 0.16*r^2*zn a*z
  have k1 : ∑ a ∈ range 4, qn a * (wn a ρ ζ/rn a ρ ζ) ≤ 0.84*r+0.215 := by
    refine (sum_le_sum fun a _ => mul_le_mul_of_nonneg_left (k a) (qn_pos a).le).trans ?_
    --> ⊢ ∑ i ∈ range 4, qn i * (0.84 * r + 0.68 * (ζ / r * zn i) + 0.214) ≤ 0.84 * r + 0.215
    norm_num [sum_range_succ, qn, zn]; /-> ⊢ 4 / 9 * (21 / 25 * r + 17 / 25 * (ζ / r * (1133 / 500)) + 107 / 500) + 1 / 3 * (21 / 25 * r + -(17 / 25 * (ζ / r * (2683 / 1000))) + 107 / 500) + 1 / 9 * (21 / 25 * r + -(17 / 25 * (ζ / r * (1483 / 250))) + 107 / 500) + 1 / 9 * (21 / 25 * r + 17 / 25 * (ζ / r * (1229 / 250)) + 107 / 500) ≤ 21 / 25 * r + 43 / 200 -/ linarith only [(abs_le.1 u1).1]
  have k2 : -Z * ∑ a ∈ range 4, qn a * (wn a ρ ζ/rn a ρ ζ) ≤ ∑ a ∈ range 4, (2*cu a - Z*qn a*wn a ρ ζ)/rn a ρ ζ := by
    rw [mul_sum]; refine sum_le_sum fun a ha => ?_
    --> a : ℕ;  ha : a ∈ range 4
    --> ⊢ -Z * (qn a * (wn a ρ ζ / rn a ρ ζ)) ≤ (2 * cu a - Z * qn a * wn a ρ ζ) / rn a ρ ζ
    linear_combination 2*div_nonneg (F.cu0 (mem_range.1 ha)) (d0 a)
  obtain ⟨a0, b0, c0, e0, A0, B0, C0⟩ := F.asy hr e 0
  --> a0 b0 c0 : ℝ
  --> e0 : f0 0 (ρ ^ 2) ζ = (ρ ^ 2 + ζ ^ 2) * (p0 0 + p1 0 * ζ) + a0 ∧ 2 * (ρ * f1 0 (ρ ^ 2) ζ) = 2 * ρ * (p0 0 + p1 0 * ζ) + b0 ∧ f2 0 (ρ ^ 2) ζ = 2 * ζ * (p0 0 + p1 0 * ζ) + p1 0 * (ρ ^ 2 + ζ ^ 2) + c0
  --> A0 : Sml ρ a0;  B0 : Sml ρ b0;  C0 : Sml ρ c0
  obtain ⟨a3, b3, c3, e3, A3, B3, C3⟩ := F.asy hr e 3
  --> a3 b3 c3 : ℝ
  --> e3 : f0 3 (ρ ^ 2) ζ = (ρ ^ 2 + ζ ^ 2) * (p0 3 + p1 3 * ζ) + a3 ∧ 2 * (ρ * f1 3 (ρ ^ 2) ζ) = 2 * ρ * (p0 3 + p1 3 * ζ) + b3 ∧ f2 3 (ρ ^ 2) ζ = 2 * ζ * (p0 3 + p1 3 * ζ) + p1 3 * (ρ ^ 2 + ζ ^ 2) + c3
  --> A3 : Sml ρ a3;  B3 : Sml ρ b3;  C3 : Sml ρ c3
  obtain ⟨a4, b4, c4, e4, A4, B4, C4⟩ := F.asy hr e 4
  --> a4 b4 c4 : ℝ
  --> e4 : f0 4 (ρ ^ 2) ζ = (ρ ^ 2 + ζ ^ 2) * (p0 4 + p1 4 * ζ) + a4 ∧ 2 * (ρ * f1 4 (ρ ^ 2) ζ) = 2 * ρ * (p0 4 + p1 4 * ζ) + b4 ∧ f2 4 (ρ ^ 2) ζ = 2 * ζ * (p0 4 + p1 4 * ζ) + p1 4 * (ρ ^ 2 + ζ ^ 2) + c4
  --> A4 : Sml ρ a4;  B4 : Sml ρ b4;  C4 : Sml ρ c4
  have k3 : |dvy ρ ζ| ≤ 1.03 := aeq (aadd (aadd A3.1 A3.1) (aadd B3.2 C4.1)) (by simp only [dvy, e3, e4]; norm_num [p0, p1]; ring) (by norm_num)
  have sc {u : ℕ → ℝ} (h : ∀ a, |u a| ≤ 1) : |∑ a ∈ range 4, cu a * u a| ≤ 20 :=
    (asum fun a ha => (amul (abs_of_nonneg (F.cu0 ha)).le (h a)).trans (mul_one _).le).trans F.g2.2.le
  have q4 : |(1/4:ℝ)| ≤ 1/4 := by norm_num
  have v1 : |yv1 ρ ζ - 0.1*ρ| ≤ 21.1 := aeq (aadd (aadd A3.2 (amul q4 B0.1)) (sc fun a => un (d1 a).1)) (by simp only [yv1, e3, e0]; norm_num [p0, p1]; ring) (by norm_num)
  have v2 : |yv2 ρ ζ - 0.1*ζ| ≤ 21.1 := aeq (aadd (aadd A4.1 (amul q4 C0.1)) (sc fun a => un (d1 a).2)) (by simp only [yv2, e4, e0]; norm_num [p0, p1]; ring) (by norm_num)
  have v3 : yv1 ρ ζ^2 + yv2 ρ ζ^2 ≤ 3*(wv ρ ζ/2 - 0.48*r^2-2) := by
    linarith only [le_of_abs_le (amul v1 v1), le_of_abs_le (amul v2 v2), sq_nonneg (yv1 ρ ζ - 0.25*ρ), sq_nonneg (yv2 ρ ζ - 0.25*ζ), e, r2, hw.1]
  have v4 : 0 ≤ wv ρ ζ/2 - 0.48*r^2-2 := by linarith only [r2, hw.1]
  have k4 : 3-f ≤ dvy ρ ζ + ∑ a ∈ range 4, (2*cu a - Z*qn a*wn a ρ ζ)/rn a ρ ζ := by
    linarith only [k2, mul_le_mul_of_nonneg_left k1 z0, (abs_le.1 k3).1, hf, h2, mul_le_mul_of_nonneg_left z1 r0.le, z1, F.g1.2.2.2.1]
  intro p q t v
  --> p q t v : ℝ
  --> ⊢ 0 * (ρ * t) ^ 2 - f * v ^ 2 ≤ wv ρ ζ / 2 * (p ^ 2 + q ^ 2 + t ^ 2) - QX ρ ζ p q t + 2 * v * (yv1 ρ ζ * p + yv2 ρ ζ * q) + (dvy ρ ζ + ∑ a ∈ range 4, (2 * cu a - Z * qn a * wn a ρ ζ) / rn a ρ ζ) * v ^ 2
  linear_combination F.farq hr e p q t + v^2*k4 + t^2*v4 + (p^2+q^2)/3*v3 + sq_nonneg (yv1 ρ ζ*q-yv2 ρ ζ*p)/3 + sq_nonneg (yv1 ρ ζ*p+yv2 ρ ζ*q+3*v)/3
lemma FQ.farL (F : FQ) {ρ ζ r : ℝ} (hr : 222 ≤ r) (e : ρ^2+ζ^2 = r^2) : 0.48*r^2+2 ≤ Lam (ρ^2) ζ := by
  unfold Lam lam
  --> ⊢ 0.48 * r ^ 2 + 2 ≤ lc 0 + lc 1 * (ρ ^ 2 + 3.125 - (ζ + 0.2) ^ 2 + 2 * max 0 (|ζ + 0.2| - 1.25) ^ 2)
  have a := mul_le_mul_of_nonneg_left (le_max_right 0 (|ζ+0.2|-1.25)) (abs_nonneg (ζ+0.2))
  --> a : |ζ + 0.2| * (|ζ + 0.2| - 1.25) ≤ |ζ + 0.2| * max 0 (|ζ + 0.2| - 1.25)
  generalize max 0 (|ζ+0.2|-1.25) = u at *
  --> u : ℝ;  a : |ζ + 0.2| * (|ζ + 0.2| - 1.25) ≤ |ζ + 0.2| * u
  --> ⊢ 0.48 * r ^ 2 + 2 ≤ lc 0 + lc 1 * (ρ ^ 2 + 3.125 - (ζ + 0.2) ^ 2 + 2 * u ^ 2)
  have z := (ab2 (by linarith) e).2
  --> z : |ζ| ≤ r
  have b : r^2-5.4*r ≤ ρ^2+3.125-(ζ+0.2)^2+2*u^2 := by
    linarith [sq_nonneg (u-|ζ+0.2|), sq_abs (ζ+0.2), (abs_le.1 z).1, aadd z (show |(0.2:ℝ)| ≤ 0.2 by norm_num)]
  have c : 222*r ≤ r^2 := by nlinarith
  linarith [F.l0, mul_le_mul_of_nonneg_right F.g1.2.2.2.2.2 (le_trans (by linarith) b)]
lemma FQ.Lle (F : FQ) (σ ζ : ℝ) {z : ℝ} (h : z = 2.3 ∨ z = -2.7) : Lam σ ζ ≤ lc 0 + lc 1 * (σ + (ζ-z)^2) := by
  unfold Lam lam
  --> ⊢ lc 0 + lc 1 * (σ + 3.125 - (ζ + 0.2) ^ 2 + 2 * max 0 (|ζ + 0.2| - 1.25) ^ 2) ≤ lc 0 + lc 1 * (σ + (ζ - z) ^ 2)
  refine add_le_add le_rfl (mul_le_mul_of_nonneg_left ?_ F.l1)
  --> ⊢ σ + 3.125 - (ζ + 0.2) ^ 2 + 2 * max 0 (|ζ + 0.2| - 1.25) ^ 2 ≤ σ + (ζ - z) ^ 2
  have : max 0 (|ζ+0.2|-1.25)^2 ≤ (|ζ+0.2|-1.25)^2 := by
    rcases max_choice 0 (|ζ+0.2|-1.25) with h | h <;> rw [h]
    --> h : max 0 (|ζ + 0.2| - 1.25) = 0  ⊢ 0 ^ 2 ≤ (|ζ + 0.2| - 1.25) ^ 2
    simpa using sq_nonneg _
  rcases h with rfl | rfl <;> linarith [sq_abs (ζ+0.2), le_abs_self (ζ+0.2), neg_le_abs (ζ+0.2)]

lemma Pb.ab {l : Fin 3 → ℝ} (h : Pb l) (u : Fin 3 → ℝ) : |∑ i, l i * u i| ≤ ∑ i, l i * |u i| := by simpa using h.norm u
lemma FQ.cell (F : FQ) {c ρ ζ} (hc : c < cN) (h : Tri (ce c 0) (ce c 1) (ce c 2) ρ ζ) (L : LF c ρ ζ) : ∃ l : Fin 3 → ℝ,
    (itp c 3 ρ ζ = ∑ k, l k * nf (ix c k) ∧ itp c 4 ρ ζ = ∑ k, l k * nmu (ix c k)) ∧ (224 < 1.75*|ζ|+ρ → 3 ≤ ce c 3) ∧ ∀ θ X w m, wv ρ ζ - ce c 3 ≤ w →
    ‖X - rot θ (ρ*f0 1 (ρ^2) ζ) (f0 2 (ρ^2) ζ)‖ ≤ ce c 3 → w - (lc 0 + lc 1 * (ρ^2+zph c ζ^2))/2 ≤ m →
    Rd (lc 1) l (fun i => node θ (ix c i)) (rot θ ρ ζ) X w m := by
  have C1 (i : Fin 3) := F.c1 c hc i i.2
  --> C1 : ∀ (i : Fin 3), ix c ↑i < vN ∧ nd (ix c ↑i) 0 = vr (↑i) (ce c 0) (ce c 2) ∧ nd (ix c ↑i) 1 = vz (↑i) (ce c 1) (ce c 2) ∧ 0 ≤ ce c 3 ∧ 0 < |ce c 2| ∧ (3 ≤ ce c 3 ∧ ix c ↑i < fN ∨ ce c 3 < 3 ∧ 1.75 * |nd (ix c ↑i) 1| + nd (ix c ↑i) 0 ≤ 224)
  have C2 (i j : Fin 3) := F.c2 c hc i i.2 j j.2
  --> C2 : ∀ (i j : Fin 3), nd (ix c ↑i) 6 = nd (ix c ↑j) 6 ∧ (nd (ix c ↑i) 0 - nd (ix c ↑j) 0) ^ 2 + (nd (ix c ↑i) 1 - nd (ix c ↑j) 1) ^ 2 ≤ nd (ix c ↑i) 6 ^ 2 ∧ (nd (ix c ↑i) 2 - ce c 5) ^ 2 ≤ nd (ix c ↑j) 7 ∧ (nd (ix c ↑i) 0 * nd (ix c ↑i) 3 - ce c 6) ^ 2 + (nd (ix c ↑i) 4 - ce c 7) ^ 2 ≤ nd (ix c ↑j) 8 ∧ ce c 4 ≤ nd (ix c ↑j) 9
  have N (i : Fin 3) := F.fp.n1 _ (C1 i).1
  --> N : ∀ (i : Fin 3), 0 ≤ nd (ix c ↑i) 0 ∧ 0 < nd (ix c ↑i) 2 ∧ 0 < nd (ix c ↑i) 6 ∧ 0 < nd (ix c ↑i) 10 ∧ 0 < nd (ix c ↑i) 9 ∧ nd (ix c ↑i) 5 < 500
  obtain ⟨l, pb, e1, e2, e3⟩ : ∃ l : Fin 3 → ℝ, Pb l ∧ ∑ i, l i * nd (ix c i) 0 = ρ ∧ ∑ i, l i * nd (ix c i) 1 = ζ ∧ ∀ f, itp c f ρ ζ = ∑ k, l k * nval f (ix c k) := by
    obtain ⟨u, t, rfl, rfl, a, b, d⟩ := h
    --> u t : ℝ;  L : LF c (ce c 0 + 1.75 * ce c 2 * u) (ce c 1 + ce c 2 * t);  a : 0 ≤ u;  b : u + t ≤ 1
    --> d : u - t ≤ 1
    --> ⊢ ∃ l, Pb l ∧ ∑ i, l i * nd (ix c ↑i) 0 = ce c 0 + 1.75 * ce c 2 * u ∧ ∑ i, l i * nd (ix c ↑i) 1 = ce c 1 + ce c 2 * t ∧ ∀ (f : ℕ), itp c f (ce c 0 + 1.75 * ce c 2 * u) (ce c 1 + ce c 2 * t) = ∑ k, l k * nval f (ix c ↑k)
    have s0 := abs_pos.1 (C1 0).2.2.2.2.1
    --> s0 : ce c 2 ≠ 0
    refine ⟨![(1-u-t)/2, (1-u+t)/2, u], ⟨fun i => ?_, ?_⟩, ?_, ?_, fun f => ?_⟩
    --> i : Fin 3  ⊢ 0 ≤ ![(1 - u - t) / 2, (1 - u + t) / 2, u] i
    · fin_cases i <;> simp <;> linarith
    --> ⊢ ∑ i, ![(1 - u - t) / 2, (1 - u + t) / 2, u] i = 1
    · simp [Fin.sum_univ_three]; /-> ⊢ (1 - u - t) / 2 + (1 - u + t) / 2 + u = 1 -/ ring
    --> ⊢ ∑ i, ![(1 - u - t) / 2, (1 - u + t) / 2, u] i * nd (ix c ↑i) 0 = ce c 0 + 1.75 * ce c 2 * u
    · simp only [fun i => (C1 i).2.1]; simp [Fin.sum_univ_three, vr]; /-> ⊢ (1 - u - t) / 2 * ce c 0 + (1 - u + t) / 2 * ce c 0 + u * (ce c 0 + 1.75 * ce c 2) = ce c 0 + 1.75 * ce c 2 * u -/ ring
    --> ⊢ ∑ i, ![(1 - u - t) / 2, (1 - u + t) / 2, u] i * nd (ix c ↑i) 1 = ce c 1 + ce c 2 * t
    · simp only [fun i => (C1 i).2.2.1]; simp [Fin.sum_univ_three, vz]; /-> ⊢ (1 - u - t) / 2 * (ce c 1 - ce c 2) + (1 - u + t) / 2 * (ce c 1 + ce c 2) + u * ce c 1 = ce c 1 + ce c 2 * t -/ ring
    --> f : ℕ  ⊢ … = ∑ k, ![(1 - u - t) / 2, (1 - u + t) / 2, u] k * nval f (ix c ↑k)
    · norm_num [Fin.sum_univ_three, itp, bary, sum_range_succ, s0, Matrix.cons_val_two]
  have rs (θ) (a b : Fin 3 → ℝ) : ∑ i, l i • rot θ (a i) (b i) = rot θ (∑ i, l i * a i) (∑ i, l i * b i) := by
    simp only [Fin.sum_univ_three, rot_smul, rot_add]
  have ab z : |ζ-z| ≤ ∑ i, l i * |nd (ix c i) 1 - z| := by
    simpa only [mul_sub, sum_sub_distrib, e2, pb.const] using pb.ab fun i => nd (ix c i) 1 - z
  have ab0 := ab 0; simp only [sub_zero] at ab0
  --> ab0 : |ζ| ≤ ∑ x, l x * |nd (ix c ↑x) 1|
  refine ⟨l, by simp [e3, nval], fun g => ?_, fun θ X w m hw hX hm => ?_⟩
  --> g : 224 < 1.75 * |ζ| + ρ  ⊢ 3 ≤ ce c 3
  · by_contra k
    --> k : ¬3 ≤ ce c 3  ⊢ False
    have := pb.le fun i => ((C1 i).2.2.2.2.2.resolve_left fun h => k h.1).2
    --> this : ∑ i, l i * (1.75 * |nd (ix c ↑i) 1| + nd (ix c ↑i) 0) ≤ 224
    simp only [Fin.sum_univ_three] at this ab0 e1; /-> this : l 0 * (1.75 * |nd (ix c ↑0) 1| + nd (ix c ↑0) 0) + l 1 * (1.75 * |nd (ix c ↑1) 1| + nd (ix c ↑1) 0) + l 2 * (1.75 * |nd (ix c ↑2) 1| + nd (ix c ↑2) 0) ≤ 224;  ab0 : |ζ| ≤ l 0 * |nd (ix c ↑0) 1| + l 1 * |nd (ix c ↑1) 1| + l 2 * |nd (ix c ↑2) 1|;  e1 : l 0 * nd (ix c ↑0) 0 + l 1 * nd (ix c ↑1) 0 + l 2 * nd (ix c ↑2) 0 = ρ -/ linarith
  --> θ : ℝ;  X : Space;  w m : ℝ;  hw : wv ρ ζ - ce c 3 ≤ w
  --> hX : ‖X - rot θ (ρ * f0 1 (ρ ^ 2) ζ) (f0 2 (ρ ^ 2) ζ)‖ ≤ ce c 3
  --> hm : w - (lc 0 + lc 1 * (ρ ^ 2 + zph c ζ ^ 2)) / 2 ≤ m
  have ww : ∑ i, l i * nd (ix c i) 2 ≤ w := by have := L.w; simp only [e3, nval, if_true] at this; /-> this : ∑ x, l x * nd (ix c ↑x) 2 + ce c 3 ≤ wv ρ ζ -/ linarith
  refine ⟨pb, by simp only [node, rs, e1, e2], fun i => (C2 i 0).1, (N 0).2.2.1, fun i j => ?_, fun i => (N i).2.1.le, fun i => (N i).2.2.2.1.le, ww, ?_,
    ⟨ce c 5, fun j i => by simpa [node] using (C2 i j).2.2.1⟩, ⟨rot θ (ce c 6) (ce c 7), fun j i => by simpa only [node, rot_sub, rot_sq] using (C2 i j).2.2.2.1⟩, fun j => ?_⟩
  --> i j : Fin 3  ⊢ ‖(node θ (ix c ↑i)).p - (node θ (ix c ↑j)).p‖ ≤ (node θ (ix c ↑0)).s
  · simp only [node, rot_sub]; rw [(C2 0 i).1]; /-> ⊢ ‖rot θ (nd (ix c ↑i) 0 - nd (ix c ↑j) 0) (nd (ix c ↑i) 1 - nd (ix c ↑j) 1)‖ ≤ nd (ix c ↑i) 6 -/ exact rot_le (N i).2.2.1.le (C2 i j).2.1
  --> ⊢ ∑ i, l i * (node θ (ix c ↑i)).m ≤ m - 2 * lc 1 * (node θ (ix c ↑0)).s ^ 2
  · have a := pb.mono fun i => (C2 i 0).1 ▸ (F.c3 c hc i i.2).le
    --> a : ∑ i, l i * nd (ix c ↑i) 10 ≤ ∑ i, l i * (nd (ix c ↑i) 2 - (lc 0 + lc 1 * (nd (ix c ↑i) 0 ^ 2 + 4 * nd (ix c ↑0) 6 ^ 2 + zph c (nd (ix c ↑i) 1) ^ 2)) / 2)
    have b := pb.sq fun i => nd (ix c i) 0; rw [e1] at b
    --> b : ρ ^ 2 ≤ ∑ i, l i * nd (ix c ↑i) 0 ^ 2
    have d : zph c ζ ≤ ∑ i, l i * zph c (nd (ix c i) 1) := by
      unfold zph; by_cases h : 3 ≤ ce c 3 <;> simp only [h, if_true, if_false, mul_add, sum_add_distrib, pb.const]
      --> h : 3 ≤ ce c 3  ⊢ |ζ| + 2.7 ≤ ∑ x, l x * |nd (ix c ↑x) 1| + 2.7
      exacts [by linarith, ab _]
    have d2 := (pow_le_pow_left₀ (by unfold zph; split_ifs <;> positivity) d 2).trans (pb.sq _)
    --> d2 : zph c ζ ^ 2 ≤ ∑ i, l i * zph c (nd (ix c ↑i) 1) ^ 2
    have o := pb.one; have := F.l1
    --> o : ∑ i, l i = 1;  this : 0 ≤ lc 1
    simp only [Fin.sum_univ_three, node] at a b d2 o ww ⊢
    --> b : ρ ^ 2 ≤ l 0 * nd (ix c ↑0) 0 ^ 2 + l 1 * nd (ix c ↑1) 0 ^ 2 + l 2 * nd (ix c ↑2) 0 ^ 2
    --> d2 : zph c ζ ^ 2 ≤ l 0 * zph c (nd (ix c ↑0) 1) ^ 2 + l 1 * zph c (nd (ix c ↑1) 1) ^ 2 + l 2 * zph c (nd (ix c ↑2) 1) ^ 2
    --> o : l 0 + l 1 + l 2 = 1;  ww : l 0 * nd (ix c ↑0) 2 + l 1 * nd (ix c ↑1) 2 + l 2 * nd (ix c ↑2) 2 ≤ w
    --> ⊢ l 0 * nd (ix c ↑0) 10 + l 1 * nd (ix c ↑1) 10 + l 2 * nd (ix c ↑2) 10 ≤ m - 2 * lc 1 * nd (ix c ↑0) 6 ^ 2
    linear_combination a + ww + hm + lc 1/2*(b+d2) - (lc 0/2 + 2*lc 1*nd (ix c (0:Fin 3)) 6^2)*o
  --> j : Fin 3  ⊢ ‖X - ∑ i, l i • (node θ (ix c ↑i)).X‖ ≤ (node θ (ix c ↑j)).ep
  · have := L.x θ; simp only [e3, ← rot_sub] at this; norm_num only [nval, if_true, if_false] at this
    --> this : ‖rot θ (ρ * f0 1 (ρ ^ 2) ζ) (f0 2 (ρ ^ 2) ζ) - rot θ (∑ x, l x * (nd (ix c ↑x) 0 * nd (ix c ↑x) 3)) (∑ x, l x * nd (ix c ↑x) 4)‖ ≤ ce c 4 - ce c 3
    simp only [node, rs]
    --> ⊢ ‖X - rot θ (∑ i, l i * (nd (ix c ↑i) 0 * nd (ix c ↑i) 3)) (∑ i, l i * nd (ix c ↑i) 4)‖ ≤ nd (ix c ↑j) 9
    exact (norm_sub_le_norm_sub_add_norm_sub _ _ _).trans ((add_le_add hX this).trans (by linarith [(C2 0 j).2.2.2.2]))
lemma FQ.near (F : FQ) {ρ ζ : ℝ} (r0 : 0 ≤ ρ) (h : 1.75*|ζ|+ρ ≤ 448) : ∃ c < cN, Tri (ce c 0) (ce c 1) (ce c 2) ρ ζ ∧ LF c ρ ζ := by
  obtain ⟨c, a, b⟩ := cover_ok (ρ := ρ) (ζ := ζ) 30 F.cv ⟨ρ/448, ζ/256, by linarith, by linarith, by linarith, by linarith [le_abs_self ζ], by linarith [neg_le_abs ζ]⟩
  --> c : ℕ;  a : c < cN;  b : Tri (ce c 0) (ce c 1) (ce c 2) ρ ζ
  exact ⟨c, a, b, sub_ok F.l1 F.g2.1 30 (F.sb c a) b⟩
lemma big {ρ ζ k : ℝ} (θ : ℝ) (k0 : 0 ≤ k) (h : 224*k < 1.75*|ζ|+ρ) : 111*k ≤ ‖rot θ ρ ζ‖ := by
  rw [rot_norm]; apply Real.le_sqrt_of_sq_le
  --> ⊢ (111 * k) ^ 2 ≤ ρ ^ 2 + ζ ^ 2
  linarith [pow_le_pow_left₀ (by positivity) h.le 2, sq_abs ζ, sq_nonneg (|ζ|-1.75*ρ), sq_nonneg k]
lemma FQ.cap2 (F : FQ) {ρ : ℝ} (r0 : 0 ≤ ρ) (ζ p q t) : QX ρ ζ p q t ≤ Lam (ρ^2) ζ * (p^2+q^2+t^2) := by
  rcases le_or_gt (1.75*|ζ|+ρ) 448 with h | h
  --> h : 1.75 * |ζ| + ρ ≤ 448
  · obtain ⟨c, -, -, L⟩ := F.near r0 h; /-> c : ℕ;  L : LF c ρ ζ -/ exact L.cap p q t
  --> h : 448 < 1.75 * |ζ| + ρ
  have := big (ρ := ρ) (ζ := ζ) 0 zero_le_two (by linarith)
  --> this : 111 * 2 ≤ ‖rot 0 ρ ζ‖
  exact (F.farq (by linarith) (rot_sq 0 ρ ζ).symm p q t).trans (mul_le_mul_of_nonneg_right (F.farL (by linarith) (rot_sq 0 ρ ζ).symm) (by positivity))
lemma FQ.fars (F : FQ) {θ ρ ζ k : ℝ} (h : 111 ≤ ‖rot θ ρ ζ‖) (k1 : 1 ≤ k) : |wv (k*ρ) (k*ζ)/k^2 - ‖rot θ ρ ζ‖^2| ≤ 1.04 ∧
    ‖(k^3)⁻¹ • rot θ (k*ρ*f0 1 ((k*ρ)^2) (k*ζ)) (f0 2 ((k*ρ)^2) (k*ζ)) - (0.16*‖rot θ ρ ζ‖^2) • rot θ ρ ζ‖ ≤ 1+0.01 := by
  have hr : 111 ≤ k*‖rot θ ρ ζ‖ := by nlinarith
  have e : (k*ρ)^2+(k*ζ)^2 = (k*‖rot θ ρ ζ‖)^2 := by linear_combination -k^2*rot_sq θ ρ ζ
  have i (n : ℕ) : |(k^n)⁻¹| ≤ 1 := by rw [abs_of_nonneg (by positivity)]; /-> ⊢ (k ^ n)⁻¹ ≤ 1 -/ exact inv_le_one_of_one_le₀ (one_le_pow₀ k1)
  rw [rot_smul, rot_smul, rot_sub]
  --> ⊢ … ∧ ‖rot θ ((k ^ 3)⁻¹ * … - 0.16 * ‖rot θ ρ ζ‖ ^ 2 * ρ) ((k ^ 3)⁻¹ * f0 2 ((k * ρ) ^ 2) (k * ζ) - 0.16 * ‖rot θ ρ ζ‖ ^ 2 * ζ)‖ ≤ 1 + 1e-2
  refine ⟨aeq (amul (i 2) (F.farw hr e)) ?_ (by simp), rot_le2 (aeq (amul (i 3) (F.farx hr e).1) ?_ (by simp)) (aeq (amul (i 3) (F.farx hr e).2) ?_ (by simp))⟩ <;> field_simp
lemma FQ.rep2 (F : FQ) {ρ : ℝ} (r0 : 0 ≤ ρ) (ζ : ℝ) : ∃ n l a, ∀ θ,
    Gp (rot θ ρ ζ) (rot θ (ρ*f0 1 (ρ^2) ζ) (f0 2 (ρ^2) ζ)) (wv ρ ζ) (wv ρ ζ - Lam (ρ^2) ζ/2) n θ l a ∧
    ((∀ a < 4, 0 < rn a ρ ζ ∧ (rn a ρ ζ ≤ 0.000001 → wn a ρ ζ ≤ wa a + na a)) → ∀ Z, 0 ≤ Z → Z ≤ ZB → LM Z ρ ζ (2^n * ∑ k, l k * nf (a k)) (∑ k, l k * nmu (a k))) := by
  have le {θ ρ ζ : ℝ} (r0 : 0 ≤ ρ) (h : 1.75*|ζ|+ρ ≤ 448) : ‖rot θ ρ ζ‖ ≤ 448 :=
    (rot_le2 (abs_of_nonneg r0).le le_rfl).trans (by linarith [abs_nonneg ζ])
  rcases le_or_gt (1.75*|ζ|+ρ) 448 with h | h
  --> h : 1.75 * |ζ| + ρ ≤ 448
  · obtain ⟨c, hc, T, L⟩ := F.near r0 h
    --> c : ℕ;  hc : c < cN;  T : Tri (ce c 0) (ce c 1) (ce c 2) ρ ζ;  L : LF c ρ ζ
    obtain ⟨l, e, -, R⟩ := F.cell hc T L
    --> l : Fin 3 → ℝ;  e : itp c 3 ρ ζ = ∑ k, l k * nf (ix c ↑k) ∧ itp c 4 ρ ζ = ∑ k, l k * nmu (ix c ↑k)
    --> R : ∀ (θ : ℝ) (X : Space) (w m : ℝ), wv ρ ζ - ce c 3 ≤ w → ‖X - rot θ (ρ * f0 1 (ρ ^ 2) ζ) (f0 2 (ρ ^ 2) ζ)‖ ≤ ce c 3 → w - (lc 0 + lc 1 * (ρ ^ 2 + zph c ζ ^ 2)) / 2 ≤ m → Rd (lc 1) l (fun i => node θ (ix c ↑i)) (rot θ ρ ζ) X w m
    have c3 := (F.c1 c hc 0 (by norm_num)).2.2.2.1
    --> c3 : 0 ≤ ce c 3
    refine ⟨0, l, fun i => ix c i, fun θ => ⟨⟨_, rot θ (ρ*f0 1 (ρ^2) ζ) (f0 2 (ρ^2) ζ), wv ρ ζ, wv ρ ζ - Lam (ρ^2) ζ/2, ?_, by simp, by simp, by simp,
      R θ _ _ _ (by linarith) (by simpa) ?_, fun i => (F.c1 c hc i i.2).1, le r0 h, by simp⟩, by rw [pow_zero, one_mul, ← e.1, ← e.2]; /-> θ : ℝ  ⊢ … → ∀ (Z : ℝ), 0 ≤ Z → Z ≤ ZB → LM Z ρ ζ (itp c 3 ρ ζ) (itp c 4 ρ ζ) -/ exact L.lm⟩⟩
    --> θ : ℝ  ⊢ rot θ ρ ζ = 2 ^ 0 • rot θ ρ ζ
    · simp
    --> θ : ℝ  ⊢ wv ρ ζ - (lc 0 + lc 1 * (ρ ^ 2 + zph c ζ ^ 2)) / 2 ≤ wv ρ ζ - Lam (ρ ^ 2) ζ / 2
    suffices Lam (ρ^2) ζ ≤ lc 0 + lc 1 * (ρ^2+zph c ζ^2) by linarith
    unfold zph; split_ifs
    --> h✝ : 3 ≤ ce c 3  ⊢ Lam (ρ ^ 2) ζ ≤ lc 0 + lc 1 * (ρ ^ 2 + (|ζ| + 2.7) ^ 2)
    · refine (F.Lle _ _ (.inr rfl)).trans ?_
      --> ⊢ lc 0 + lc 1 * (ρ ^ 2 + (ζ - -2.7) ^ 2) ≤ lc 0 + lc 1 * (ρ ^ 2 + (|ζ| + 2.7) ^ 2)
      have := F.l1; gcongr _ + _ * (_ + ?_); /-> this : 0 ≤ lc 1  ⊢ (ζ - -2.7) ^ 2 ≤ (|ζ| + 2.7) ^ 2 -/ linarith [sq_abs ζ, le_abs_self ζ]
    --> h✝¹ : ¬3 ≤ ce c 3;  h✝ : 0 < ce c 1  ⊢ Lam (ρ ^ 2) ζ ≤ lc 0 + lc 1 * (ρ ^ 2 + |ζ - 2.3| ^ 2)
    all_goals rw [sq_abs]; exact F.Lle _ _ (by simp)
  --> h : 448 < 1.75 * |ζ| + ρ
  obtain ⟨n, h1, h2⟩ : ∃ n : ℕ, 224*2^n < 1.75*|ζ|+ρ ∧ 1.75*|ζ|+ρ ≤ 448*2^n := by
    by_contra! k
    --> k : ∀ (n : ℕ), 224 * 2 ^ n < 1.75 * |ζ| + ρ → 448 * 2 ^ n < 1.75 * |ζ| + ρ  ⊢ False
    have k1 (n : ℕ) : 224*2^n < 1.75*|ζ|+ρ := by
      induction n with
      --> ⊢ 224 * 2 ^ 0 < 1.75 * |ζ| + ρ
      | zero => linarith
      --> ih : 224 * 2 ^ n < 1.75 * |ζ| + ρ  ⊢ 224 * 2 ^ (n + 1) < 1.75 * |ζ| + ρ
      | succ n ih => rw [pow_succ]; /-> ⊢ 224 * (2 ^ n * 2) < 1.75 * |ζ| + ρ -/ linarith [k n ih]
    obtain ⟨n, g⟩ := pow_unbounded_of_one_lt (1.75*|ζ|+ρ) one_lt_two
    --> n : ℕ;  g : 1.75 * |ζ| + ρ < 2 ^ n
    linarith [k1 n]
  have b2 θ := big (ρ := ρ) (ζ := ζ) θ zero_le_two (by linarith)
  --> b2 : ∀ (θ : ℝ), 111 * 2 ≤ ‖rot θ ρ ζ‖
  refine ⟨n, ?_⟩; unfold Gp
  --> ⊢ ∃ l a, ∀ (θ : ℝ), (∃ y Y v u, rot θ ρ ζ = 2 ^ n • y ∧ rot θ (ρ * f0 1 (ρ ^ 2) ζ) (f0 2 (ρ ^ 2) ζ) = (2 ^ n) ^ 3 • Y ∧ wv ρ ζ = (2 ^ n) ^ 2 * v ∧ wv ρ ζ - Lam (ρ ^ 2) ζ / 2 = (2 ^ n) ^ 2 * u ∧ Rp y Y v u n θ l a) ∧ …
  have k1 : (1:ℝ) ≤ 2^n := one_le_pow₀ one_le_two
  generalize (2:ℝ)^n = k at *
  --> k : ℝ;  h1 : 224 * k < 1.75 * |ζ| + ρ;  h2 : 1.75 * |ζ| + ρ ≤ 448 * k;  k1 : 1 ≤ k
  --> ⊢ ∃ l a, ∀ (θ : ℝ), (∃ y Y v u, rot θ ρ ζ = k • y ∧ … = k ^ 3 • Y ∧ wv ρ ζ = k ^ 2 * v ∧ wv ρ ζ - Lam (ρ ^ 2) ζ / 2 = k ^ 2 * u ∧ Rp y Y v u n θ l a) ∧ (… → ∀ (Z : ℝ), 0 ≤ Z → Z ≤ ZB → LM Z ρ ζ (k * ∑ k, l k * nf (a k)) (∑ k, l k * nmu (a k)))
  have k0 : 0 < k := by linarith
  obtain ⟨ρ, rfl⟩ : ∃ u, ρ = k*u := ⟨ρ/k, by field_simp⟩
  --> ⊢ ∃ l a, ∀ (θ : ℝ), (∃ y Y v u, rot θ (k * ρ) ζ = k • y ∧ rot θ (k * ρ * f0 1 ((k * ρ) ^ 2) ζ) (f0 2 ((k * ρ) ^ 2) ζ) = k ^ 3 • Y ∧ wv (k * ρ) ζ = k ^ 2 * v ∧ wv (k * ρ) ζ - Lam ((k * ρ) ^ 2) ζ / 2 = k ^ 2 * u ∧ Rp y Y v u n θ l a) ∧ ((∀ a < 4, 0 < rn a (k * ρ) ζ ∧ (rn a (k * ρ) ζ ≤ 1e-6 → wn a (k * ρ) ζ ≤ wa a + na a)) → ∀ (Z : ℝ), 0 ≤ Z → Z ≤ ZB → LM Z (k * ρ) ζ (k * ∑ k, l k * nf (a k)) (∑ k, l k * nmu (a k)))
  obtain ⟨ζ, rfl⟩ : ∃ u, ζ = k*u := ⟨ζ/k, by field_simp⟩
  rw [abs_mul, abs_of_pos k0] at h1 h2
  --> h1 : 224 * k < 1.75 * (k * |ζ|) + k * ρ;  h2 : 1.75 * (k * |ζ|) + k * ρ ≤ 448 * k  ⊢ (long)
  replace r0 := nonneg_of_mul_nonneg_right r0 k0
  --> r0 : 0 ≤ ρ  ⊢ (long)
  replace h1 : 224 < 1.75*|ζ|+ρ := lt_of_mul_lt_mul_left (by linarith) k0.le
  replace h2 : 1.75*|ζ|+ρ ≤ 448 := le_of_mul_le_mul_left (by linarith) k0
  obtain ⟨c, hc, T, L⟩ := F.near r0 h2
  --> c : ℕ;  hc : c < cN;  T : Tri (ce c 0) (ce c 1) (ce c 2) ρ ζ;  L : LF c ρ ζ  ⊢ (long)
  obtain ⟨l, -, c3, R⟩ := F.cell hc T L
  --> l : Fin 3 → ℝ;  c3 : 224 < 1.75 * |ζ| + ρ → 3 ≤ ce c 3
  --> R : ∀ (θ : ℝ) (X : Space) (w m : ℝ), wv ρ ζ - ce c 3 ≤ w → ‖X - rot θ (ρ * f0 1 (ρ ^ 2) ζ) (f0 2 (ρ ^ 2) ζ)‖ ≤ ce c 3 → w - (lc 0 + lc 1 * (ρ ^ 2 + zph c ζ ^ 2)) / 2 ≤ m → Rd (lc 1) l (fun i => node θ (ix c ↑i)) (rot θ ρ ζ) X w m
  --> ⊢ (long)
  refine ⟨l, fun i => ix c i, fun θ => ?_⟩
  --> θ : ℝ  ⊢ (long)
  have b1 : 111 ≤ ‖rot θ ρ ζ‖ := by simpa using big (ρ := ρ) (ζ := ζ) θ zero_le_one (by linarith)
  replace c3 := c3 h1; replace b2 := b2 θ
  --> c3 : 3 ≤ ce c 3;  b2 : 111 * 2 ≤ ‖rot θ (k * ρ) (k * ζ)‖  ⊢ (long)
  have fa (i : Fin 3) : ix c i < fN := ((F.c1 c hc i i.2).2.2.2.2.2.resolve_right fun h => h.1.not_ge c3).2
  obtain ⟨w1, x1⟩ := F.fars b1 k1
  --> w1 : |wv (k * ρ) (k * ζ) / k ^ 2 - ‖rot θ ρ ζ‖ ^ 2| ≤ 1.04
  --> x1 : ‖(k ^ 3)⁻¹ • rot θ (k * ρ * f0 1 ((k * ρ) ^ 2) (k * ζ)) (f0 2 ((k * ρ) ^ 2) (k * ζ)) - (0.16 * ‖rot θ ρ ζ‖ ^ 2) • rot θ ρ ζ‖ ≤ 1 + 1e-2
  --> ⊢ (long)
  obtain ⟨w2, x2⟩ := F.fars b1 le_rfl
  --> w2 : |wv (1 * ρ) (1 * ζ) / 1 ^ 2 - ‖rot θ ρ ζ‖ ^ 2| ≤ 1.04
  --> x2 : ‖(1 ^ 3)⁻¹ • rot θ (1 * ρ * f0 1 ((1 * ρ) ^ 2) (1 * ζ)) (f0 2 ((1 * ρ) ^ 2) (1 * ζ)) - (0.16 * ‖rot θ ρ ζ‖ ^ 2) • rot θ ρ ζ‖ ≤ 1 + 1e-2
  --> ⊢ (long)
  simp only [one_mul, one_pow, div_one, inv_one, one_smul] at w2 x2
  --> w2 : |wv ρ ζ - ‖rot θ ρ ζ‖ ^ 2| ≤ 1.04
  --> x2 : ‖rot θ (ρ * f0 1 (ρ ^ 2) ζ) (f0 2 (ρ ^ 2) ζ) - (0.16 * ‖rot θ ρ ζ‖ ^ 2) • rot θ ρ ζ‖ ≤ 1 + 1e-2
  --> ⊢ (long)
  rw [norm_sub_rev] at x2
  --> x2 : ‖(0.16 * ‖rot θ ρ ζ‖ ^ 2) • rot θ ρ ζ - rot θ (ρ * f0 1 (ρ ^ 2) ζ) (f0 2 (ρ ^ 2) ζ)‖ ≤ 1 + 1e-2
  --> ⊢ (long)
  have hL : Lam ((k*ρ)^2) (k*ζ)/k^2 ≤ lc 0 + lc 1 * (ρ^2+zph c ζ^2) := by
    rw [div_le_iff₀ (by positivity), zph, if_pos c3]
    --> ⊢ Lam ((k * ρ) ^ 2) (k * ζ) ≤ (lc 0 + lc 1 * (ρ ^ 2 + (|ζ| + 2.7) ^ 2)) * k ^ 2
    have a : |k*ζ - -2.7| ≤ k*(|ζ|+2.7) := aeq (aadd (amul (abs_of_pos k0).le (le_refl |ζ|)) (show |(2.7:ℝ)| ≤ 2.7 by norm_num)) (by ring) (by linarith)
    have b := sq_le_sq' (abs_le.1 a).1 (abs_le.1 a).2
    --> b : (k * ζ - -2.7) ^ 2 ≤ (k * (|ζ| + 2.7)) ^ 2
    have := F.l0; have := F.l1
    --> this✝ : 0 ≤ lc 0;  this : 0 ≤ lc 1
    linear_combination F.Lle ((k*ρ)^2) (k*ζ) (.inr rfl) + lc 1*b + lc 0*one_le_pow₀ (n := 2) k1
  replace R := R θ _ (wv (k*ρ) (k*ζ)/k^2) (wv (k*ρ) (k*ζ)/k^2 - Lam ((k*ρ)^2) (k*ζ)/k^2/2) (by linarith only [(abs_le.1 w1).1, (abs_le.1 w2).2, c3])
    ((norm_sub_le_norm_sub_add_norm_sub _ _ _).trans ((add_le_add x1 x2).trans (by linarith only [c3]))) (by linarith only [hL])
  --> R : Rd (lc 1) l (fun i => node θ (ix c ↑i)) (rot θ ρ ζ) ((k ^ 3)⁻¹ • rot θ (k * ρ * f0 1 ((k * ρ) ^ 2) (k * ζ)) (f0 2 ((k * ρ) ^ 2) (k * ζ))) (wv (k * ρ) (k * ζ) / k ^ 2) (wv (k * ρ) (k * ζ) / k ^ 2 - Lam ((k * ρ) ^ 2) (k * ζ) / k ^ 2 / 2)
  --> ⊢ (long)
  rw [show ∑ k : Fin 3, l k * nmu (ix c k) = 0 from sum_eq_zero fun i _ => mul_eq_zero_of_right _ (sum_eq_zero fun m hm => (F.fp.r2 _ (fa i) m (mem_range.1 hm)).2.2)]
  refine ⟨⟨_, _, _, _, (rot_smul ..).symm, (smul_inv_smul₀ (by positivity) _).symm, ?_, ?_, R, fun i => (F.c1 c hc i i.2).1, le r0 h2,
    fun _ => ⟨fa, b1, w1.trans (by norm_num), ?_⟩⟩, fun _ Z z0 z1 => F.farlm (by linarith only [b2]) (rot_sq θ _ _).symm z0 z1 ?_⟩
  --> ⊢ wv (k * ρ) (k * ζ) = k ^ 2 * (wv (k * ρ) (k * ζ) / k ^ 2)
  · field_simp
  --> ⊢ wv (k * ρ) (k * ζ) - Lam ((k * ρ) ^ 2) (k * ζ) / 2 = k ^ 2 * (wv (k * ρ) (k * ζ) / k ^ 2 - Lam ((k * ρ) ^ 2) (k * ζ) / k ^ 2 / 2)
  · field_simp
  --> x✝ : n ≠ 0
  --> ⊢ ‖(k ^ 3)⁻¹ • rot θ (k * ρ * f0 1 ((k * ρ) ^ 2) (k * ζ)) (f0 2 ((k * ρ) ^ 2) (k * ζ))‖ ≤ 0.16 * ‖rot θ ρ ζ‖ ^ 3 + 3
  · have := (norm_sub_norm_le _ _).trans x1
    --> this : ‖(k ^ 3)⁻¹ • rot θ (k * ρ * f0 1 ((k * ρ) ^ 2) (k * ζ)) (f0 2 ((k * ρ) ^ 2) (k * ζ))‖ - ‖(0.16 * ‖rot θ ρ ζ‖ ^ 2) • rot θ ρ ζ‖ ≤ 1 + 1e-2
    rw [norm_smul_of_nonneg (t := 0.16*_) (by positivity)] at this; /-> this : … - 0.16 * ‖rot θ ρ ζ‖ ^ 2 * ‖rot θ ρ ζ‖ ≤ 1 + 1e-2 -/ linarith only [this]
  --> x✝ : ∀ a < 4, 0 < rn a (k * ρ) (k * ζ) ∧ (rn a (k * ρ) (k * ζ) ≤ 1e-6 → wn a (k * ρ) (k * ζ) ≤ wa a + na a)
  --> Z : ℝ;  z0 : 0 ≤ Z;  z1 : Z ≤ ZB
  --> ⊢ (0.84 * ZB + 25e-3) * ‖rot θ (k * ρ) (k * ζ)‖ ≤ k * ∑ k, l k * nf ((fun i => ix c ↑i) k)
  · have a := R.pb.mono fun i => (F.fp.n3 _ (fa i)).1.le
    --> a : ∑ i, l i * ((0.84 * ZB + 25e-3) * √(nd (ix c ↑i) 0 ^ 2 + nd (ix c ↑i) 1 ^ 2)) ≤ ∑ i, l i * nf (ix c ↑i)
    have b := R.pb.norm fun i => (node θ (ix c i)).p
    --> b : ‖∑ i, l i • (node θ (ix c ↑i)).p‖ ≤ ∑ i, l i * ‖(node θ (ix c ↑i)).p‖
    rw [R.px] at b
    --> b : ‖rot θ ρ ζ‖ ≤ ∑ i, l i * ‖(node θ (ix c ↑i)).p‖
    rw [← rot_smul, norm_smul_of_nonneg k0.le]
    --> ⊢ (0.84 * ZB + 25e-3) * (k * ‖rot θ ρ ζ‖) ≤ k * ∑ k, l k * nf ((fun i => ix c ↑i) k)
    have := F.g1.2.2.1
    --> this : 0 < ZB
    simp only [Fin.sum_univ_three, node, ← rot_norm θ] at a b ⊢
    --> a : l 0 * ((0.84 * ZB + 25e-3) * ‖rot θ (nd (ix c ↑0) 0) (nd (ix c ↑0) 1)‖) + l 1 * ((0.84 * ZB + 25e-3) * ‖rot θ (nd (ix c ↑1) 0) (nd (ix c ↑1) 1)‖) + l 2 * ((0.84 * ZB + 25e-3) * ‖rot θ (nd (ix c ↑2) 0) (nd (ix c ↑2) 1)‖) ≤ l 0 * nf (ix c ↑0) + l 1 * nf (ix c ↑1) + l 2 * nf (ix c ↑2)
    --> b : ‖rot θ ρ ζ‖ ≤ l 0 * ‖rot θ (nd (ix c ↑0) 0) (nd (ix c ↑0) 1)‖ + l 1 * ‖rot θ (nd (ix c ↑1) 0) (nd (ix c ↑1) 1)‖ + l 2 * ‖rot θ (nd (ix c ↑2) 0) (nd (ix c ↑2) 1)‖
    --> ⊢ (0.84 * ZB + 25e-3) * (k * ‖rot θ ρ ζ‖) ≤ k * (l 0 * nf (ix c ↑0) + l 1 * nf (ix c ↑1) + l 2 * nf (ix c ↑2))
    linear_combination k*a + k*(0.84*ZB+0.025)*b
lemma FQ.bz (F : FQ) {a} (h : a < 4) : f0 2 0 (zn a) = 0 := by
  have d := abs_pos.1 F.g1.1
  --> d : edet ≠ 0
  have k : ∑ j ∈ range 4, (∑ b ∈ range 4, cof b j * res b) * Numerics.em a j = edet * res a := by
    interval_cases a <;> norm_num [sum_range_succ, edet, cof, em2, Numerics.em] <;> ring
  have k2 : ∑ j ∈ range gN, (if j < 4 then (∑ b ∈ range 4, cof b j * res b)/edet else 0) * Gs j 0 (zn a) = res a := by
    rw [← sum_subset (range_mono F.g1.2.1) (fun j _ hj => by rw [if_neg (by simpa using hj), zero_mul]), ← mul_right_inj' d, ← k, mul_sum]
    --> ⊢ ∑ i ∈ range 4, edet * ((if i < 4 then (∑ b ∈ range 4, cof b i * res b) / edet else 0) * Gs i 0 (zn a)) = ∑ j ∈ range 4, (∑ b ∈ range 4, cof b j * res b) * Numerics.em a j
    refine sum_congr rfl fun j hj => ?_
    --> j : ℕ;  hj : j ∈ range 4
    --> ⊢ edet * ((if j < 4 then (∑ b ∈ range 4, cof b j * res b) / edet else 0) * Gs j 0 (zn a)) = …
    rw [mem_range] at hj
    --> hj : j < 4
    rw [if_pos hj, Numerics.em, Nat.mod_eq_of_lt hj, Nat.mod_eq_of_lt h]; /-> ⊢ edet * (… * Gs j 0 (zn a)) = (∑ b ∈ range 4, cof b j * res b) * Gs j 0 (zn a) -/ field_simp
  simp only [f0, GS, co, true_and, one_mul, sub_mul, sum_sub_distrib, k2]
  --> ⊢ (0 + zn a ^ 2) * (p0 2 + p1 2 * zn a) + (∑ x ∈ range gN, gc 2 x * Gs x 0 (zn a) - res a) = 0
  norm_num [res, p0, p1]; /-> ⊢ zn a ^ 2 * (4 / 25 * zn a) + -(4 / 25 * zn a ^ 3) = 0 -/ ring

end QB
end
noncomputable section
open MeasureTheory Finset Filter Topology Numerics
namespace QB

def fl (f : ℕ) (y : Space) : ℝ := f0 f (y 0^2+y 1^2) (y 2)
def VF (a b : ℕ) (y : Space) : Space := !₂[y 0 * fl a y, y 1 * fl a y, fl b y]
def wF (y : Space) : ℝ := fl 0 y + ∑ k, DX (VF 1 2) y k k
def LF3 (y : Space) : ℝ := Lam (y 0^2+y 1^2) (y 2)
def Q3 (y : Space) (p : Fin 3 → ℝ) : ℝ := ∑ k, p k * ∑ m, DX (VF 1 2) y k m * p m
lemma sm_co (k : Fin 3) : ContDiff ℝ (⊤ : ℕ∞) fun y : Space => y k := by fun_prop
lemma sm_fl (f : ℕ) : ContDiff ℝ (⊤ : ℕ∞) (fl f) := by unfold fl f0 GS Gs; /-> ⊢ ContDiff ℝ ↑⊤ fun y => (y.ofLp 0 ^ 2 + y.ofLp 1 ^ 2 + y.ofLp 2 ^ 2) * (p0 f + p1 f * y.ofLp 2) + ∑ j ∈ range gN, co f j * ((fun x => 1) j * Real.exp (-ga j * (y.ofLp 0 ^ 2 + y.ofLp 1 ^ 2 + (y.ofLp 2 - gz j) ^ 2))) -/ fun_prop
lemma sm_VF (a b : ℕ) (k : Fin 3) : Sm fun y => VF a b y k := by
  fin_cases k
  --> ⊢ Sm fun y => (VF a b y).ofLp ((fun i => i) ⟨0, ⋯⟩)
  exacts [(sm_co 0).mul (sm_fl a), (sm_co 1).mul (sm_fl a), sm_fl b]
lemma d_co (y v : Space) (k : Fin 3) (t : ℝ) : HasDerivAt (fun t : ℝ => (y+t•v) k) (v k) t := by
  simpa using ((hasDerivAt_id t).mul_const (v k)).const_add (y k)
lemma d_f0 (f : ℕ) {σ z : ℝ → ℝ} {a b t : ℝ} (h : HasDerivAt σ a t) (g : HasDerivAt z b t) :
    HasDerivAt (fun t => f0 f (σ t) (z t)) (a * f1 f (σ t) (z t) + b * f2 f (σ t) (z t)) t := by
  have k : HasDerivAt (fun t => GS f (σ t) (z t) fun _ => 1) (a * GS f (σ t) (z t) (fun j => -ga j) + b * GS f (σ t) (z t) fun j => -2*ga j*(z t-gz j)) t := by
    simp only [GS, mul_sum, ← sum_add_distrib, Gs]
    --> ⊢ HasDerivAt (fun t => ∑ j ∈ range gN, co f j * (1 * Real.exp (-ga j * (σ t + (z t - gz j) ^ 2)))) (∑ x ∈ range gN, (a * (co f x * (-ga x * Real.exp (-ga x * (σ t + (z t - gz x) ^ 2)))) + b * (co f x * (-2 * ga x * (z t - gz x) * Real.exp (-ga x * (σ t + (z t - gz x) ^ 2)))))) t
    refine HasDerivAt.fun_sum fun j _ => ((((h.fun_add ((g.sub_const (gz j)).fun_pow 2)).const_mul (-ga j)).exp.const_mul 1).const_mul (co f j)).congr_deriv ?_
    --> j : ℕ;  x✝ : j ∈ range gN
    --> ⊢ co f j * (1 * (… * (-ga j * (a + ↑2 * (z t - gz j) ^ (2 - 1) * b)))) = a * (co f j * (-ga j * Real.exp (-ga j * (σ t + (z t - gz j) ^ 2)))) + b * (co f j * (-2 * ga j * (z t - gz j) * Real.exp (-ga j * (σ t + (z t - gz j) ^ 2))))
    norm_num; /-> ⊢ -(co f j * (Real.exp (-(ga j * (σ t + (z t - gz j) ^ 2))) * (ga j * (a + 2 * (z t - gz j) * b)))) = -(a * (co f j * (ga j * Real.exp (-(ga j * (σ t + (z t - gz j) ^ 2)))))) + -(b * (co f j * (2 * ga j * (z t - gz j) * Real.exp (-(ga j * (σ t + (z t - gz j) ^ 2)))))) -/ ring
  --> k : HasDerivAt (fun t => GS f (σ t) (z t) fun x => 1) ((a * GS f (σ t) (z t) fun j => -ga j) + b * GS f (σ t) (z t) fun j => -2 * ga j * (z t - gz j)) t
  refine (((h.fun_add (g.fun_pow 2)).fun_mul ((g.const_mul (p1 f)).const_add (p0 f))).fun_add k).congr_deriv ?_
  --> ⊢ (a + ↑2 * z t ^ (2 - 1) * b) * (p0 f + p1 f * z t) + (σ t + z t ^ 2) * (p1 f * b) + ((a * GS f (σ t) (z t) fun j => -ga j) + b * GS f (σ t) (z t) fun j => -2 * ga j * (z t - gz j)) = a * f1 f (σ t) (z t) + b * f2 f (σ t) (z t)
  norm_num [f1, f2]; /-> ⊢ (a + 2 * z t * b) * (p0 f + p1 f * z t) + (σ t + z t ^ 2) * (p1 f * b) + (… + b * GS f (σ t) (z t) fun j => -(2 * ga j * (z t - gz j))) = a * (p0 f + p1 f * z t + GS f (σ t) (z t) fun j => -ga j) + b * (2 * z t * (p0 f + p1 f * z t) + p1 f * (σ t + z t ^ 2) + GS f (σ t) (z t) fun j => -(2 * ga j * (z t - gz j))) -/ ring
lemma Dv_fl (f : ℕ) (v y : Space) : Dv v (fl f) y = 2*(y 0*v 0 + y 1*v 1) * f1 f (y 0^2+y 1^2) (y 2) + v 2 * f2 f (y 0^2+y 1^2) (y 2) := by
  rw [Dv_eq (sm_fl f) (d_f0 f (((d_co y v 0 0).fun_pow 2).fun_add ((d_co y v 1 0).fun_pow 2)) (d_co y v 2 0))]
  --> ⊢ (↑2 * (y + 0 • v).ofLp 0 ^ (2 - 1) * v.ofLp 0 + ↑2 * (y + 0 • v).ofLp 1 ^ (2 - 1) * v.ofLp 1) * f1 f ((y + 0 • v).ofLp 0 ^ 2 + (y + 0 • v).ofLp 1 ^ 2) ((y + 0 • v).ofLp 2) + v.ofLp 2 * f2 f ((y + 0 • v).ofLp 0 ^ 2 + (y + 0 • v).ofLp 1 ^ 2) ((y + 0 • v).ofLp 2) = …
  simp only [zero_smul, add_zero]; /-> ⊢ (↑2 * y.ofLp 0 ^ (2 - 1) * v.ofLp 0 + ↑2 * y.ofLp 1 ^ (2 - 1) * v.ofLp 1) * … + … = 2 * (y.ofLp 0 * v.ofLp 0 + y.ofLp 1 * v.ofLp 1) * f1 f (y.ofLp 0 ^ 2 + y.ofLp 1 ^ 2) (y.ofLp 2) + v.ofLp 2 * f2 f (y.ofLp 0 ^ 2 + y.ofLp 1 ^ 2) (y.ofLp 2) -/ ring
lemma Dv_VF (a b : ℕ) (v y : Space) (k : Fin 3) : Dv v (fun y => VF a b y k) y =
    ![v 0 * fl a y + y 0 * Dv v (fl a) y, v 1 * fl a y + y 1 * Dv v (fl a) y, Dv v (fl b) y] k := by
  have h k : Dv v (fun y => y k * fl a y) y = v k * fl a y + y k * Dv v (fl a) y := by
    simp only [Dv_mul (sm_co k) (sm_fl a), Dv_eq (sm_co k) (d_co y v k 0)]
  fin_cases k
  --> ⊢ Dv v (fun y => (VF a b y).ofLp ((fun i => i) ⟨0, ⋯⟩)) y = … ((fun i => i) ⟨0, ⋯⟩)
  exacts [h 0, h 1, rfl]
section
variable (θ ρ ζ : ℝ)
lemma rot_sg : rot θ ρ ζ 0^2 + rot θ ρ ζ 1^2 = ρ^2 := by
  simp [rot]; /-> ⊢ (ρ * Real.cos θ) ^ 2 + (ρ * Real.sin θ) ^ 2 = ρ ^ 2 -/ linear_combination ρ^2*Real.cos_sq_add_sin_sq θ
lemma rot_2 : rot θ ρ ζ 2 = ζ := rfl
lemma VF_rot (a b : ℕ) : VF a b (rot θ ρ ζ) = rot θ (ρ*f0 a (ρ^2) ζ) (f0 b (ρ^2) ζ) := by
  simp only [VF, fl, rot_sg, rot_2]; ext k; /-> k : Fin 3  ⊢ !₂[(rot θ ρ ζ).ofLp 0 * f0 a (ρ ^ 2) ζ, (rot θ ρ ζ).ofLp 1 * f0 a (ρ ^ 2) ζ, f0 b (ρ ^ 2) ζ].ofLp k = (rot θ (ρ * f0 a (ρ ^ 2) ζ) (f0 b (ρ ^ 2) ζ)).ofLp k -/ fin_cases k <;> simp [rot] <;> ring
lemma dv_rot (a b : ℕ) : ∑ k, DX (VF a b) (rot θ ρ ζ) k k = 2*f0 a (ρ^2) ζ + ρ*(2*(ρ*f1 a (ρ^2) ζ)) + f2 b (ρ^2) ζ := by
  simp only [DX, Dv_VF, Dv_fl, fl, rot_sg, rot_2]; simp [Fin.sum_univ_three, e3, rot]
  --> ⊢ f0 a (ρ ^ 2) ζ + ρ * Real.cos θ * (2 * (ρ * Real.cos θ) * f1 a (ρ ^ 2) ζ) + (f0 a (ρ ^ 2) ζ + ρ * Real.sin θ * (2 * (ρ * Real.sin θ) * f1 a (ρ ^ 2) ζ)) = …
  linear_combination 2*ρ^2*f1 a (ρ^2) ζ*Real.cos_sq_add_sin_sq θ
lemma wF_rot : wF (rot θ ρ ζ) = wv ρ ζ := by simp only [wF, dv_rot, fl, rot_sg, rot_2, wv, x11]; /-> ⊢ f0 0 (ρ ^ 2) ζ + (2 * f0 1 (ρ ^ 2) ζ + ρ * (2 * (ρ * f1 1 (ρ ^ 2) ζ)) + f2 2 (ρ ^ 2) ζ) = f0 0 (ρ ^ 2) ζ + f0 1 (ρ ^ 2) ζ + (f0 1 (ρ ^ 2) ζ + ρ * (2 * (ρ * f1 1 (ρ ^ 2) ζ))) + f2 2 (ρ ^ 2) ζ -/ ring
lemma Q3_rot (p : Fin 3 → ℝ) : Q3 (rot θ ρ ζ) p = QX ρ ζ (p 0*θ.cos + p 1*θ.sin) (p 2) (p 1*θ.cos - p 0*θ.sin) := by
  simp only [Q3, DX, Dv_VF, Dv_fl, fl, rot_sg, rot_2]; simp [Fin.sum_univ_three, e3, rot, QX, x11, x12]
  linear_combination -(p 0^2+p 1^2)*f0 1 (ρ^2) ζ*Real.cos_sq_add_sin_sq θ
lemma p_rot (p : Fin 3 → ℝ) : (p 0*θ.cos + p 1*θ.sin)^2 + p 2^2 + (p 1*θ.cos - p 0*θ.sin)^2 = ∑ k, p k^2 := by
  rw [Fin.sum_univ_three]; /-> ⊢ … = p 0 ^ 2 + p 1 ^ 2 + p 2 ^ 2 -/ linear_combination (p 0^2+p 1^2)*Real.cos_sq_add_sin_sq θ
lemma nR_rot (a : Fin 4) : nR a = rot θ 0 (zn a) := by fin_cases a <;> simp [nR, rot, nz, zn]
lemma rn_rot (a : Fin 4) : ‖rot θ ρ ζ - nR a‖ = rn a ρ ζ := by rw [nR_rot θ, rot_sub, rot_norm, sub_zero, rn]
lemma wn_rot (a : Fin 4) : wn a ρ ζ = wv ρ ζ - inner ℝ (VF 1 2 (rot θ ρ ζ)) (rot θ ρ ζ - nR a)/rn a ρ ζ^2 := by
  rw [nR_rot θ, rot_sub, VF_rot, rot_inner, sub_self, Real.cos_zero, wn]; /-> ⊢ wv ρ ζ - (ρ ^ 2 * f0 1 (ρ ^ 2) ζ + f0 2 (ρ ^ 2) ζ * (ζ - zn ↑a)) / rn (↑a) ρ ζ ^ 2 = wv ρ ζ - (ρ * f0 1 (ρ ^ 2) ζ * (ρ - 0) * 1 + f0 2 (ρ ^ 2) ζ * (ζ - zn ↑a)) / rn (↑a) ρ ζ ^ 2 -/ ring
end
lemma FQ.xz (F : FQ) (a) : VF 1 2 (nR a) = 0 := by
  rw [nR_rot 0, VF_rot]; ext k; /-> k : Fin 3  ⊢ (rot 0 (0 * f0 1 (0 ^ 2) (zn ↑a)) (f0 2 (0 ^ 2) (zn ↑a))).ofLp k = WithLp.ofLp 0 k -/ fin_cases k <;> simp [rot, F.bz a.2]
lemma mvt (x d : Space) (a : ℝ) : ∃ t : ℝ, 0 < t ∧ t < 1 ∧ inner ℝ (VF 1 2 (x+d) - VF 1 2 x) d = Q3 (x+t•d) (fun k => d k) + a*(1-2*t) := by
  have h (t : ℝ) : HasDerivAt (fun t : ℝ => (∑ k, VF 1 2 (x+t•d) k * d k) + a*(t-t^2)) (Q3 (x+t•d) (fun k => d k) + a*(1-2*t)) t := by
    have l : HasDerivAt (fun t : ℝ => x+t•d) d t := by simpa using ((hasDerivAt_id t).smul_const d).const_add x
    have g k : HasDerivAt (fun t : ℝ => VF 1 2 (x+t•d) k) (Dv d (fun y => VF 1 2 y k) (x+t•d)) t :=
      ((sm_VF 1 2 k).df _).hasFDerivAt.comp_hasDerivAt t l
    refine ((HasDerivAt.fun_sum fun k _ => (g k).mul_const (d k)).fun_add (((hasDerivAt_id' t).fun_sub (hasDerivAt_pow 2 t)).const_mul a)).congr_deriv ?_
    --> ⊢ ∑ i, Dv d (fun y => (VF 1 2 y).ofLp i) (x + t • d) * d.ofLp i + a * (1 - ↑2 * t ^ (2 - 1)) = (Q3 (x + t • d) fun k => d.ofLp k) + a * (1 - 2 * t)
    generalize x+t•d = y
    --> y : Space
    --> ⊢ ∑ i, Dv d (fun y => (VF 1 2 y).ofLp i) y * d.ofLp i + a * (1 - ↑2 * t ^ (2 - 1)) = (Q3 y fun k => d.ofLp k) + a * (1 - 2 * t)
    simp only [Q3, DX, Dv_VF, Dv_fl]; simp [Fin.sum_univ_three, e3]; ring
  obtain ⟨t, ht, e⟩ := exists_hasDerivAt_eq_slope _ _ zero_lt_one (fun t _ => (h t).continuousAt.continuousWithinAt) fun t _ => h t
  --> t : ℝ;  ht : t ∈ Set.Ioo 0 1
  --> e : (Q3 (x + t • d) fun k => d.ofLp k) + a * (1 - 2 * t) = (∑ k, (VF 1 2 (x + 1 • d)).ofLp k * d.ofLp k + a * (1 - 1 ^ 2) - (∑ k, (VF 1 2 (x + 0 • d)).ofLp k * d.ofLp k + a * (0 - 0 ^ 2))) / (1 - 0)
  refine ⟨t, ht.1, ht.2, ?_⟩
  --> ⊢ inner ℝ (VF 1 2 (x + d) - VF 1 2 x) d = (Q3 (x + t • d) fun k => d.ofLp k) + a * (1 - 2 * t)
  rw [e, inn3]; simp [Fin.sum_univ_three]; /-> ⊢ ((VF 1 2 (x + d)).ofLp 0 - (VF 1 2 x).ofLp 0) * d.ofLp 0 + ((VF 1 2 (x + d)).ofLp 1 - (VF 1 2 x).ofLp 1) * d.ofLp 1 + ((VF 1 2 (x + d)).ofLp 2 - (VF 1 2 x).ofLp 2) * d.ofLp 2 = (VF 1 2 (x + d)).ofLp 0 * d.ofLp 0 + (VF 1 2 (x + d)).ofLp 1 * d.ofLp 1 + (VF 1 2 (x + d)).ofLp 2 * d.ofLp 2 - ((VF 1 2 x).ofLp 0 * d.ofLp 0 + (VF 1 2 x).ofLp 1 * d.ofLp 1 + (VF 1 2 x).ofLp 2 * d.ofLp 2) -/ ring
lemma FQ.cap3 (F : FQ) (y x : Space) : Cap y (VF 1 2 y) (LF3 y/2) x (VF 1 2 x) (LF3 x/2) := by
  obtain ⟨d, rfl⟩ : ∃ d, y = x+d := ⟨y-x, by abel⟩
  --> ⊢ Cap (x + d) (VF 1 2 (x + d)) (LF3 (x + d) / 2) x (VF 1 2 x) (LF3 x / 2)
  obtain ⟨t, t0, t1, e⟩ := mvt x d ((LF3 (x+d) - LF3 x)/2*‖d‖^2)
  --> t : ℝ;  t0 : 0 < t;  t1 : t < 1
  --> e : inner ℝ (VF 1 2 (x + d) - VF 1 2 x) d = (Q3 (x + t • d) fun k => d.ofLp k) + (LF3 (x + d) - LF3 x) / 2 * ‖d‖ ^ 2 * (1 - 2 * t)
  have a y : Q3 y (fun k => d k) ≤ LF3 y * ‖d‖^2 := by
    obtain ⟨θ, ρ, ζ, r0, rfl⟩ := ex_rot y
    --> θ ρ ζ : ℝ;  r0 : 0 ≤ ρ  ⊢ (Q3 (rot θ ρ ζ) fun k => d.ofLp k) ≤ LF3 (rot θ ρ ζ) * ‖d‖ ^ 2
    rw [Q3_rot, nsq, ← p_rot θ, LF3, rot_sg]; /-> ⊢ QX ρ ζ (d.ofLp 0 * Real.cos θ + d.ofLp 1 * Real.sin θ) (d.ofLp 2) (d.ofLp 1 * Real.cos θ - d.ofLp 0 * Real.sin θ) ≤ Lam (ρ ^ 2) ((rot θ ρ ζ).ofLp 2) * ((d.ofLp 0 * Real.cos θ + d.ofLp 1 * Real.sin θ) ^ 2 + d.ofLp 2 ^ 2 + (d.ofLp 1 * Real.cos θ - d.ofLp 0 * Real.sin θ) ^ 2) -/ exact F.cap2 r0 ..
  have b : LF3 (x+t•d) ≤ (1-t)*LF3 x + t*LF3 (x+d) + lc 1*‖d‖^2/4 := by
    simp only [LF3, Lam, lam, nsq, Fin.sum_univ_three, PiLp.add_apply, PiLp.smul_apply, smul_eq_mul]
    have t2 := sub_pos.2 t1
    --> t2 : 0 < 1 - t  ⊢ (long)
    have u1 := le_max_right 0 (|x 2+0.2|-1.25); have u0 := le_max_left 0 (|x 2+0.2|-1.25)
    --> u1 : |x.ofLp 2 + 0.2| - 1.25 ≤ max 0 (|x.ofLp 2 + 0.2| - 1.25)
    --> u0 : 0 ≤ max 0 (|x.ofLp 2 + 0.2| - 1.25)  ⊢ (long)
    have v1 := le_max_right 0 (|x 2+d 2+0.2|-1.25); have v0 := le_max_left 0 (|x 2+d 2+0.2|-1.25)
    --> v1 : |x.ofLp 2 + d.ofLp 2 + 0.2| - 1.25 ≤ max 0 (|x.ofLp 2 + d.ofLp 2 + 0.2| - 1.25)
    --> v0 : 0 ≤ max 0 (|x.ofLp 2 + d.ofLp 2 + 0.2| - 1.25)  ⊢ (long)
    generalize max 0 (|x 2+0.2|-1.25) = u at *
    --> u : ℝ;  u1 : |x.ofLp 2 + 0.2| - 1.25 ≤ u;  u0 : 0 ≤ u  ⊢ (long)
    generalize max 0 (|x 2+d 2+0.2|-1.25) = v at *
    --> v : ℝ;  v1 : |x.ofLp 2 + d.ofLp 2 + 0.2| - 1.25 ≤ v;  v0 : 0 ≤ v  ⊢ (long)
    have k : max 0 (|x 2+t*d 2+0.2|-1.25) ≤ (1-t)*u+t*v := max_le (by positivity) (sub_le_iff_le_add.2
      (aeq (aadd (amul (abs_of_pos t2).le (sub_le_iff_le_add.1 u1)) (amul (abs_of_pos t0).le (sub_le_iff_le_add.1 v1))) (by ring) (by linarith)))
    have := F.l1
    --> this : 0 ≤ lc 1  ⊢ (long)
    have k2 : 0 ≤ t*(1-t)*(2*(u-v)^2+d 0^2+d 1^2) + (d 0^2+d 1^2)/4 + (t-1/2)^2*d 2^2 := by positivity
    linear_combination lc 1*(2*pow_le_pow_left₀ (le_max_left _ _) k 2 + k2)
  rw [Cap, add_sub_cancel_left, e]; /-> ⊢ (Q3 (x + t • d) fun k => d.ofLp k) + (LF3 (x + d) - LF3 x) / 2 * ‖d‖ ^ 2 * (1 - 2 * t) ≤ (LF3 (x + d) / 2 + LF3 x / 2 + lc 1 * ‖d‖ ^ 2 / 4) * ‖d‖ ^ 2 -/ linear_combination a (x+t•d) + ‖d‖^2*b
lemma FQ.ball3 (F : FQ) (a : Fin 4) (y : Space) (h : ‖y - nR a‖ ≤ 0.000001) : wF y ≤ wa a ∧ ∀ p, -Q3 y p ≤ na a * ∑ k, p k^2 := by
  obtain ⟨θ, ρ, ζ, r0, rfl⟩ := ex_rot y
  --> θ ρ ζ : ℝ;  r0 : 0 ≤ ρ;  h : ‖rot θ ρ ζ - nR a‖ ≤ 1e-6
  --> ⊢ wF (rot θ ρ ζ) ≤ wa ↑a ∧ ∀ (p : Fin 3 → ℝ), -Q3 (rot θ ρ ζ) p ≤ na ↑a * ∑ k, p k ^ 2
  rw [rn_rot] at h
  --> h : rn (↑a) ρ ζ ≤ 1e-6
  obtain ⟨h1, h2⟩ := ab2 (r := rn a ρ ζ) (Real.sqrt_nonneg _) (Real.sq_sqrt (by positivity)).symm
  --> h1 : |ρ| ≤ rn (↑a) ρ ζ;  h2 : |ζ - zn ↑a| ≤ rn (↑a) ρ ζ
  obtain ⟨c, -, -, L⟩ := F.near (ζ := ζ) r0 (by linarith [le_abs_self ρ, zn_le a, abs_sub_abs_le_abs_sub ζ (zn a)])
  --> c : ℕ;  L : LF c ρ ζ
  obtain ⟨k1, k2⟩ := L.ball a a.2 h
  --> k1 : wv ρ ζ ≤ wa ↑a;  k2 : ∀ (p q t : ℝ), -QX ρ ζ p q t ≤ na ↑a * (p ^ 2 + q ^ 2 + t ^ 2)
  exact ⟨by rwa [wF_rot], fun p => by rw [Q3_rot, ← p_rot θ]; /-> p : Fin 3 → ℝ  ⊢ -QX ρ ζ (p 0 * Real.cos θ + p 1 * Real.sin θ) (p 2) (p 1 * Real.cos θ - p 0 * Real.sin θ) ≤ na ↑a * ((p 0 * Real.cos θ + p 1 * Real.sin θ) ^ 2 + p 2 ^ 2 + (p 1 * Real.cos θ - p 0 * Real.sin θ) ^ 2) -/ exact k2 ..⟩
def OB (Z : ℝ) (y : Space) (v : ℝ) (p : Fin 3 → ℝ) : ℝ := wF y/2 * (∑ k, p k^2) - Q3 y p + (∑ k, p k * Dv (e3 k) (fl 0) y)/2*v
  + (∑ k, DX (VF 3 4) y k k)*v^2 + 2*v*(∑ k, VF 3 4 y k * p k)
  + ∑ a : Fin 4, (2*cu a*(v^2/‖y-nR a‖ + (∑ k, (y-nR a) k * (v*p k))/‖y-nR a‖) - Z*nq a*(wF y/‖y-nR a‖ - dk (VF 1 2 y) (y-nR a))*v^2)
lemma FQ.rep3 (F : FQ) {ρ : ℝ} (r0 : 0 ≤ ρ) (ζ : ℝ) : ∃ n l a, ∀ θ y, y = rot θ ρ ζ → Gp y (VF 1 2 y) (wF y) (wF y - LF3 y/2) n θ l a ∧
    ((∀ a, y - nR a ≠ 0) → ∀ Z, 0 ≤ Z → Z ≤ ZB → ∀ v p, (∑ k, l k * nmu (a k)) * (ρ*(p 1*θ.cos - p 0*θ.sin))^2 - (2^n * ∑ k, l k * nf (a k))*v^2 ≤ OB Z y v p) := by
  obtain ⟨n, l, a, H⟩ := F.rep2 r0 ζ
  --> n : ℕ;  l : Fin 3 → ℝ;  a : Fin 3 → ℕ
  --> H : ∀ (θ : ℝ), Gp (rot θ ρ ζ) (rot θ (ρ * f0 1 (ρ ^ 2) ζ) (f0 2 (ρ ^ 2) ζ)) (wv ρ ζ) (wv ρ ζ - Lam (ρ ^ 2) ζ / 2) n θ l a ∧ ((∀ a < 4, 0 < rn a ρ ζ ∧ (rn a ρ ζ ≤ 1e-6 → wn a ρ ζ ≤ wa a + na a)) → ∀ (Z : ℝ), 0 ≤ Z → Z ≤ ZB → LM Z ρ ζ (2 ^ n * ∑ k, l k * nf (a k)) (∑ k, l k * nmu (a k)))
  refine ⟨n, l, a, ?_⟩
  --> ⊢ ∀ (θ : ℝ) (y : Space), y = rot θ ρ ζ → Gp y (VF 1 2 y) (wF y) (wF y - LF3 y / 2) n θ l a ∧ ((∀ (a : Fin 4), y - nR a ≠ 0) → ∀ (Z : ℝ), 0 ≤ Z → Z ≤ ZB → ∀ (v : ℝ) (p : Fin 3 → ℝ), (∑ k, l k * nmu (a k)) * (ρ * (p 1 * Real.cos θ - p 0 * Real.sin θ)) ^ 2 - (2 ^ n * ∑ k, l k * nf (a k)) * v ^ 2 ≤ OB Z y v p)
  rintro θ _ rfl
  --> θ : ℝ
  --> ⊢ Gp (rot θ ρ ζ) (VF 1 2 (rot θ ρ ζ)) (wF (rot θ ρ ζ)) (wF (rot θ ρ ζ) - LF3 (rot θ ρ ζ) / 2) n θ l a ∧ ((∀ (a : Fin 4), rot θ ρ ζ - nR a ≠ 0) → ∀ (Z : ℝ), 0 ≤ Z → Z ≤ ZB → ∀ (v : ℝ) (p : Fin 3 → ℝ), … ≤ OB Z (rot θ ρ ζ) v p)
  obtain ⟨G, L⟩ := H θ
  --> G : Gp (rot θ ρ ζ) (rot θ (ρ * f0 1 (ρ ^ 2) ζ) (f0 2 (ρ ^ 2) ζ)) (wv ρ ζ) (wv ρ ζ - Lam (ρ ^ 2) ζ / 2) n θ l a
  --> L : (∀ a < 4, 0 < rn a ρ ζ ∧ (rn a ρ ζ ≤ 1e-6 → wn a ρ ζ ≤ wa a + na a)) → ∀ (Z : ℝ), 0 ≤ Z → Z ≤ ZB → LM Z ρ ζ (2 ^ n * ∑ k, l k * nf (a k)) (∑ k, l k * nmu (a k))
  refine ⟨by rwa [VF_rot, wF_rot, LF3, rot_sg], fun h Z z0 z1 v p => ?_⟩
  --> h : ∀ (a : Fin 4), rot θ ρ ζ - nR a ≠ 0;  Z : ℝ;  z0 : 0 ≤ Z;  z1 : Z ≤ ZB;  v : ℝ;  p : Fin 3 → ℝ
  --> ⊢ (∑ k, l k * nmu (a k)) * (ρ * (p 1 * Real.cos θ - p 0 * Real.sin θ)) ^ 2 - (2 ^ n * ∑ k, l k * nf (a k)) * v ^ 2 ≤ OB Z (rot θ ρ ζ) v p
  refine (L (fun a ha => ?_) Z z0 z1 (p 0*θ.cos + p 1*θ.sin) (p 2) (p 1*θ.cos - p 0*θ.sin) v).trans (le_of_eq ?_)
  --> H : ∀ (θ : ℝ), Gp (rot θ ρ ζ) … (wv ρ ζ) (wv ρ ζ - Lam (ρ ^ 2) ζ / 2) n θ l a✝ ∧ (… → ∀ (Z : ℝ), 0 ≤ Z → Z ≤ ZB → LM Z ρ ζ (2 ^ n * ∑ k, l k * nf (a✝ k)) (∑ k, l k * nmu (a✝ k)))
  --> G : Gp (rot θ ρ ζ) (rot θ (ρ * f0 1 (ρ ^ 2) ζ) (f0 2 (ρ ^ 2) ζ)) (wv ρ ζ) (wv ρ ζ - Lam (ρ ^ 2) ζ / 2) n θ l a✝
  --> L : … → ∀ (Z : ℝ), 0 ≤ Z → Z ≤ ZB → LM Z ρ ζ (2 ^ n * ∑ k, l k * nf (a✝ k)) (∑ k, l k * nmu (a✝ k))
  --> a : ℕ;  ha : a < 4  ⊢ 0 < rn a ρ ζ ∧ (rn a ρ ζ ≤ 1e-6 → wn a ρ ζ ≤ wa a + na a)
  · lift a to Fin 4 using ha
    --> a : Fin 4  ⊢ 0 < rn (↑a) ρ ζ ∧ (rn (↑a) ρ ζ ≤ 1e-6 → wn (↑a) ρ ζ ≤ wa ↑a + na ↑a)
    have d0 := norm_pos_iff.2 (h a)
    --> d0 : 0 < ‖rot θ ρ ζ - nR a‖
    rw [wn_rot θ, ← rn_rot θ, ← wF_rot θ]
    --> ⊢ 0 < ‖rot θ ρ ζ - nR a‖ ∧ (‖rot θ ρ ζ - nR a‖ ≤ 1e-6 → wF (rot θ ρ ζ) - inner ℝ (VF 1 2 (rot θ ρ ζ)) (rot θ ρ ζ - nR a) / ‖rot θ ρ ζ - nR a‖ ^ 2 ≤ wa ↑a + na ↑a)
    generalize rot θ ρ ζ = y at d0 ⊢
    --> y : Space;  d0 : 0 < ‖y - nR a‖
    --> ⊢ 0 < ‖y - nR a‖ ∧ (‖y - nR a‖ ≤ 1e-6 → wF y - inner ℝ (VF 1 2 y) (y - nR a) / ‖y - nR a‖ ^ 2 ≤ wa ↑a + na ↑a)
    refine ⟨d0, fun g => ?_⟩
    --> g : ‖y - nR a‖ ≤ 1e-6  ⊢ wF y - inner ℝ (VF 1 2 y) (y - nR a) / ‖y - nR a‖ ^ 2 ≤ wa ↑a + na ↑a
    obtain ⟨t, t0, t1, e⟩ := mvt (nR a) (y - nR a) 0
    --> t : ℝ;  t0 : 0 < t;  t1 : t < 1
    --> e : inner ℝ (VF 1 2 (nR a + (y - nR a)) - VF 1 2 (nR a)) (y - nR a) = (Q3 (nR a + t • (y - nR a)) fun k => (y - nR a).ofLp k) + 0 * (1 - 2 * t)
    rw [add_sub_cancel, F.xz, sub_zero, zero_mul, add_zero] at e
    --> e : inner ℝ (VF 1 2 y) (y - nR a) = Q3 (nR a + t • (y - nR a)) fun k => (y - nR a).ofLp k
    have k := (F.ball3 a (nR a + t•(y-nR a)) (by rw [add_sub_cancel_left, norm_smul_of_nonneg t0.le]; nlinarith)).2 fun k => (y-nR a) k
    --> k : (-Q3 (nR a + t • (y - nR a)) fun k => (y - nR a).ofLp k) ≤ na ↑a * ∑ k, (y - nR a).ofLp k ^ 2
    rw [← e, ← nsq, ← div_le_iff₀ (by positivity), neg_div] at k
    --> k : -(inner ℝ (VF 1 2 y) (y - nR a) / ‖y - nR a‖ ^ 2) ≤ na ↑a
    linarith [(F.ball3 a y g).1]
  --> ⊢ wv ρ ζ / 2 * ((p 0 * Real.cos θ + p 1 * Real.sin θ) ^ 2 + p 2 ^ 2 + … ^ 2) - QX ρ ζ (p 0 * Real.cos θ + p 1 * Real.sin θ) (p 2) (p 1 * Real.cos θ - p 0 * Real.sin θ) + 2 * v * (yv1 ρ ζ * (p 0 * Real.cos θ + p 1 * Real.sin θ) + yv2 ρ ζ * p 2) + (dvy ρ ζ + ∑ a ∈ range 4, (2 * cu a - Z * qn a * wn a ρ ζ) / rn a ρ ζ) * v ^ 2 = OB Z (rot θ ρ ζ) v p
  · simp only [OB, dk, p_rot, Q3_rot, dv_rot, wF_rot, rn_rot, yv1, yv2, dvy, sum_range, wn_rot θ, Dv_fl, rot_sg, rot_2]
    have e a : nq a = qn a := by fin_cases a <;> simp [nq, qn]
    have e1 : ∑ k, VF 3 4 (rot θ ρ ζ) k * p k = ρ*f0 3 (ρ^2) ζ*(p 0*θ.cos + p 1*θ.sin) + f0 4 (ρ^2) ζ*p 2 := by
      rw [VF_rot]; simp [Fin.sum_univ_three, rot]; /-> ⊢ ρ * f0 3 (ρ ^ 2) ζ * Real.cos θ * p 0 + ρ * f0 3 (ρ ^ 2) ζ * Real.sin θ * p 1 = … -/ ring
    have e2 a : ∑ k, (rot θ ρ ζ - nR a) k * (v*p k) = v*(ρ*(p 0*θ.cos + p 1*θ.sin) + (ζ-zn a)*p 2) := by
      rw [nR_rot θ]; simp [Fin.sum_univ_three, rot]; /-> ⊢ ρ * Real.cos θ * (v * p 0) + ρ * Real.sin θ * (v * p 1) + (ζ - zn ↑a) * (v * p 2) = … -/ ring
    have e3 (a b : ℝ) : ∑ k, p k * (2*(rot θ ρ ζ 0 * e3 k 0 + rot θ ρ ζ 1 * e3 k 1)*a + e3 k 2*b) = 2*ρ*a*(p 0*θ.cos + p 1*θ.sin) + b*p 2 := by
      simp [Fin.sum_univ_three, rot, e3]; /-> ⊢ p 0 * (2 * (ρ * Real.cos θ) * a) + p 1 * (2 * (ρ * Real.sin θ) * a) + p 2 * b = … -/ ring
    simp only [e, e1, e2, e3, Fin.sum_univ_four]; ring
lemma FQ.wpos (F : FQ) (y : Space) : 0 < wF y := by
  obtain ⟨θ, ρ, ζ, r0, e⟩ := ex_rot y
  --> θ ρ ζ : ℝ;  r0 : 0 ≤ ρ;  e : y = rot θ ρ ζ
  obtain ⟨n, l, a, H⟩ := F.rep3 r0 ζ
  --> n : ℕ;  l : Fin 3 → ℝ;  a : Fin 3 → ℕ
  --> H : ∀ (θ : ℝ) (y : Space), y = rot θ ρ ζ → Gp y (VF 1 2 y) (wF y) (wF y - LF3 y / 2) n θ l a ∧ ((∀ (a : Fin 4), y - nR a ≠ 0) → ∀ (Z : ℝ), 0 ≤ Z → Z ≤ ZB → ∀ (v : ℝ) (p : Fin 3 → ℝ), (∑ k, l k * nmu (a k)) * (ρ * (p 1 * Real.cos θ - p 0 * Real.sin θ)) ^ 2 - (2 ^ n * ∑ k, l k * nf (a k)) * v ^ 2 ≤ OB Z y v p)
  obtain ⟨x, X, v, u, -, -, e, -, R⟩ := (H θ y e).1
  --> x X : Space;  v u : ℝ;  e : wF y = (2 ^ n) ^ 2 * v;  R : Rp x X v u n θ l a
  obtain ⟨i, h⟩ := Finite.exists_min fun i => nd (a i) 2
  --> i : Fin 3;  h : ∀ (x : Fin 3), nd (a i) 2 ≤ nd (a x) 2
  rw [e]; /-> ⊢ 0 < (2 ^ n) ^ 2 * v -/ exact mul_pos (by positivity) ((F.fp.n1 _ (R.av i)).2.1.trans_le ((R.rd.pb.ge h).trans R.rd.ww))
lemma FQ.outw (F : FQ) (y : Space) (h : 111 ≤ ‖y‖) : 1 ≤ inner ℝ y (VF 1 2 y) := by
  obtain ⟨θ, ρ, ζ, r0, rfl⟩ := ex_rot y
  --> θ ρ ζ : ℝ;  r0 : 0 ≤ ρ;  h : 111 ≤ ‖rot θ ρ ζ‖  ⊢ 1 ≤ inner ℝ (rot θ ρ ζ) (VF 1 2 (rot θ ρ ζ))
  have k := (F.fars h le_rfl).2
  --> k : ‖(1 ^ 3)⁻¹ • rot θ (1 * ρ * f0 1 ((1 * ρ) ^ 2) (1 * ζ)) (f0 2 ((1 * ρ) ^ 2) (1 * ζ)) - (0.16 * ‖rot θ ρ ζ‖ ^ 2) • rot θ ρ ζ‖ ≤ 1 + 1e-2
  simp only [one_mul, one_pow, inv_one, one_smul, ← VF_rot] at k
  --> k : ‖VF 1 2 (rot θ ρ ζ) - (0.16 * ‖rot θ ρ ζ‖ ^ 2) • rot θ ρ ζ‖ ≤ 1 + 1e-2
  generalize rot θ ρ ζ = y at *
  --> h : 111 ≤ ‖y‖;  k : ‖VF 1 2 y - (0.16 * ‖y‖ ^ 2) • y‖ ≤ 1 + 1e-2  ⊢ 1 ≤ inner ℝ y (VF 1 2 y)
  have := (abs_le.1 ((abs_real_inner_le_norm y _).trans (mul_le_mul_of_nonneg_left k (norm_nonneg y)))).1
  --> this : -(‖y‖ * (1 + 1e-2)) ≤ inner ℝ y (VF 1 2 y - (0.16 * ‖y‖ ^ 2) • y)
  rw [inner_sub_right, inner_smul_right, real_inner_self_eq_norm_sq] at this
  --> this : -(‖y‖ * (1 + 1e-2)) ≤ inner ℝ y (VF 1 2 y) - 0.16 * ‖y‖ ^ 2 * ‖y‖ ^ 2
  linarith [mul_le_mul_of_nonneg_left (pow_le_pow_left₀ (by norm_num) h 3) (norm_nonneg y)]
theorem FQ.cert (F : FQ) {Z : ℝ} (z0 : 0 ≤ Z) (z1 : Z ≤ ZB) {ψ : Cfg 10 → ℝ} (T : Tst ψ) :
    NW fun x => cform Z wF (fl 0) (VF 1 2) x (ψ x) fun i k => Dv (ee i k) ψ x := by
  have si (i : Fin 10) : ContDiff ℝ (⊤ : ℕ∞) fun x : Cfg 10 => x i := by fun_prop
  have sy i k : ContDiff ℝ (⊤ : ℕ∞) fun x : Cfg 10 => VF 3 4 (x i) k := (sm_VF 3 4 k).comp (si i)
  have n1 i k : NN fun x => -(DX (VF 3 4) (x i) k k * ψ x^2 + 2*ψ x*VF 3 4 (x i) k * Dv (ee i k) ψ x) := by
    refine (((T.mul T.sm).mul (sy i k)).nn (ee i k) (-1)).mono fun x => le_of_eq ?_
    --> x : Cfg 10  ⊢ -1 * Dv (ee i k) (fun x => (VF 3 4 (x i)).ofLp k * (ψ x * ψ x)) x = …
    simp only [Dv_mul (sy i k) (T.sm.mul T.sm), Dv_mul T.sm T.sm]
    --> ⊢ -1 * (Dv (ee i k) (fun x => (VF 3 4 (x i)).ofLp k) x * (ψ x * ψ x) + (VF 3 4 (x i)).ofLp k * (Dv (ee i k) ψ x * ψ x + ψ x * Dv (ee i k) ψ x)) = …
    rw [Dv_lin (sm_VF 3 4 k) (si i) (e3 k) (by simp [ee]), DX]; /-> ⊢ -1 * (Dv (e3 k) (fun y => (VF 3 4 y).ofLp k) (x i) * (ψ x * ψ x) + …) = -(Dv (e3 k) (fun y => (VF 3 4 y).ofLp k) (x i) * ψ x ^ 2 + …) -/ ring
  have a1 : ∀ᵐ x : Cfg 10, ∀ i a, x i - nR a ≠ 0 := ae_all_iff.2 fun i => ae_all_iff.2 fun a => (rel_const i (nR a)).ae
  have a2 : ∀ᵐ x : Cfg 10, ∀ i j, j ≠ i → x i - x j ≠ 0 := ae_all_iff.2 fun i => ae_all_iff.2 fun j => ae_all_iff.2 fun h => (rel_pair h).ae
  have W : NW fun x : Cfg 10 => ∑ i, OB Z (x i) (ψ x) (fun k => Dv (ee i k) ψ x)
      + (∑ i, ∑ j, PW (wF (x i) + wF (x j)) (VF 1 2 (x i) - VF 1 2 (x j)) (x i - x j))/2 * ψ x^2 := orbit (a1.and a2) fun ρ ζ r0 => by
    --> ρ ζ : An 10;  r0 : ∀ (i : Fin 10), 0 ≤ ρ i
    --> ⊢ ∃ D, TN D ∧ ∀ (θ : An 10), ((∀ (i : Fin 10) (a : Fin 4), orb ρ ζ θ i - nR a ≠ 0) ∧ ∀ (i j : Fin 10), j ≠ i → orb ρ ζ θ i - orb ρ ζ θ j ≠ 0) → D θ ≤ (∑ i, OB Z (orb ρ ζ θ i) (ψ (orb ρ ζ θ)) fun k => Dv (ee i k) ψ (orb ρ ζ θ)) + (∑ i, ∑ j, PW (wF (orb ρ ζ θ i) + wF (orb ρ ζ θ j)) (VF 1 2 (orb ρ ζ θ i) - VF 1 2 (orb ρ ζ θ j)) (orb ρ ζ θ i - orb ρ ζ θ j)) / 2 * ψ (orb ρ ζ θ) ^ 2
    choose n l a H using fun i => F.rep3 (r0 i) (ζ i)
    --> n : Fin 10 → ℕ;  l : Fin 10 → Fin 3 → ℝ;  a : Fin 10 → Fin 3 → ℕ
    --> H : ∀ (i : Fin 10) (θ : ℝ) (y : Space), y = rot θ (ρ i) (ζ i) → Gp y (VF 1 2 y) (wF y) (wF y - LF3 y / 2) (n i) θ (l i) (a i) ∧ ((∀ (a : Fin 4), y - nR a ≠ 0) → ∀ (Z : ℝ), 0 ≤ Z → Z ≤ ZB → ∀ (v : ℝ) (p : Fin 3 → ℝ), (∑ k, l i k * nmu (a i k)) * (ρ i * (p 1 * Real.cos θ - p 0 * Real.sin θ)) ^ 2 - (2 ^ n i * ∑ k, l i k * nf (a i k)) * v ^ 2 ≤ OB Z y v p)
    obtain ⟨D, t, k⟩ := F.fp.many F.l1 (per_orb T.sm ρ ζ) (orb ρ ζ) (VF 1 2) wF (fun y => wF y - LF3 y/2) (fun θ i => (H i (θ i) _ rfl).1)
      fun x y => by simpa only [sub_sub_cancel] using F.cap3 x y
    --> D : An 10 → ℝ;  t : TN D
    exact ⟨D, t, fun θ h => (k θ fun i j e => norm_pos_iff.2 (h.2 i j e)).trans (add_le_add (sum_le_sum fun i _ =>
      (H i (θ i) (orb ρ ζ θ i) rfl).2 (h.1 i) Z z0 z1 _ fun k => Dv (ee i k) ψ (orb ρ ζ θ)) le_rfl)⟩
  refine (W.add (NN.sum univ fun i _ => (NN.sum univ fun k _ => n1 i k).add
    (NN.sum univ fun (a : Fin 4) _ => ((rel_const i (nR a)).cusp T).2.smul (mul_nonneg zero_le_two (F.cu0 a.2))))).mono fun x => le_of_eq ?_
  --> x : Cfg 10
  --> ⊢ (∑ i, OB Z (x i) (ψ x) fun k => Dv (ee i k) ψ x) + (∑ i, ∑ j, PW (wF (x i) + wF (x j)) (VF 1 2 (x i) - VF 1 2 (x j)) (x i - x j)) / 2 * ψ x ^ 2 + ∑ i, (∑ i_1, -(DX (VF 3 4) (x i) i_1 i_1 * ψ x ^ 2 + 2 * ψ x * (VF 3 4 (x i)).ofLp i_1 * Dv (ee i i_1) ψ x) + ∑ i_1, 2 * cu ↑i_1 * -(ψ x ^ 2 / ‖x i - nR i_1‖ + cus i (x i - nR i_1) ψ x / ‖x i - nR i_1‖)) = …
  have M : (∑ i, ∑ j, PW (wF (x i) + wF (x j)) (VF 1 2 (x i) - VF 1 2 (x j)) (x i - x j))/2 =
      ∑ i, (wF (x i) * (∑ j, 1/‖x i - x j‖) - ∑ j, 1/2 * dk (VF 1 2 (x i) - VF 1 2 (x j)) (x i - x j)) := by
    have : ∑ i, ∑ j, wF (x j)/‖x i - x j‖ = ∑ i, ∑ j, wF (x i)/‖x i - x j‖ := by
      rw [sum_comm]; /-> ⊢ ∑ y, ∑ x_1, wF (x y) / ‖x x_1 - x y‖ = ∑ i, ∑ j, wF (x i) / ‖x i - x j‖ -/ simp only [norm_sub_rev]
    simp only [PW, add_div, sum_sub_distrib, sum_add_distrib, this]
    --> ⊢ (∑ x_1, ∑ x_2, wF (x x_1) / ‖x x_1 - x x_2‖ + ∑ i, ∑ j, wF (x i) / ‖x i - x j‖ - ∑ x_1, ∑ x_2, dk (VF 1 2 (x x_1) - VF 1 2 (x x_2)) (x x_1 - x x_2)) / 2 = ∑ x_1, wF (x x_1) * ∑ j, 1 / ‖x x_1 - x j‖ - ∑ x_1, ∑ j, 1 / 2 * dk (VF 1 2 (x x_1) - VF 1 2 (x j)) (x x_1 - x j)
    simp only [← mul_sum _ _ (1/2:ℝ), mul_sum _ _ (wF _), mul_one_div]; /-> ⊢ … = ∑ x_1, ∑ x_2, wF (x x_1) / ‖x x_1 - x x_2‖ - 1 / 2 * ∑ i, ∑ i_1, dk (VF 1 2 (x i) - VF 1 2 (x i_1)) (x i - x i_1) -/ ring
  rw [M, cform, dpot, sum_mul, sum_mul]
  repeat first | rw [← sum_add_distrib] | rw [← sum_sub_distrib]
  refine sum_congr rfl fun i _ => ?_
  --> i : Fin 10;  x✝ : i ∈ univ  ⊢ (long)
  simp only [OB, Q3, vext, cus, Fin.sum_univ_three, Fin.sum_univ_four]; ring
theorem FQ.claim (F : FQ) {b : ℝ} (h : b ≤ ZB) : Claim b :=
  lower fun Z e z0 z1 => nobind (sm_fl 0) ((contDiff_piLp _).2 (sm_VF 1 2)) (fun _ => rfl) F.wpos F.xz F.outw
    fun ψ T _ => F.cert z0.le (z1.le.trans h) T

end QB
end

theorem main : Facts → Claim (6.73067) ∧ ¬Claim (9.000000000000000000000000000001) := by
  rintro ⟨g1, g2, g3, g4, n1, n2, n3, n4, r1, r2, cv, c1, c2, c3, sb, nz, nx, p0, p1, h, -⟩
  --> g1 : 0 < |Numerics.edet| ∧ 4 ≤ Numerics.gN ∧ 0 < Numerics.ZB ∧ Numerics.ZB < 7 ∧ 0 ≤ Numerics.lc 0 ∧ 0.52 ≤ Numerics.lc 1
  --> g2 : (∀ a < 4, 0 < Numerics.wa a + Numerics.na a ∧ Numerics.ZB * Numerics.qn a * (Numerics.wa a + Numerics.na a) < 2 * Numerics.cu a) ∧ ∑ a ∈ Finset.range 4, Numerics.cu a < 20
  --> g3 : ∀ j < Numerics.gN, 1e-3 < Numerics.ga j ∧ |Numerics.gz j| < 100
  --> g4 : ∀ f < 5, ∑ j ∈ Finset.range Numerics.gN, |Numerics.co f j| * (1e-2 + 4 * Numerics.ga j) * (12321 * Real.exp (-Numerics.ga j * (0.875 * 12321 - 7 * Numerics.gz j ^ 2))) < 1
  --> n1 : ∀ a < Numerics.vN, 0 ≤ Numerics.nd a 0 ∧ 0 < Numerics.nd a 2 ∧ 0 < Numerics.nd a 6 ∧ 0 < Numerics.nd a 10 ∧ 0 < Numerics.nd a 9 ∧ Numerics.nd a 5 < 500
  --> n2 : ∀ a < Numerics.vN, √((Numerics.nd a 0 * Numerics.nd a 3) ^ 2 + Numerics.nd a 4 ^ 2) < 20000000 ∧ Numerics.nd a 9 < 5000000
  --> n3 : ∀ a < Numerics.fN, (0.84 * Numerics.ZB + 25e-3) * √(Numerics.nd a 0 ^ 2 + Numerics.nd a 1 ^ 2) < Numerics.nf a ∧ Numerics.nd a 5 ^ 2 < 0.5 * Numerics.nd a 2
  --> n4 : ∀ a < Numerics.fN, ∀ m < 5, ∀ k < Numerics.fr m - 6 * Numerics.fq m, Numerics.ft a (Numerics.fo m + k) = 32768
  --> r1 : ∀ a < Numerics.vN, ∀ m < 5, 0 ≤ Numerics.ru a m ∧ ↑m * Numerics.ru a m ≤ 0.5 ∧ 0 ≤ Numerics.rs a m ∧ 0 ≤ Numerics.rm a m ∧ Numerics.ru a m ^ 2 ≤ Numerics.rm a m * Numerics.rs a m
  --> r2 : ∀ a < Numerics.fN, ∀ m < 5, Numerics.ru a m = 0 ∧ Numerics.rs a m = 0 ∧ Numerics.rm a m = 0
  --> cv : Numerics.cover 30 0 0 0 256 = 1
  --> c3 : ∀ c < Numerics.cN, ∀ i < 3, Numerics.nd (Numerics.ix c i) 10 < Numerics.nd (Numerics.ix c i) 2 - (Numerics.lc 0 + Numerics.lc 1 * (Numerics.nd (Numerics.ix c i) 0 ^ 2 + 4 * Numerics.nd (Numerics.ix c i) 6 ^ 2 + (if 3 ≤ Numerics.ce c 3 then |Numerics.nd (Numerics.ix c i) 1| + 2.7 else |Numerics.nd (Numerics.ix c i) 1 - if 0 < Numerics.ce c 1 then 2.3 else -2.7|) ^ 2)) / 2
  --> sb : ∀ c < Numerics.cN, Numerics.sub 30 c (Numerics.ce c 0) (Numerics.ce c 1) (Numerics.ce c 2) = 1
  --> nz : ∀ a < Numerics.vN, ∀ m < 5, Numerics.inz a m ≤ Numerics.fr m ∧ ∀ k < Numerics.fr m, Numerics.ft a (Numerics.fo m + k) = Numerics.ifz a m k
  --> nx : ∀ a < Numerics.vN, ∀ j < 15, j < Numerics.ilv a ∨ (∀ i < 19, Numerics.ixr (8192 / ↑(2 ^ j)) a i ≤ ↑(Numerics.ixi j a i)) ∧ ∀ i < 6, ↑(Numerics.ixi j a i) ≤ Numerics.ixr (8192 / ↑(2 ^ j)) a i + ↑(if i < 2 then 0 else 2)
  --> p0 : ∀ a < Numerics.vN / 8 + 1, ∀ b < min (8 * a + 8) Numerics.vN, ∀ i < 8, Numerics.both 0 (8 * a + i) b = 1
  --> p1 : ∀ a < Numerics.vN / 8 + 1, ∀ b < Numerics.fN, ∀ e < 5, ∀ i < 8, Numerics.both (e + 1) (8 * a + i) b = 1
  --> h : 6.73067 ≤ Numerics.ZB
  exact ⟨QB.FQ.claim ⟨⟨n1, n2, n3, n4, r1, r2, ⟨nz, nx⟩, p0, p1⟩, g1, g2, g3, g4, cv, c1, c2, c3, sb⟩ h, QB.upper (by norm_num)⟩
```
